# The two-dimensional Wigner crystal: bounds proved in Lean

## Problem

I want rigorous lower and upper bounds on the ground-state energy of the two-dimensional electron gas at a density low enough that it forms a Wigner crystal, in hartree per electron. There is one electron for each 60° rhombus of side 76.18 bohr, so the Wigner–Seitz radius is 40 bohr. You may not assume that the electrons form a lattice. The electrons are nonrelativistic, have spin 1/2 and repel as 1/r, and a rigid, uniform positive background makes the system neutral. The energy includes the background's own. The n² electrons move in a plane, and the background covers n × n cells of it, in the limit of large n.

## Result

The exact value is between -0.0255759 and -0.0169828. The bounds differ by 34% of the size of the lower one.

## The claim in Lean 4

```lean
import Mathlib

open MeasureTheory

abbrev Space := EuclideanSpace ℝ (Fin 2)

/-- `ψ` is a normalised state of `N` electrons, of which the first `up` have spin up. -/
def IsState (N up : ℕ) (ψ : (Fin N → Space) → ℝ) : Prop :=
  ContDiff ℝ (⊤ : ℕ∞) ψ ∧ HasCompactSupport ψ ∧
    (∀ i j : Fin N, i ≠ j → (i.val < up ↔ j.val < up) → ∀ x, ψ (x ∘ Equiv.swap i j) = -ψ x) ∧
    ∫ x, ψ x ^ 2 = 1

noncomputable def kinetic {N : ℕ} (ψ : (Fin N → Space) → ℝ) : ℝ :=
  1 / 2 * ∫ x, ∑ i, ∑ k, fderiv ℝ ψ x (Pi.single i (EuclideanSpace.single k 1)) ^ 2

/-- The mean energy of `ψ`, if particles at `x` have the potential energy `V x`. -/
noncomputable def energy {N : ℕ} (V ψ : (Fin N → Space) → ℝ) : ℝ :=
  kinetic ψ + ∫ x, V x * ψ x ^ 2

/-- The edges of a cell, which has one electron and a unit of uniform positive charge. -/
noncomputable def edge : Fin 2 → Space :=
  ![!₂[76.18, 0], !₂[38.09, 38.09 * √3]]

/-- The electric potential at `r` of the positive charge in `n` cells along each edge. -/
noncomputable def background (n : ℕ) (r : Space) : ℝ :=
  ∫ t in Set.Icc (0 : Fin 2 → ℝ) (fun _ => n), 1 / ‖r - ∑ k, t k • edge k‖

/-- The Coulomb energy of electrons at `x` and of that positive charge. -/
noncomputable def coulomb {N : ℕ} (n : ℕ) (x : Fin N → Space) : ℝ :=
  (∑ i, ∑ j ∈ Finset.Iio i, 1 / ‖x i - x j‖) - (∑ i, background n (x i)) +
    (∫ t in Set.Icc (0 : Fin 2 → ℝ) (fun _ => n), background n (∑ k, t k • edge k)) / 2

/-- At every large enough size, every state's energy per electron is at least `bound`. -/
def Claim (bound : ℝ) : Prop :=
  ∀ᶠ n : ℕ in Filter.atTop, ∀ ψ, IsState (n ^ 2) (n ^ 2 / 2) ψ →
    n ^ 2 * bound ≤ energy (coulomb n) ψ
```

## Numerical facts

These assertions were checked in ball arithmetic. The proof assumes them, as the proposition `Facts` about exact real numbers, with their definitions in the namespace `Numerics`. A body of `...` stands for an array in the certificate.

```python
# Left out here: 460 repetitive lines, which define ball_dim, ball_volume, ball_cap, ball_side, ball_lens, dome_total, dome_rim, dome_part, dome_filling, rung_count, rung_size, rung_rate and more.

# ===== lenses =====

# needs: balls
# ---- A kick, and bounds on the integrands that come from it. The unit of momentum is k_F. ----
# The kick's spectrum is a sum of lenses, so it falls. Crescents rise. So we bound both by their values at the edges of shells.
def liquid_terms() -> Nat: ...
def liquid_radius(a: Nat) -> Real: ...
def liquid_height(a: Nat) -> Real: ...
def liquid_angle() -> Real: ...

def liquid_kick(t: Real) -> Real:
    return sum(liquid_height(a) * ball_lens(ball_dim(), liquid_radius(a), liquid_radius(a), t) for a in range(liquid_terms()))

def liquid_crescent(t: Real) -> Real:
    return ball_volume(ball_dim()) - ball_lens(ball_dim(), 1, 1, t)

assert all(0 <= liquid_radius(a) and 0 <= liquid_height(a) for a in range(liquid_terms()))
assert 0 <= sin(liquid_angle())

# Integrals over two momenta use shells. The others use layers, of which each shell has several.
def liquid_shells() -> Nat: ...
def liquid_split() -> Nat: ...
def liquid_thickness(i: Nat) -> Real: ...

liquid_layers = liquid_shells() * liquid_split()

@table(liquid_layers + liquid_split() + 1)
def liquid_r(a: Nat) -> Real:
    return 0 if a == 0 else liquid_r(a - 1) + abs(liquid_thickness((a - 1) // liquid_split()))

@table(liquid_layers + 1)
def liquid_F(a: Nat) -> Real:
    return liquid_kick(liquid_r(a))

@table(liquid_layers + 1)
def liquid_S(a: Nat) -> Real:
    return liquid_crescent(liquid_r(a))

@table(liquid_shells() + 2)
def liquid_edge(i: Nat) -> Real:
    return liquid_r(i * liquid_split())

liquid_end = liquid_r(liquid_layers)

assert 2 < liquid_end and 2 * liquid_end <= liquid_edge(liquid_shells() + 1)
assert liquid_kick(liquid_end / 2) <= 0

def liquid_between(inner: Real, outer: Real) -> Real:
    return ball_volume(ball_dim()) * (outer ** ball_dim() - inner ** ball_dim())

# A bound on the integral of S^m F^2 k^n, where S is the crescent and F the kick.
@table(3, 3)
def liquid_moment(m: Nat, n: Nat) -> Real:
    return sum(liquid_between(liquid_r(a), liquid_r(a + 1)) * (liquid_S(a + 1) ** m * liquid_F(a) ** 2 * liquid_r(a + 1) ** n) for a in range(liquid_layers))

# A bound on the integral of the part of F above some level.
def liquid_excess(level: Real) -> Real:
    return sum(liquid_between(liquid_r(a), liquid_r(a + 1)) * max(liquid_F(a) - level, 0) for a in range(liquid_layers))

# Let k lie in shell i, and move it to that shell's middle. In the cell (i, j, l), q lies in shell j, and k - q would then lie in shell l.
@table(liquid_shells())
def liquid_middle(i: Nat) -> Real:
    return (liquid_edge(i) + liquid_edge(i + 1)) / 2

# Bounds on |k - q| there, and on the kick and the crescent at k - q.
@table(liquid_shells(), liquid_shells() + 1)
def liquid_near(i: Nat, l: Nat) -> Real:
    return max(liquid_edge(l) - (liquid_middle(i) - liquid_edge(i)), 0)

@table(liquid_shells(), liquid_shells() + 1)
def liquid_most(i: Nat, l: Nat) -> Real:
    return liquid_kick(liquid_near(i, l))

@table(liquid_shells(), liquid_shells() + 1)
def liquid_low(i: Nat, l: Nat) -> Real:
    return liquid_crescent(liquid_near(i, l))

@table(liquid_shells(), liquid_shells() + 1)
def liquid_high(i: Nat, l: Nat) -> Real:
    return liquid_crescent(liquid_edge(l + 1) + (liquid_middle(i) - liquid_edge(i)))

def liquid_f(j: Nat) -> Real:
    return liquid_F(j * liquid_split())

def liquid_s(j: Nat) -> Real:
    return liquid_S(j * liquid_split())

# Bounds on the four integrands in a cell. Two of them need a bound on the detour that is opposite to |2q - k|.
def liquid_skewness(i: Nat, j: Nat, l: Nat) -> Real:
    high = liquid_high(i, l)
    least = min(liquid_s(j + 1) + high - liquid_s(i), min(liquid_s(i + 1) + liquid_s(j + 1) - liquid_low(i, l), liquid_s(i + 1) + high - liquid_s(j)))
    return liquid_f(j) * liquid_most(i, l) * (least * least)

def liquid_blur(i: Nat, j: Nat, l: Nat) -> Real:
    rise = liquid_high(i, l) - liquid_s(i)
    return max(rise * (liquid_s(j) * liquid_f(j + 1) ** 2), rise * (liquid_s(j + 1) * liquid_f(j) ** 2))

def liquid_detour(i: Nat, j: Nat, l: Nat) -> Real:
    return liquid_s(j + 1) + liquid_high(i, l) - liquid_crescent(sqrt(max(2 * (liquid_edge(j) ** 2 + liquid_near(i, l) ** 2) - liquid_edge(i + 1) ** 2, 0)))

def liquid_detours(i: Nat, j: Nat, l: Nat, detour: Real) -> Real:
    return 2 * (detour + (liquid_s(j + 1) + liquid_high(i, l) - liquid_s(i)))

def liquid_two_pairs(i: Nat, j: Nat, l: Nat, detour: Real) -> Real:
    return liquid_s(j + 1) * liquid_f(j) ** 2 * (liquid_high(i, l) * liquid_most(i, l) ** 2) * liquid_detours(i, j, l, detour)

def liquid_one_pair(i: Nat, j: Nat, l: Nat, detour: Real) -> Real:
    return liquid_f(j) * liquid_most(i, l) * sqrt(detour * liquid_detours(i, j, l, detour))

# This is 0 for the cells that we skip, because they are empty or beyond the kick's range.
def liquid_needed(i: Nat, j: Nat, l: Nat) -> Nat:
    t = liquid_middle(i)
    return 1 if 0 < liquid_f(j) and liquid_edge(l) <= t + liquid_edge(j + 1) and liquid_edge(j) <= t + liquid_edge(l + 1) and t <= liquid_edge(j + 1) + liquid_edge(l + 1) else 0


# ===== fock =====

# needs: volumes
# ---- The Hartree-Fock energy of plane waves, which fill one Fermi sea for each spin ----
def fock_radius(spins: Nat, volume: Real) -> Real:
    return exp(-log(spins * (volume / (2 * pi) ** ball_dim() * ball_volume(ball_dim()))) / ball_dim())

def fock_bound(spins: Nat, volume: Real) -> Real:
    d = real(ball_dim())
    radius = fock_radius(spins, volume)
    return d / (d + 2) * radius ** 2 / 2 - 2 * d * radius / (pi * (d - 1) * (d + 1))


# ===== liquid =====

# needs: lenses fock
# ---- The energy of a Fermi liquid that was kicked and turned ----
# The budget: numbers that show the kick to be weak, and the prices of the remainders.
def liquid_level() -> Real: ...
def liquid_epsilon() -> Real: ...
def liquid_sigma() -> Real: ...
def liquid_mu() -> Real: ...
def liquid_tau() -> Real: ...
def liquid_alpha() -> Real: ...
def liquid_beta() -> Real: ...
def liquid_gamma() -> Real: ...

assert 0 < liquid_level() and 0 <= liquid_epsilon() and 0 < liquid_alpha() and 0 < liquid_beta() and 0 <= liquid_gamma()
assert 12 * liquid_moment(1, 0) + (liquid_excess(0) + (ball_volume(ball_dim()) * liquid_level() + liquid_excess(liquid_level()))) ** 2 < liquid_epsilon() ** 2
assert 4 * liquid_moment(1, 0) < liquid_sigma() and liquid_sigma() < 1
assert 3 * liquid_moment(0, 0) < liquid_mu()
assert all(liquid_S(a + 1) * (liquid_mu() + 2 * liquid_F(a)) ** 2 < liquid_tau() * (1 - liquid_sigma()) for a in range(liquid_layers))

# Coulomb's spectrum at k = 1, and its integral over that sphere.
liquid_coulomb = 1 / (pi * (ball_dim() - 1) * ball_volume(ball_dim() - 1))
liquid_sphere = ball_dim() * ball_volume(ball_dim()) * liquid_coulomb
liquid_turn = 1 - cos(liquid_angle())

# A bound on the fraction of a wave that is left unscreened, in one layer.
def liquid_left(a: Nat) -> Real:
    gain = 2 * sin(liquid_angle())
    return max(1 - gain * (liquid_S(a) * liquid_F(a + 1)), gain * (liquid_S(a + 1) * liquid_F(a)) - 1)

# A bound on S / k.
def liquid_slope(a: Nat) -> Real:
    return liquid_S(a + 1) / liquid_r(a) if 0 < liquid_r(a) else ball_dim() * ball_volume(ball_dim())

# A bound on the worst that a wave can do, divided by its interaction.
def liquid_worst(a: Nat, skewness: Real, blur: Real) -> Real:
    left = liquid_left(a)
    principal = max((left ** 2 - 1) * liquid_S(a), (left ** 2 - 1) * liquid_S(a + 1)) + 2 * left * liquid_turn * skewness + 2 * blur
    echo = left ** 2 * 4 * liquid_turn * liquid_coulomb * liquid_slope(a) ** 2 * liquid_r(a + 1) ** (3 - ball_dim()) / (liquid_alpha() + liquid_beta() * liquid_r(a) ** 2)
    ceiling = 2 * liquid_tau() * liquid_moment(2, 0) + liquid_S(a + 1) * (liquid_mu() + liquid_sigma() * liquid_F(a)) ** 2 * ball_volume(ball_dim())
    return principal + echo + max(4 * liquid_turn * liquid_S(a + 1) - liquid_gamma() * liquid_r(a) ** (ball_dim() - 1) / liquid_coulomb, 0) * ceiling

# Beyond the last shell only the echo is left. Then the same quantity is at most this, over k^2.
liquid_tail = 4 * liquid_turn * ball_volume(ball_dim()) ** 2 * liquid_coulomb / liquid_end ** (ball_dim() - 1) / liquid_beta()

assert 4 * liquid_turn * ball_volume(ball_dim()) <= liquid_gamma() * liquid_end ** (ball_dim() - 1) / liquid_coulomb

# What the waves of one shell can do, and its share of the fee, given bounds on the integrals over q.
def liquid_cost(i: Nat, skewness: Real, blur: Real, fourth: Real) -> Real:
    first = i * liquid_split()
    worst = sum((liquid_r(first + a + 1) - liquid_r(first + a)) * liquid_worst(first + a, skewness, blur) for a in range(liquid_split()))
    return liquid_sphere * worst + (liquid_alpha() * (liquid_epsilon() / 6) ** 2 + liquid_gamma() / 4) * (liquid_between(liquid_edge(i), liquid_edge(i + 1)) * fourth)

def liquid_shell(i: Nat) -> Real:
    n = liquid_shells()

    @table(n + 1, n + 2)
    def lens(j: Nat, l: Nat) -> Real:
        return ball_lens(ball_dim(), liquid_edge(j), liquid_edge(l), liquid_middle(i))

    @table(n, n + 1)
    def needed(j: Nat, l: Nat) -> Nat:
        return liquid_needed(i, j, l)

    @table(n, n + 1)
    def detour(j: Nat, l: Nat) -> Real:
        return 0 if needed(j, l) == 0 else liquid_detour(i, j, l)

    def cell(j: Nat, l: Nat) -> Real:
        return lens(j + 1, l + 1) - lens(j, l + 1) - (lens(j + 1, l) - lens(j, l))

    skewness = sum(0 if needed(j, l) == 0 else cell(j, l) * liquid_skewness(i, j, l) for j in range(n) for l in range(n + 1))
    blur = sum(0 if needed(j, l) == 0 else cell(j, l) * liquid_blur(i, j, l) for j in range(n) for l in range(n + 1))
    two = sum(0 if needed(j, l) == 0 else cell(j, l) * liquid_two_pairs(i, j, l, detour(j, l)) for j in range(n) for l in range(n + 1))
    one = sum(0 if needed(j, l) == 0 else cell(j, l) * liquid_one_pair(i, j, l, detour(j, l)) for j in range(n) for l in range(n + 1))
    return liquid_cost(i, skewness, blur, 3 * two + one ** 2)

liquid_potential = sum(liquid_shell(i) for i in range(liquid_shells())) + liquid_sphere * (liquid_tail / liquid_end) + liquid_beta() * liquid_epsilon() ** 4 / 2 * liquid_moment(2, 2)

# The same state serves at every density, but it is good only near one.
def liquid_bound(volume: Real) -> Real:
    fermi = fock_radius(2, volume)
    return fock_bound(2, volume) + fermi ** 2 * liquid_moment(1, 2) / 2 + fermi * liquid_potential / (4 * ball_volume(ball_dim()))


# ===== Our system =====

def cell_det(a: Real, b: Real, c: Real, d: Real) -> Real:
    return a * d - b * c

cell_volume = abs(cell_det(76.18, 0, 38.09, 38.09 * sqrt(3)))

assert 0 < cell_volume
assert sea_spins() == 2
assert ball_dim() == 2
assert cell_volume < gain_volume()
assert -0.0255759 < gain_bound(ascent_energy(rung_count()), cell_volume)
assert liquid_bound(cell_volume) < -0.0169828
```

The certificate's arrays, by value or by size: core_count = 5; core_height: 5 × 29; core_entry: 2 × 5 × 6 × 6 × 6 × 6; knot_last = 108; knot_wave: 109; knot_under: 11 × 109; orbital_count = 5; frame_entry: 6 × 6 × 6 × 6; frame_filler = 2262.2547395920433; twist_entry: 109 × 6 × 6 × 6 × 6; shell_count = 300; shell_radius: 300; shell_entry: 5 × 300; shell_mean: 6 × 6; shell_tail = 1.2658831145249916e-11; piece_count = 710; piece_cut: 711; piece_shell: 710; sea_spins = 2; sea_potential = -0.0002698716415895365; ball_dim = 2; rung_count = 32; rung_size = 29; rung_rate: 30; rung_potential: 29; rung_before: 32 × 29; rung_after: 32 × 29; rung_height: 2 × 32 × 30; gain_volume = 5025.885246534569; gain_fermi = 0.03535767096583351; gain_shells = 20000; liquid_level = 0.028740552949261852; liquid_epsilon = 0.9200273850376728; liquid_sigma = 0.08661275961123743; liquid_mu = 0.02964687862041483; liquid_tau = 0.01630102913666567; liquid_alpha = 90.98599055951456; liquid_beta = 0.3023731107070716; liquid_gamma = 0.869192591616515; liquid_terms = 16; liquid_radius: 16; liquid_height: 16; liquid_angle = 1.2702946742562806; liquid_shells = 800; liquid_split = 128; liquid_thickness: 801.

## Proof

Comments that start with `-->` or `/->` are Lean's own output: what is new in the first goal and its hypotheses before the next tactic, apart from very long entries. In them, … is a subterm that hasn't changed since that goal or hypothesis was last shown.

```lean
-- Left out here: 655 repetitive declarations (Point, Config, IsFermiState, …, fock_bound_eq).
section Liquid.Torus
open MeasureTheory Finset ComplexConjugate
open scoped ComplexInnerProductSpace
namespace Jellium.Liquid

/-- A compact abelian group, with its uniform probability. -/
class Torus (G : Type) extends NormedAddCommGroup G, MeasureSpace G, CompactSpace G, BorelSpace G
    where
  [probability : IsProbabilityMeasure (volume : Measure G)]
  [haar : (volume : Measure G).IsAddHaarMeasure]

attribute [instance] Torus.probability Torus.haar

variable {G K ι : Type} [Torus G] [Fintype ι]

noncomputable instance Torus.circle : Torus UnitAddCircle where
  probability := ⟨by simp⟩

noncomputable instance Torus.pi : Torus (ι → G) where

/-! ## Integrals -/

section

variable {E : Type} [NormedAddCommGroup E]

/-- A continuous function is integrable. So `fun_prop` can justify each of the rules below. -/
theorem Torus.integrable {f : G → E} (h : Continuous f := by fun_prop) : Integrable f :=
  h.integrable_of_hasCompactSupport (.of_compactSpace f)

/-- We may integrate an inequality. -/
theorem Torus.integral_mono {f g : G → ℝ} (le : ∀ x, f x ≤ g x) (hf : Continuous f := by fun_prop)
    (hg : Continuous g := by fun_prop) : ∫ x, f x ≤ ∫ x, g x :=
  MeasureTheory.integral_mono (integrable hf) (integrable hg) le

variable [NormedSpace ℝ E]

/-- An integral depends continuously on a parameter. -/
@[fun_prop]
theorem Torus.continuous_integral {X : Type} [Torus X] {f : X → G → E} (h : Continuous ↿f) :
    Continuous fun a => ∫ x, f a x := by
  simpa using continuous_parametric_integral_of_continuous (μ := volume) h isCompact_univ

/-- Fubini's theorem. -/
theorem Torus.integral_comm {X : Type} [Torus X] {f : X → G → E}
    (h : Continuous ↿f := by fun_prop) : ∫ a, ∫ x, f a x = ∫ x, ∫ a, f a x :=
  integral_integral_swap_of_hasCompactSupport h (.of_compactSpace _)

/-- The integral of a sum of two functions. -/
theorem Torus.integral_add {f g : G → E} (hf : Continuous f := by fun_prop)
    (hg : Continuous g := by fun_prop) : ∫ x, f x + g x = (∫ x, f x) + ∫ x, g x :=
  MeasureTheory.integral_add (integrable hf) (integrable hg)

/-- The integral of any finite sum. -/
theorem Torus.integral_sum {α : Type} {s : Finset α} {f : α → G → E}
    (h : ∀ i, Continuous (f i) := by fun_prop) : ∫ x, ∑ i ∈ s, f i x = ∑ i ∈ s, ∫ x, f i x :=
  integral_finsetSum s fun i _ => integrable (h i)

/-- The integral of a real part. -/
theorem Torus.integral_re {f : G → ℂ} (h : Continuous f := by fun_prop) :
    ∫ x, (f x).re = (∫ x, f x).re := _root_.integral_re (integrable h)

/-- Cauchy and Schwarz. -/
theorem Torus.integral_mul_sq_le {f g : G → ℝ} (hf : Continuous f := by fun_prop)
    (hg : Continuous g := by fun_prop) :
    (∫ x, f x * g x) ^ 2 ≤ (∫ x, f x ^ 2) * ∫ x, g x ^ 2 := by
  have := real_inner_mul_inner_self_le (ContinuousMap.toLp 2 volume ℝ ⟨f, hf⟩)
    (ContinuousMap.toLp 2 volume ℝ ⟨g, hg⟩)
  simp only [ContinuousMap.inner_toLp] at this
  simpa [sq, mul_comm] using this

end

/-! ## The Hilbert space -/

/-- The square-integrable functions. -/
def Hilbert (G : Type) [Torus G] : Type := Lp (α := G) ℂ 2

noncomputable instance : NormedAddCommGroup (Hilbert G) :=
  inferInstanceAs (NormedAddCommGroup (Lp (α := G) ℂ 2))

noncomputable instance : InnerProductSpace ℂ (Hilbert G) :=
  inferInstanceAs (InnerProductSpace ℂ (Lp (α := G) ℂ 2))

instance : CompleteSpace (Hilbert G) := inferInstanceAs (CompleteSpace (Lp (α := G) ℂ 2))

/-- A continuous function, as a vector. -/
noncomputable def ket : C(G, ℂ) →L[ℂ] Hilbert G := ContinuousMap.toLp 2 volume ℂ

variable (f g h : C(G, ℂ)) (a b x y : G)

/-- The inner product is the usual overlap. -/
theorem inner_ket : ⟪ket f, ket g⟫ = ∫ x, conj (f x) * g x :=
  (ContinuousMap.inner_toLp volume f g).trans (by simp [mul_comm])

/-- The square of the norm is the total probability. -/
theorem norm_ket_sq : ‖ket f‖ ^ 2 = ∫ x, ‖f x‖ ^ 2 := Complex.ofReal_injective <| by
  --> ⊢ ↑(‖ket f‖ ^ 2) = ↑(∫ (x : G), ‖f x‖ ^ 2)
  simpa [Complex.conj_mul', ← integral_complex_ofReal] using inner_ket f f

/-- As an operator, a function has its conjugate for an adjoint. -/
theorem inner_ket_mul : ⟪ket (h * f), ket g⟫ = ⟪ket f, ket (star h * g)⟫ := by
  simp [inner_ket, mul_assoc, mul_left_comm]

variable {f g} in
/-- An inequality between moduli carries over to norms. -/
theorem norm_ket_le {c : ℝ} (hc : 0 ≤ c) (le : ∀ x, ‖f x‖ ≤ c * ‖g x‖) :
    ‖ket f‖ ≤ c * ‖ket g‖ := by
  rw [← sq_le_sq₀ (by simp) (by positivity), mul_pow, norm_ket_sq, norm_ket_sq,
    ← integral_const_mul]
  --> ⊢ ∫ (x : G), ‖f x‖ ^ 2 ≤ ∫ (a : G), c ^ 2 * ‖g a‖ ^ 2
  exact Torus.integral_mono fun x => by grw [le, mul_pow]

/-- Cauchy and Schwarz, for the moduli. -/
theorem integral_norm_mul_le : ∫ x, ‖f x‖ * ‖g x‖ ≤ ‖ket f‖ * ‖ket g‖ :=
  le_of_sq_le_sq (by grw [Torus.integral_mul_sq_le, mul_pow, norm_ket_sq, norm_ket_sq])
    (by positivity)

/-- Phases can only reduce an overlap. -/
theorem norm_inner_ket_le : ‖⟪ket f, ket g⟫‖ ≤ ∫ x, ‖f x‖ * ‖g x‖ := by
  grw [inner_ket, norm_integral_le_integral_norm]
  --> ⊢ ∫ (a : G), ‖(starRingEnd ℂ) (f a) * g a‖ ≤ ∫ (x : G), ‖f x‖ * ‖g x‖
  simp

/-- The function `x ↦ f (x + a)`. -/
noncomputable def shift (a : G) : C(G, ℂ) →⋆ₐ[ℂ] C(G, ℂ) :=
  ContinuousMap.compStarAlgHom' ℂ ℂ (.addRight a)

/-- The value of a shifted function. -/
@[simp] theorem shift_apply : shift a f x = f (x + a) := rfl

/-- A shift is continuous in both the displacement and the function. -/
@[fun_prop]
theorem continuous_shift {X : Type} [TopologicalSpace X] {a : X → G} {f : X → C(G, ℂ)}
    (ha : Continuous a) (hf : Continuous f) : Continuous fun t => shift (a t) (f t) :=
  ContinuousMap.continuous_of_continuous_uncurry _ (hf.fst'.eval (continuous_snd.add ha.fst'))

/-- A shift keeps overlaps. -/
@[simp] theorem inner_shift : ⟪ket (shift a f), ket (shift a g)⟫ = ⟪ket f, ket g⟫ := by
  simpa [inner_ket] using integral_add_right_eq_self (fun x => conj (f x) * g x) a

/-- So it keeps norms. -/
@[simp] theorem norm_shift : ‖ket (shift a f)‖ = ‖ket f‖ := by
  simp only [norm_eq_sqrt_re_inner (𝕜 := ℂ) (ket _), inner_shift]

/-! ## Plane waves -/

/-- `K` is the group of the momenta that fit on `G`. -/
class Momenta (K : Type) [AddCommGroup K] (G : outParam Type) [Torus G] where
  /-- The plane wave `exp (i k x)`. -/
  wave : K → C(G, ℂ)
  wave_add (k l : K) : wave (k + l) = wave k * wave l
  wave_apply_add (k : K) (x y : G) : wave k (x + y) = wave k x * wave k y
  norm_wave (k : K) (x : G) : ‖wave k x‖ = 1
  momentum_eq_zero {k : K} : (∀ x, wave k x = 1) → k = 0
  position_eq_zero {x : G} : (∀ k, wave k x = 1) → x = 0

export Momenta (wave wave_add wave_apply_add norm_wave)

attribute [simp] norm_wave

variable [AddCommGroup K] [Momenta K G] (k l : K)

/-- A plane wave has no node. -/
@[simp] theorem wave_ne_zero : wave k x ≠ 0 := norm_ne_zero_iff.1 (by simp)

/-- The wave with no momentum is constant. -/
@[simp] theorem wave_zero : wave (0 : K) = 1 := by
  ext x
  --> x : G  ⊢ (wave 0) x = 1 x
  simpa using congr($(wave_add (0 : K) 0) x)

/-- Every wave is 1 at the origin. -/
@[simp] theorem wave_apply_zero : wave k 0 = 1 := by simpa using wave_apply_add k 0 0

/-- The conjugate of a phase is its reciprocal. -/
theorem conj_wave : conj (wave k x) = (wave k x)⁻¹ := (Complex.inv_eq_conj (by simp)).symm

/-- Reversing the momentum conjugates a wave. -/
theorem wave_neg : wave (-k) = star (wave k) := by
  ext x
  --> x : G  ⊢ (wave (-k)) x = (star (wave k)) x
  simpa [conj_wave, mul_eq_one_iff_eq_inv₀] using congr($(wave_add (-k) k) x).symm

/-- So does reversing the position. -/
theorem wave_apply_neg : wave k (-x) = conj (wave k x) := by
  simpa [conj_wave, mul_eq_one_iff_eq_inv₀] using (wave_apply_add k (-x) x).symm

/-- When waves are multiplied, their momenta add up. -/
theorem wave_sum {α : Type} (s : Finset α) (k : α → K) :
    wave (∑ i ∈ s, k i) = ∏ i ∈ s, wave (k i) := by
  induction s using Finset.cons_induction <;> simp [wave_add, *]

/-- A shift only multiplies a wave by a phase. -/
@[simp] theorem shift_wave : shift a (wave k) = wave k a • wave k := by
  ext
  --> ⊢ ((shift a) (wave k)) a✝ = ((wave k) a • wave k) a✝
  simp [wave_apply_add, mul_comm]

noncomputable instance Momenta.circle : Momenta ℤ UnitAddCircle where
  wave := fourier
  wave_add _ _ := ContinuousMap.ext fun _ => fourier_add
  wave_apply_add := by simp [AddCircle.toCircle_add]
  norm_wave := by simp
  momentum_eq_zero {k} one := by_contra fun ne => by
    --> ⊢ False
    have := fourier_add_half_inv_index ne one_pos 0
    --> this : (fourier k) (0 + ↑(1 / 2 / ↑k)) = -(fourier k) 0
    norm_num only [one] at this
  position_eq_zero one := AddCircle.injective_toCircle one_ne_zero <|
    Circle.ext (by simpa using one 1)

noncomputable instance Momenta.pi : Momenta (ι → K) (ι → G) where
  wave k := ⟨fun x => ∏ i, wave (k i) (x i), by fun_prop⟩
  wave_add _ _ := by ext; /-> a✝ : ι → G  ⊢ { toFun := fun x => ∏ i, (wave ((x✝¹ + x✝) i)) (x i), continuous_toFun := ⋯ } a✝ = ({ toFun := fun x => ∏ i, (wave (x✝¹ i)) (x i), continuous_toFun := ⋯ } * { toFun := fun x => ∏ i, (wave (x✝ i)) (x i), continuous_toFun := ⋯ }) a✝ -/ simp [wave_add, prod_mul_distrib]
  wave_apply_add := by simp [wave_apply_add, prod_mul_distrib]
  norm_wave := by simp
  momentum_eq_zero one := funext fun i => momentum_eq_zero fun x => by
    --> ⊢ (wave (k✝ i)) x = 1
    classical simpa [Pi.single_apply, apply_ite] using one (Pi.single i x)
  position_eq_zero one := funext fun i => position_eq_zero fun k : K => by
    --> ⊢ (wave k) (x✝ i) = 1
    classical simpa [Pi.single_apply, apply_ite wave, DFunLike.ite_apply] using one (Pi.single i k)

/-- A wave of several coordinates is a product. -/
theorem wave_pi (k : ι → K) (x : ι → G) : wave k x = ∏ i, wave (k i) (x i) := rfl

/-- Every wave but the constant one has the mean zero. -/
@[simp] theorem integral_wave [DecidableEq K] : ∫ x, wave k x = if k = 0 then 1 else 0 := by
  split_ifs with zero
  --> zero : k = 0  ⊢ ∫ (x : G), (wave k) x = 1
  · simp [zero]
  --> zero : ¬k = 0  ⊢ ∫ (x : G), (wave k) x = 0
  obtain ⟨a, ne⟩ := not_forall.1 (mt Momenta.momentum_eq_zero zero)
  --> a : G;  ne : ¬(wave k) a = 1
  refine eq_zero_of_mul_eq_self_right ne ?_
  --> ⊢ (∫ (x : G), (wave k) x) * (wave k) a = ∫ (x : G), (wave k) x
  simp only [← integral_mul_const, ← wave_apply_add, integral_add_right_eq_self]

/-- The amplitude of the wave `k` in a function. -/
noncomputable def coeff (k : K) : C(G, ℂ) →L[ℂ] ℂ := innerSL ℂ (ket (wave k)) ∘L ket

/-- An amplitude is the overlap with a wave. -/
@[simp] theorem inner_wave : ⟪ket (wave k), ket f⟫ = coeff k f := rfl

/-- Fourier's formula. -/
theorem coeff_eq : coeff k f = ∫ x, conj (wave k x) * f x := inner_ket ..

/-- Multiplying by a wave shifts all the momenta. -/
@[simp] theorem coeff_wave_mul : coeff k (wave l * f) = coeff (k - l) f := by
  simp [coeff_eq, sub_eq_add_neg, wave_add, wave_neg, mul_assoc]

/-- The same, with the wave on the right. -/
@[simp] theorem coeff_mul_wave : coeff k (f * wave l) = coeff (k - l) f := by simp [mul_comm f]

/-- A wave has only its own momentum. -/
@[simp] theorem coeff_wave [DecidableEq K] : coeff k (wave l) = if k = l then 1 else 0 := by
  simpa [coeff_eq, wave_add, wave_neg, neg_add_eq_zero] using integral_wave (-k + l)

/-- Conjugation reverses all the momenta. -/
@[simp] theorem coeff_star : coeff k (star f) = conj (coeff (-k) f) := by
  simp [coeff_eq, wave_neg, ← integral_conj]

/-- A shift multiplies each amplitude by a phase. -/
@[simp] theorem coeff_shift : coeff k (shift a f) = wave k a * coeff k f := by
  rw [← inner_wave f, ← inner_shift _ _ a, shift_wave, map_smul, inner_smul_left]
  --> ⊢ (coeff k) ((shift a) f) = (wave k) a * ((starRingEnd ℂ) ((wave k) a) * ⟪ket (wave k), ket ((shift a) f)⟫)
  simp [conj_wave]

/-- The plane waves are orthonormal. -/
theorem orthonormal_wave : Orthonormal ℂ fun k : K => ket (wave k) := by
  classical simp [orthonormal_iff_ite]

/-- In particular, each is normalised. -/
@[simp] theorem norm_ket_wave : ‖ket (wave k)‖ = 1 := orthonormal_wave.1 k

variable (K) in
/-- Stone and Weierstrass. -/
theorem dense_waves : Dense (Submodule.span ℂ (Set.range (wave (K := K))) : Set C(G, ℂ)) := by
  let W : Submonoid C(G, ℂ) := ⟨⟨Set.range (wave (K := K)), by
    --> ⊢ ∀ {a b : C(G, ℂ)}, a ∈ Set.range wave → b ∈ Set.range wave → a * b ∈ Set.range wave
    rintro _ _ ⟨k, rfl⟩ ⟨l, rfl⟩; exact ⟨_, wave_add k l⟩⟩, 0, wave_zero⟩
  have closed : star (W : Set C(G, ℂ)) ⊆ W := fun f ⟨k, eq⟩ => ⟨-k, by simp [wave_neg, eq]⟩
  have span := StarAlgebra.adjoin_eq_span (R := ℂ) (W : Set C(G, ℂ))
  --> span : Subalgebra.toSubmodule (StarAlgebra.adjoin ℂ ↑W).toSubalgebra = Submodule.span ℂ ↑(Submonoid.closure (↑W ∪ star ↑W))
  rw [Set.union_eq_left.2 closed, W.closure_eq] at span
  --> span : Subalgebra.toSubmodule (StarAlgebra.adjoin ℂ ↑W).toSubalgebra = Submodule.span ℂ ↑W
  refine span ▸ dense_iff_closure_eq.2 (congrArg SetLike.coe <|
    ContinuousMap.starSubalgebra_topologicalClosure_eq_top_of_separatesPoints
      (StarAlgebra.adjoin ℂ (W : Set C(G, ℂ))) fun x y ne => ?_)
  --> x y : G;  ne : x ≠ y  ⊢ ∃ f ∈ (fun f => ⇑f) '' ↑(StarAlgebra.adjoin ℂ ↑W).toSubalgebra, f x ≠ f y
  obtain ⟨k, hk⟩ := not_forall.1 (mt (Momenta.position_eq_zero (K := K)) (sub_ne_zero.2 ne))
  --> k : K;  hk : ¬(wave k) (x - y) = 1
  refine ⟨_, ⟨wave k, StarAlgebra.subset_adjoin _ _ ⟨k, rfl⟩, rfl⟩, fun eq => hk ?_⟩
  --> eq : (fun f => ⇑f) (wave k) x = (fun f => ⇑f) (wave k) y  ⊢ (wave k) (x - y) = 1
  simpa [eq] using wave_apply_add k (x - y) y

variable (K) in
/-- Parseval's identity. -/
theorem hasSum_inner : HasSum (fun k : K => conj (coeff k f) * coeff k g) ⟪ket f, ket g⟫ := by
  have dense := DenseRange.topologicalClosure_map_submodule (f := ket (G := G))
    (ContinuousMap.toLp_denseRange ℂ volume ℂ (by simp))
    (Submodule.dense_iff_topologicalClosure_eq_top.1 (dense_waves K))
  --> dense : (Submodule.map (↑ket) (Submodule.span ℂ (Set.range wave))).topologicalClosure = ⊤
  rw [Submodule.map_span, ← Set.range_comp] at dense
  --> dense : (Submodule.span ℂ (Set.range (⇑↑ket ∘ wave))).topologicalClosure = ⊤
  have := (HilbertBasis.mk (orthonormal_wave (K := K)) dense.ge).hasSum_inner_mul_inner
  --> this : ∀ (x y : Hilbert G), HasSum (fun i => ⟪x, (HilbertBasis.mk ⋯ ⋯) i⟫ * ⟪(HilbertBasis.mk ⋯ ⋯) i, y⟫) ⟪x, y⟫
  simpa only [← inner_wave, inner_conj_symm, HilbertBasis.coe_mk] using this (ket f) (ket g)

variable (K) in
/-- The probabilities of all the momenta add up to the total one. -/
theorem hasSum_norm_sq : HasSum (fun k : K => ‖coeff k f‖ ^ 2) (‖ket f‖ ^ 2) :=
  Complex.hasSum_ofReal.1 (by simpa [Complex.conj_mul'] using hasSum_inner K f f)

variable {f g} in
/-- A function is determined by its amplitudes. -/
theorem ext_coeff (same : ∀ k : K, coeff k f = coeff k g) : f = g :=
  ContinuousMap.toLp_injective (𝕜 := ℂ) (p := 2) volume <| show ket f = ket g by
    simpa [same, sub_eq_zero] using (hasSum_norm_sq K (f - g)).tsum_eq.symm

end Jellium.Liquid

end Liquid.Torus

section Liquid.Determinant

/-! # Particles and holes

A potential that acts on a Slater determinant replaces one of its orbitals, and so makes a *pair* of
a particle and a hole. If it acts again, then it destroys that pair, scatters it, or makes a second
one. That is all that we need of second quantisation. -/

open MeasureTheory Finset Function ComplexConjugate
open scoped ComplexInnerProductSpace ComplexOrder

namespace Jellium.Liquid

variable {G ι : Type} [Torus G] [Fintype ι]

/-- The sum of a function over all particles. -/
noncomputable def total : C(G, ℂ) →L[ℂ] C(ι → G, ℂ) :=
  ∑ j, ContinuousMap.compCLM ℂ ℂ (.eval j)

/-- The value of that sum in one configuration. -/
theorem total_apply (W : C(G, ℂ)) (x : ι → G) : total W x = ∑ j, W (x j) := by simp [total]

/-- We may conjugate it term by term. -/
theorem star_total (W : C(G, ℂ)) : star (total (ι := ι) W) = total (star W) := by
  ext
  --> a✝ : ι → G  ⊢ (star (total W)) a✝ = (total (star W)) a✝
  simp [total_apply]

/-- Shifting all the particles together shifts each term. -/
theorem shift_total (W : C(G, ℂ)) (a : G) :
    shift (fun _ : ι => a) (total W) = total (shift a W) := by
  ext
  --> a✝ : ι → G  ⊢ ((shift fun x => a) (total W)) a✝ = (total ((shift a) W)) a✝
  simp [total_apply]

/-- The projection on some orthonormal orbitals. -/
noncomputable def inside (φ : ι → C(G, ℂ)) : C(G, ℂ) →L[ℂ] C(G, ℂ) :=
  ∑ h, (innerSL ℂ (ket (φ h)) ∘L ket).smulRight (φ h)

/-- The projection on all the other orbitals. -/
noncomputable def outside (φ : ι → C(G, ℂ)) : C(G, ℂ) →L[ℂ] C(G, ℂ) := 1 - inside φ

variable (φ χ A B : ι → C(G, ℂ)) (W f g : C(G, ℂ)) (x : ι → G)

/-- The part inside is an expansion in the orbitals. -/
theorem inside_apply : inside φ f = ∑ h, ⟪ket (φ h), ket f⟫ • φ h := by simp [inside]

/-- The part outside is the rest. -/
theorem outside_apply : outside φ f = f - inside φ f := rfl

variable [DecidableEq ι]

/-! ## Determinants -/

/-- The factor `1 / √N!`. -/
noncomputable def normaliser (ι : Type) [Fintype ι] : ℂ := (√(Fintype.card ι).factorial : ℂ)⁻¹

/-- The Slater determinant of some orbitals. -/
noncomputable def slater : C(G, ℂ) [⋀^ι]→ₗ[ℂ] C(ι → G, ℂ) :=
  normaliser ι • ((MultilinearMap.mkPiAlgebra ℂ ι C(ι → G, ℂ)).compLinearMap
    fun j => (ContinuousMap.compCLM ℂ ℂ (.eval j)).toLinearMap).alternatization

/-- This is the determinant of the textbooks. -/
theorem slater_apply : slater φ x = normaliser ι * (Matrix.of fun h j => φ h (x j)).det := by
  simp [slater, MultilinearMap.alternatization_apply, Matrix.det_apply]

/-- It depends continuously on the orbitals. -/
@[fun_prop]
theorem continuous_slater : Continuous (slater (G := G) (ι := ι)) :=
  ContinuousMap.continuous_of_continuous_uncurry _ <| by
    --> ⊢ Continuous (uncurry fun x y => (slater x) y)
    simp only [slater_apply, Matrix.det_apply', Matrix.of_apply]
    --> ⊢ Continuous (uncurry fun x y => normaliser ι * ∑ σ, ↑↑(Equiv.Perm.sign σ) * ∏ i, (x (σ i)) (y i))
    fun_prop

/-- It changes sign when two particles are exchanged. -/
theorem slater_comp_swap {i j : ι} (ne : i ≠ j) : slater φ (x ∘ Equiv.swap i j) = -slater φ x := by
  simpa [slater_apply, ne, Matrix.submatrix] using
    congrArg (normaliser ι * ·) (Matrix.det_permute' (.swap i j) (.of fun h j => φ h (x j)))

/-- A factor that all the orbitals share comes out once for each particle. -/
theorem slater_mul : slater (fun h => g * φ h) x = (∏ j, g (x j)) * slater φ x := by
  rw [slater_apply, slater_apply, mul_left_comm, ← Matrix.det_mul_row]
  --> ⊢ normaliser ι * (Matrix.of fun h j => (g * φ h) (x j)).det = normaliser ι * (Matrix.of fun i j => g (x j) * Matrix.of (fun h j => (φ h) (x j)) i j).det
  rfl

/-- Shifting all the particles together shifts each orbital. -/
theorem shift_slater (a : G) : shift (fun _ => a) (slater φ) = slater fun h => shift a (φ h) := by
  ext
  --> a✝ : ι → G  ⊢ ((shift fun x => a) (slater φ)) a✝ = (slater fun h => (shift a) (φ h)) a✝
  simp [slater_apply]

/-- The overlap of a determinant with a product of orbitals. -/
theorem integral_mul_slater : ∫ x, conj (∏ j, χ j (x j)) * slater φ x =
    normaliser ι * (Matrix.of fun j h => ⟪ket (χ j), ket (φ h)⟫).det := by
  rw [← Matrix.det_transpose]
  --> ⊢ … = normaliser ι * ….transpose.det
  simp only [slater_apply, Matrix.det_apply', Matrix.of_apply, Matrix.transpose_apply, mul_sum,
    inner_ket, ← integral_fintype_prod_volume_eq_prod, ← integral_const_mul]
  --> ⊢ ∫ (x : ι → G), ∑ i, (starRingEnd ℂ) (∏ j, (χ j) (x j)) * (normaliser ι * (↑↑(Equiv.Perm.sign i) * ∏ i_1, (φ (i i_1)) (x i_1))) = ∑ x, ∫ (a : ι → G), normaliser ι * (↑↑(Equiv.Perm.sign x) * ∏ i, (starRingEnd ℂ) ((χ i) (a i)) * (φ (x i)) (a i))
  rw [Torus.integral_sum]
  --> ⊢ ∑ i, ∫ (x : ι → G), … = …
  simp [prod_mul_distrib, mul_left_comm]

/-- Two determinants overlap by the determinant of their orbitals' overlaps. -/
theorem inner_slater :
    ⟪ket (slater χ), ket (slater φ)⟫ = (Matrix.of fun j h => ⟪ket (χ j), ket (φ h)⟫).det := by
  have each (σ : Equiv.Perm ι) := (integral_mul_slater φ (χ <| σ ·)).trans <|
    congrArg _ (Matrix.det_permute σ (.of fun j h => ⟪ket (χ j), ket (φ h)⟫))
  --> each : ∀ (σ : Equiv.Perm ι), ∫ (x : ι → G), (starRingEnd ℂ) (∏ j, (χ (σ j)) (x j)) * (slater φ) x = normaliser ι * (↑↑(Equiv.Perm.sign σ) * (Matrix.of fun j h => ⟪ket (χ j), ket (φ h)⟫).det)
  generalize (Matrix.of fun j h => ⟪ket (χ j), ket (φ h)⟫).det = D at each
  --> D : ℂ;  each : ∀ (σ : Equiv.Perm ι), … = normaliser ι * (↑↑(Equiv.Perm.sign σ) * D)
  --> ⊢ ⟪ket (slater χ), ket (slater φ)⟫ = D
  simp only [inner_ket, slater_apply χ, Matrix.det_apply', Matrix.of_apply, map_mul, map_sum,
    mul_assoc, sum_mul, integral_const_mul]
  --> ⊢ (starRingEnd ℂ) (normaliser ι) * ∫ (a : ι → G), ∑ x, (starRingEnd ℂ) ↑↑(Equiv.Perm.sign x) * ((starRingEnd ℂ) (∏ i, (χ (x i)) (a i)) * (slater φ) a) = D
  rw [Torus.integral_sum]
  --> ⊢ (starRingEnd ℂ) (normaliser ι) * ∑ i, ∫ (x : ι → G), (starRingEnd ℂ) ↑↑(Equiv.Perm.sign i) * ((starRingEnd ℂ) (∏ i_1, (χ (i i_1)) (x i_1)) * (slater φ) x) = D
  simp only [integral_const_mul, each, map_intCast, mul_left_comm _ (normaliser ι)]
  --> ⊢ (starRingEnd ℂ) (normaliser ι) * ∑ x, normaliser ι * (↑↑(Equiv.Perm.sign x) * (↑↑(Equiv.Perm.sign x) * D)) = D
  simp [← mul_assoc _ _ D, ← Int.cast_mul, Fintype.card_perm, field, ← Complex.ofReal_pow,
    normaliser]

/-- Hadamard's inequality. -/
theorem norm_slater_le : ‖ket (slater φ)‖ ≤ ∏ h, ‖ket (φ h)‖ := by
  have unit (χ : ι → C(G, ℂ)) (one : ∀ h, ‖ket (χ h)‖ = 1) : ‖ket (slater χ)‖ ≤ 1 := by
    have gram := Matrix.posSemidef_gram ℂ fun h => ket (χ h)
    --> gram : (Matrix.gram ℂ fun h => ket (χ h)).PosSemidef
    have det : ‖ket (slater χ)‖ ^ 2 = ∏ h, gram.1.eigenvalues h := Complex.ofReal_injective <| by
      --> ⊢ ↑(‖ket (slater χ)‖ ^ 2) = ↑(∏ h, ⋯.eigenvalues h)
      simpa using (inner_slater χ χ).trans gram.1.det_eq_prod_eigenvalues
    have trace : ∑ h, (gram.1.eigenvalues h - 1) = 0 := Complex.ofReal_injective <| by
      --> ⊢ ↑(∑ h, (⋯.eigenvalues h - 1)) = ↑0
      simpa [Matrix.trace, one, sub_eq_zero] using gram.1.trace_eq_sum_eigenvalues.symm
    rw [← sq_le_one_iff₀ (by simp), det, ← Real.exp_zero, ← trace, Real.exp_sum]
    --> ⊢ ∏ h, ⋯.eigenvalues h ≤ ∏ x, Real.exp (⋯.eigenvalues x - 1)
    gcongr with h
    --> ⊢ ∀ i ∈ univ, 0 ≤ ⋯.eigenvalues i
    exacts [fun h _ => gram.eigenvalues_nonneg h, le_trans (by simp) (Real.add_one_le_exp _)]
  by_cases! zero : ∃ h, ket (φ h) = 0
  --> zero : ∃ h, ket (φ h) = 0
  · obtain ⟨h, zero⟩ := zero
    --> h : ι;  zero : ket (φ h) = 0
    rw [inner_self_eq_zero.1 ((inner_slater φ φ).trans <| Matrix.det_eq_zero_of_row_eq_zero h <| by
      --> ⊢ ∀ (j : ι), Matrix.of (fun j h => ⟪ket (φ j), ket (φ h)⟫) h j = 0
      simp [zero]), norm_zero]
    --> ⊢ 0 ≤ ∏ h, ‖ket (φ h)‖
    positivity
  --> zero : ∀ (h : ι), ket (φ h) ≠ 0
  have := unit (fun h => (‖ket (φ h)‖ : ℂ)⁻¹ • φ h) (by simp [norm_smul, zero])
  --> this : ‖ket (slater fun h => (↑‖ket (φ h)‖)⁻¹ • φ h)‖ ≤ 1
  rw [slater.map_smul_univ] at this
  --> this : ‖ket ((∏ i, (↑‖ket (φ i)‖)⁻¹) • slater φ)‖ ≤ 1
  simpa [norm_smul, inv_mul_le_one₀, prod_pos, zero] using this

/-- If we replace an orbital by a combination of them all, then only its own part counts. -/
theorem slater_update_sum (c : ι → ℂ) (h : ι) :
    slater (update φ h (∑ j, c j • φ j)) = c h • slater φ := by
  rw [slater.map_update_sum, Fintype.sum_eq_single h fun j ne => by
    --> j : ι;  ne : j ≠ h  ⊢ slater (update φ h (c j • φ j)) = 0
    simp [slater.map_update_self φ ne.symm]]
  --> ⊢ slater (update φ h (c h • φ h)) = c h • slater φ
  simp

/-! ## One pair -/

/-- The result of a one-body operator that takes each orbital `φ h` to `B h`. -/
noncomputable def excite : C(ι → G, ℂ) := ∑ h, slater (update φ h (B h))

/-- It is the same to act on each orbital, and on each particle. -/
theorem excite_apply : excite φ B x = ∑ l, normaliser ι *
    (Matrix.of fun h j => (if j = l then B h else φ h) (x j)).det := by
  simp only [excite, ContinuousMap.sum_apply, slater_apply, ← mul_sum, Matrix.det_apply']
  --> ⊢ normaliser ι * ∑ i, ∑ σ, ↑↑(Equiv.Perm.sign σ) * ∏ i_1, Matrix.of (fun h j => (update φ i (B i) h) (x j)) (σ i_1) i_1 = normaliser ι * ∑ i, ∑ σ, ↑↑(Equiv.Perm.sign σ) * ∏ i_1, Matrix.of (fun h j => (if j = i then B h else φ h) (x j)) (σ i_1) i_1
  rw [sum_comm, sum_comm (s := (univ : Finset ι))]
  --> ⊢ normaliser ι * ∑ y, ∑ x_1, ↑↑(Equiv.Perm.sign y) * ∏ i, Matrix.of (fun h j => (update φ x_1 (B x_1) h) (x j)) (y i) i = normaliser ι * ∑ y, ∑ x_1, ↑↑(Equiv.Perm.sign y) * ∏ i, Matrix.of (fun h j => (if j = x_1 then B h else φ h) (x j)) (y i) i
  congr 2 with σ
  --> σ : Equiv.Perm ι
  --> ⊢ ∑ x_1, ↑↑(Equiv.Perm.sign σ) * ∏ i, Matrix.of … (σ i) i = ∑ x_1, ↑↑(Equiv.Perm.sign σ) * ∏ i, Matrix.of … (σ i) i
  rw [← Equiv.sum_comp σ]
  --> ⊢ ∑ i, ↑↑(Equiv.Perm.sign σ) * ∏ i_1, Matrix.of (fun h j => (update φ (σ i) (B (σ i)) h) (x j)) (σ i_1) i_1 = …
  simp +contextual [update_apply]

/-- A potential is a one-body operator. -/
theorem total_mul_slater : total W * slater φ = excite φ fun h => W * φ h := by
  ext x
  --> x : ι → G  ⊢ (total W * slater φ) x = (excite φ fun h => W * φ h) x
  rw [excite_apply, ContinuousMap.mul_apply, total_apply, sum_mul]
  --> ⊢ ∑ i, W (x i) * (slater φ) x = ∑ l, normaliser ι * (Matrix.of fun h j => (if j = l then W * φ h else φ h) (x j)).det
  congr 1 with l
  --> l : ι
  --> ⊢ W (x l) * (slater φ) x = normaliser ι * (Matrix.of fun h j => (if j = l then W * φ h else φ h) (x j)).det
  rw [slater_apply, mul_left_comm, ← Fintype.prod_ite_eq' l (W <| x ·), ← Matrix.det_mul_row]
  --> ⊢ normaliser ι * (Matrix.of fun i j => (if j = l then W (x j) else 1) * Matrix.of (fun h j => (φ h) (x j)) i j).det = …
  simp [DFunLike.ite_apply]

/-- So is a sum of shifts that each move a single particle. -/
theorem sum_shift_slater (a : G) :
    ∑ l, shift (Pi.single l a) (slater φ) = excite φ fun h => shift a (φ h) := by
  ext x
  --> x : ι → G  ⊢ (∑ l, (shift (Pi.single l a)) (slater φ)) x = (excite φ fun h => (shift a) (φ h)) x
  simp [excite_apply, slater_apply, Pi.single_apply, DFunLike.ite_apply, apply_ite]

/-- A one-body operator gives a multiple of the determinant, and states with one pair. -/
theorem excite_eq : excite φ B =
    (∑ h, ⟪ket (φ h), ket (B h)⟫) • slater φ + excite φ fun h => outside φ (B h) := by
  simp [excite, outside_apply, inside_apply, slater_update_sum, sum_smul]

/-- The orbitals are orthonormal. -/
def IsOrthonormal : Prop := ∀ i j, ⟪ket (φ i), ket (φ j)⟫ = if i = j then 1 else 0

/-- `χ` has the orbitals of `φ`, except that those in `s` have left its span. -/
def HasHoles (s : Finset ι) : Prop :=
  ∀ h, if h ∈ s then χ h ∈ Set.range (outside φ) else χ h = φ h

/-- The determinant itself has no holes. -/
theorem hasHoles_empty : HasHoles φ φ ∅ := by simp [HasHoles]

variable {φ χ}

/-- Lifting a particle out of the span leaves a hole. -/
theorem HasHoles.update {s : Finset ι} (holes : HasHoles φ χ s) (h : ι) (f : C(G, ℂ)) :
    HasHoles φ (update χ h (outside φ f)) (insert h s) := fun j => by
  --> ⊢ if j ∈ insert h s then Function.update χ h ((outside φ) f) j ∈ Set.range ⇑(outside φ) else Function.update χ h ((outside φ) f) j = φ j
  rcases eq_or_ne j h with rfl | ne
  --> ⊢ if j ∈ insert j s then Function.update χ j ((outside φ) f) j ∈ Set.range ⇑(outside φ) else Function.update χ j ((outside φ) f) j = φ j
  exacts [by simp, by simpa [ne] using holes j]

namespace IsOrthonormal

variable (hφ : IsOrthonormal φ)
include hφ

omit [Fintype ι] in
/-- Each orbital is normalised. -/
theorem norm_orbital (h : ι) : ‖ket (φ h)‖ = 1 := (orthonormal_iff_ite.2 hφ).1 h

/-- The orbitals are orthogonal to all that is outside. -/
theorem inner_outside (h : ι) : ⟪ket (φ h), ket (outside φ f)⟫ = 0 := by
  simp [outside_apply, inside_apply, hφ h]

/-- The same, in the other order. -/
theorem outside_inner (h : ι) : ⟪ket (outside φ f), ket (φ h)⟫ = 0 :=
  inner_eq_zero_symm.1 (hφ.inner_outside f h)

/-- `outside` really is a projection. -/
theorem outside_outside : outside φ (outside φ f) = outside φ f := by
  simp [outside_apply φ (outside φ f), inside_apply, hφ.inner_outside]

/-- Pythagoras' theorem. -/
theorem norm_outside_sq :
    ‖ket (outside φ f)‖ ^ 2 = ‖ket f‖ ^ 2 - ∑ h, ‖⟪ket (φ h), ket f⟫‖ ^ 2 := by
  have : ⟪ket (outside φ f), ket (outside φ f)⟫ = ⟪ket f, ket (outside φ f)⟫ := by
    nth_rw 1 [outside_apply]
    --> ⊢ ⟪ket (f - (inside φ) f), ket ((outside φ) f)⟫ = ⟪ket f, ket ((outside φ) f)⟫
    simp [inside_apply, hφ.inner_outside]
  refine Complex.ofReal_injective (.trans (by simp) (this.trans ?_))
  --> ⊢ ⟪ket f, ket ((outside φ) f)⟫ = ↑(‖ket f‖ ^ 2 - ∑ h, ‖⟪ket (φ h), ket f⟫‖ ^ 2)
  simp [outside_apply, inside_apply,
    ← Complex.mul_conj' (inner ..)]

/-- So a projection can only shorten a vector. -/
theorem norm_outside_le : ‖ket (outside φ f)‖ ≤ ‖ket f‖ :=
  le_of_sq_le_sq ((hφ.norm_outside_sq f).trans_le (sub_le_self _ (by positivity))) (by simp)

/-- The determinant is normalised. -/
theorem norm_slater : ‖ket (slater φ)‖ = 1 := by
  rw [norm_eq_sqrt_re_inner (𝕜 := ℂ), inner_slater, funext₂ hφ]
  --> ⊢ √(RCLike.re (Matrix.of fun a b => if a = b then 1 else 0).det) = 1
  simp [← Matrix.diagonal.eq_1 fun _ : ι => (1 : ℂ)]

/-- Determinants with different holes are orthogonal. -/
theorem orthogonal {χ ψ : ι → C(G, ℂ)} {s t : Finset ι} (hχ : HasHoles φ χ s) (hψ : HasHoles φ ψ t)
    (more : ¬t ⊆ s) : ⟪ket (slater χ), ket (slater ψ)⟫ = 0 := by
  obtain ⟨h, ht, hs⟩ := not_subset.1 more
  --> h : ι;  ht : h ∈ t;  hs : h ∉ s
  refine (inner_slater ..).trans (Matrix.det_eq_zero_of_row_eq_zero h fun j => ?_)
  --> j : ι  ⊢ Matrix.of (fun j h => ⟪ket (χ j), ket (ψ h)⟫) h j = 0
  have := hψ j
  --> this : if j ∈ t then ψ j ∈ Set.range ⇑(outside φ) else ψ j = φ j
  rw [Matrix.of_apply, show χ h = φ h by simpa [hs] using hχ h]
  --> ⊢ ⟪ket (φ h), ket (ψ j)⟫ = 0
  split_ifs at this with mem
  --> mem : j ∈ t;  this : ψ j ∈ Set.range ⇑(outside φ)
  · exact this.elim fun f eq => eq ▸ hφ.inner_outside f h
  --> mem : j ∉ t;  this : ψ j = φ j
  · rw [this, hφ, ite_eq_right (by grind)]

/-- The mean of a one-body operator. -/
theorem inner_excite : ⟪ket (slater φ), ket (excite φ B)⟫ = ∑ h, ⟪ket (φ h), ket (B h)⟫ := by
  have zero (h f) := hφ.orthogonal (hasHoles_empty φ) ((hasHoles_empty φ).update h f) (by simp)
  --> zero : ∀ (h : ι) (f : C(G, ℂ)), ⟪ket (slater φ), ket (slater (update φ h ((outside φ) f)))⟫ = 0
  rw [excite_eq]
  --> ⊢ ⟪ket (slater φ), ket ((∑ h, ⟪ket (φ h), ket (B h)⟫) • slater φ + excite φ fun h => (outside φ) (B h))⟫ = ∑ h, ⟪ket (φ h), ket (B h)⟫
  simp [excite, zero, hφ.norm_slater]

/-- The covariance of two of them. -/
theorem excite_inner_excite : ⟪ket (excite φ A), ket (excite φ B)⟫ =
    conj (∑ h, ⟪ket (φ h), ket (A h)⟫) * ∑ h, ⟪ket (φ h), ket (B h)⟫ +
      ∑ h, ⟪ket (outside φ (A h)), ket (outside φ (B h))⟫ := by
  have pairs (h j f g) : ⟪ket (slater (update φ h (outside φ f))),
      ket (slater (update φ j (outside φ g)))⟫ =
      if j = h then ⟪ket (outside φ f), ket (outside φ g)⟫ else 0 := by
    split_ifs with same
    --> same : j = h
    --> ⊢ ⟪ket (slater (update φ h ((outside φ) f))), ket (slater (update φ j ((outside φ) g)))⟫ = ⟪ket ((outside φ) f), ket ((outside φ) g)⟫
    · rw [inner_slater, ← Fintype.prod_ite_eq' h fun _ => ⟪_, ket (outside φ g)⟫,
        ← Matrix.det_diagonal, same]
      --> ⊢ (Matrix.of fun j h_1 => ⟪ket (update φ h ((outside φ) f) j), ket (update φ h ((outside φ) g) h_1)⟫).det = (Matrix.diagonal fun j => if j = h then … else 1).det
      congr 2 with a b
      --> a b : ι
      --> ⊢ ⟪ket (update φ h ((outside φ) f) a), ket (update φ h ((outside φ) g) b)⟫ = if a = b then (fun j => …) a else 0
      grind [hφ a b, hφ.inner_outside g a, hφ.outside_inner f b]
    --> same : ¬j = h
    --> ⊢ ⟪ket (slater (update φ h ((outside φ) f))), ket (slater (update φ j ((outside φ) g)))⟫ = 0
    · exact hφ.orthogonal ((hasHoles_empty φ).update h f) ((hasHoles_empty φ).update j g) (by simpa)
  rw [excite_eq φ A, map_add, map_smul, inner_add_left, inner_smul_left, hφ.inner_excite,
    excite_eq φ B, map_add, map_smul, inner_add_right, inner_smul_right,
    ← inner_conj_symm _ (ket (slater φ)), hφ.inner_excite]
  --> ⊢ … + ((∑ h, ⟪ket (φ h), ket (B h)⟫) * (starRingEnd ℂ) (∑ h, ⟪ket (φ h), ket ((outside φ) (A h))⟫) + ⟪ket (excite φ fun h => (outside φ) (A h)), ket (excite φ fun h => (outside φ) (B h))⟫) = (starRingEnd ℂ) (∑ h, ⟪ket (φ h), ket (A h)⟫) * ∑ h, ⟪ket (φ h), ket (B h)⟫ + …
  simp [hφ.inner_outside, excite, sum_inner, inner_sum, pairs]

/-- An operator's mean square is the square of its mean, plus the weight of its pairs. -/
theorem norm_excite_sq : ‖ket (excite φ B)‖ ^ 2 =
    ‖∑ h, ⟪ket (φ h), ket (B h)⟫‖ ^ 2 + ∑ h, ‖ket (outside φ (B h))‖ ^ 2 :=
  Complex.ofReal_injective <| by
    --> ⊢ ↑(‖ket (excite φ B)‖ ^ 2) = ↑(‖∑ h, ⟪ket (φ h), ket (B h)⟫‖ ^ 2 + ∑ h, ‖ket ((outside φ) (B h))‖ ^ 2)
    simpa [Complex.conj_mul', -map_sum] using hφ.excite_inner_excite B B

end IsOrthonormal

/-! ## Two pairs -/

variable (φ)

/-- The part in which two operators have both lifted a particle. -/
noncomputable def exciteTwice : C(ι → G, ℂ) := ∑ p ∈ (univ : Finset ι).offDiag,
  slater (update (update φ p.1 (outside φ (B p.1))) p.2 (outside φ (A p.2)))

/-- A potential scatters the particle of a pair, and its hole with the opposite sign. -/
noncomputable def scatter (h : ι) : C(G, ℂ) :=
  W * outside φ (B h) - ∑ j, ⟪ket (φ j), ket (W * φ h)⟫ • outside φ (B j)

/-- A potential acts on one pair. The first term also holds the part that destroys it. -/
theorem total_mul_excite (neutral : ∑ h, ⟪ket (φ h), ket (W * φ h)⟫ = 0) :
    total W * excite φ (fun h => outside φ (B h)) =
      excite φ (scatter φ B W) + exciteTwice φ (fun h => W * φ h) B := by
  have filled {h j} (ne : h ≠ j) (b f) : slater (update (update φ h b) j (inside φ f)) =
      ⟪ket (φ j), ket f⟫ • slater (update φ h b) - ⟪ket (φ h), ket f⟫ • slater (update φ j b) := by
    rw [inside_apply, slater.map_update_sum, Fintype.sum_eq_add j h ne.symm fun l hl => by
      --> l : ι;  hl : l ≠ j ∧ l ≠ h  ⊢ slater (update (update φ h b) j (⟪ket (φ l), ket f⟫ • φ l)) = 0
      simp [slater.map_eq_zero_of_eq (update (update φ h b) j (φ l)) (by simp [hl]) hl.1]]
    --> ⊢ slater (update (update φ h b) j (⟪ket (φ j), ket f⟫ • φ j)) + slater (update (update φ h b) j (⟪ket (φ h), ket f⟫ • φ h)) = …
    simp only [slater.map_update_smul, sub_eq_add_neg, ← smul_neg, ← slater.map_swap _ ne]
    --> ⊢ ⟪ket (φ j), ket f⟫ • slater (update (update φ h b) j (φ j)) + ⟪ket (φ h), ket f⟫ • slater (update (update φ h b) j (φ h)) = … + ⟪ket (φ h), ket f⟫ • slater (update φ j b ∘ ⇑(Equiv.swap h j))
    congr 3 <;> funext l <;> grind
  have each (h j b) : slater (update (update φ h b) j (W * update φ h b j)) =
      (if h = j then slater (update φ h (W * b)) else 0) +
      (⟪ket (φ j), ket (W * φ j)⟫ • slater (update φ h b) -
        ⟪ket (φ h), ket (W * φ j)⟫ • slater (update φ j b)) +
      if h ≠ j then slater (update (update φ h b) j (outside φ (W * φ j))) else 0 := by
    rcases eq_or_ne h j with rfl | ne
    --> ⊢ slater (update (update φ h b) h (W * update φ h b h)) = (if h = h then slater (update φ h (W * b)) else 0) + (⟪ket (φ h), ket (W * φ h)⟫ • slater (update φ h b) - ⟪ket (φ h), ket (W * φ h)⟫ • slater (update φ h b)) + if h ≠ h then slater (update (update φ h b) h ((outside φ) (W * φ h))) else 0
    exacts [by simp, by simp [ne, ne.symm, outside_apply, filled ne]]
  simp only [excite, mul_sum, total_mul_slater, each, sum_add_distrib, sum_sub_distrib]
  congr 1
  --> ⊢ (∑ x, ∑ x_1, if x = x_1 then slater (update φ x (W * (outside φ) (B x))) else 0) + (∑ x, ∑ x_1, ⟪ket (φ x_1), ket (W * φ x_1)⟫ • slater (update φ x ((outside φ) (B x))) - ∑ x, ∑ x_1, ⟪ket (φ x), ket (W * φ x_1)⟫ • slater (update φ x_1 ((outside φ) (B x)))) = ∑ h, slater (update φ h (scatter φ B W h))
  · simpa [← sum_smul, neutral, scatter, slater.map_update_sum, ← sub_eq_add_neg] using sum_comm
  --> ⊢ (∑ x, ∑ x_1, if x ≠ x_1 then slater (update (update φ x ((outside φ) (B x))) x_1 ((outside φ) (W * φ x_1))) else 0) = exciteTwice φ (fun h => W * φ h) B
  · rw [← Fintype.sum_prod_type', ← sum_filter]
    --> ⊢ ∑ a with a.1 ≠ a.2, slater (update (update φ a.1 ((outside φ) (B a.1))) a.2 ((outside φ) (W * φ a.2))) = exciteTwice φ (fun h => W * φ h) B
    exact sum_congr (by ext; simp) fun _ _ => rfl

namespace IsOrthonormal

variable {φ} (hφ : IsOrthonormal φ)
include hφ

/-- Two pairs are orthogonal to fewer. -/
theorem inner_exciteTwice (C : ι → C(G, ℂ)) : ⟪ket (excite φ C), ket (exciteTwice φ A B)⟫ = 0 := by
  rw [exciteTwice, map_sum, inner_sum]
  --> ⊢ ∑ i ∈ univ.offDiag, ⟪ket (excite φ C), ket (slater (update (update φ i.1 ((outside φ) (B i.1))) i.2 ((outside φ) (A i.2))))⟫ = 0
  refine sum_eq_zero fun p mem => ?_
  --> p : ι × ι;  mem : p ∈ univ.offDiag
  --> ⊢ ⟪ket (excite φ C), ket (slater (update (update φ p.1 ((outside φ) (B p.1))) p.2 ((outside φ) (A p.2))))⟫ = 0
  have two := ((hasHoles_empty φ).update p.1 (B p.1)).update p.2 (A p.2)
  --> two : HasHoles φ (update (update φ p.1 ((outside φ) (B p.1))) p.2 ((outside φ) (A p.2))) (insert p.2 (insert p.1 ∅))
  rw [excite_eq]
  --> ⊢ ⟪ket ((∑ h, ⟪ket (φ h), ket (C h)⟫) • slater φ + excite φ fun h => (outside φ) (C h)), …⟫ = 0
  simp [excite, inner_add_left, inner_smul_left, sum_inner,
    hφ.orthogonal (hasHoles_empty φ) two (by simp),
    fun h f => hφ.orthogonal ((hasHoles_empty φ).update h f) two (by grind [insert_subset_iff])]

/-- The bound that would hold if pairs were bosons. -/
theorem norm_exciteTwice_sq_le : ‖ket (exciteTwice φ A B)‖ ^ 2 ≤
    2 * ((∑ h, ‖ket (outside φ (B h))‖ ^ 2) * ∑ h, ‖ket (outside φ (A h))‖ ^ 2) := by
  let D (p : ι × ι) :=
    ket (slater (update (update φ p.1 (outside φ (B p.1))) p.2 (outside φ (A p.2))))
  let c (p : ι × ι) := ‖ket (outside φ (B p.1))‖ * ‖ket (outside φ (A p.2))‖
  have two (p : ι × ι) := ((hasHoles_empty φ).update p.1 (B p.1)).update p.2 (A p.2)
  --> two : ∀ (p : ι × ι), HasHoles φ (update (update φ p.1 ((outside φ) (B p.1))) p.2 ((outside φ) (A p.2))) (insert p.2 (insert p.1 ∅))
  have small (p : ι × ι) (ne : p.1 ≠ p.2) : ‖D p‖ ≤ c p := (norm_slater_le _).trans_eq <| by
    --> p : ι × ι;  ne : p.1 ≠ p.2
    --> ⊢ ∏ h, ‖ket (update (update φ p.1 ((outside φ) (B p.1))) p.2 ((outside φ) (A p.2)) h)‖ = c p
    rw [Fintype.prod_eq_mul _ _ ne (by simp +contextual [hφ.norm_orbital])]
    --> ⊢ ‖ket (update … p.2 ((outside φ) (A p.2)) p.1)‖ * ‖ket (update (update φ p.1 ((outside φ) (B p.1))) p.2 ((outside φ) (A p.2)) p.2)‖ = c p
    simp [c, ne]
  have row (p) (mem : p ∈ univ.offDiag) :
      ‖⟪D p, ∑ q ∈ univ.offDiag, D q⟫‖ ≤ 3 / 2 * c p ^ 2 + 1 / 2 * c p.swap ^ 2 := by
    rw [inner_sum, sum_eq_add_of_mem p p.swap mem (by grind) (by grind) fun q _ _ =>
      hφ.orthogonal (two p) (two q) (by grind [insert_subset_iff])]
    --> ⊢ ‖⟪ket (slater (update (update φ p.1 ((outside φ) (B p.1))) p.2 ((outside φ) (A p.2)))), ket (slater (update (update φ p.1 ((outside φ) (B p.1))) p.2 ((outside φ) (A p.2))))⟫ + ⟪ket (slater (update (update φ p.1 ((outside φ) (B p.1))) p.2 ((outside φ) (A p.2)))), ket (slater (update (update φ p.swap.1 ((outside φ) (B p.swap.1))) p.swap.2 ((outside φ) (A p.swap.2))))⟫‖ ≤ …
    grw [norm_add_le, norm_inner_le_norm, norm_inner_le_norm, small p.swap (by grind)]
    --> ⊢ ‖…‖ * ‖…‖ + ‖…‖ * c p.swap ≤ …
    nlinarith [sq_nonneg (‖D p‖ - c p.swap), small p (by grind), norm_nonneg (D p)]
  grw [norm_sq_eq_re_inner (𝕜 := ℂ), RCLike.re_le_norm, exciteTwice, map_sum, sum_inner,
    norm_sum_le_of_le _ row, sum_le_univ_sum_of_nonneg fun _ => by positivity]
  --> ⊢ ∑ x, (3 / 2 * c x ^ 2 + 1 / 2 * c x.swap ^ 2) ≤ …
  simp only [Fintype.sum_prod_type, sum_add_distrib, c, Prod.swap, mul_pow, ← mul_sum, ← sum_mul]
  --> ⊢ 3 / 2 * ((∑ i, ‖ket ((outside φ) (B i))‖ ^ 2) * ∑ i, ‖ket ((outside φ) (A i))‖ ^ 2) + 1 / 2 * ((∑ i, ‖ket ((outside φ) (B i))‖ ^ 2) * ∑ i, ‖ket ((outside φ) (A i))‖ ^ 2) ≤ …
  linarith

end IsOrthonormal

end Jellium.Liquid

end Liquid.Determinant

section Liquid.FermiSea

/-! # A Fermi sea and its fluctuations

A *sea* is a determinant of plane waves, of any shape. The correlations of its density count the
momenta that lie in some shifted copies of the sea, and not in others. With two copies that set is a
*crescent*, whose size is `N` times the structure factor. We bound the sets that need three or four
copies by crescents too. -/

open MeasureTheory Finset Function ComplexConjugate
open scoped ComplexInnerProductSpace

namespace Jellium.Liquid

variable {G K ι : Type} [AddCommGroup K] [Fintype ι]

/-! ## Counting -/

/-- If `s` were a norm, this would be the detour through `0` on the way from `p` to `q`. -/
def detour (s : K → ℝ) (p q : K) : ℝ := s p + s q - s (p - q)

/-- The least of the three detours in the triangle with the sides `p`, `q` and `p + q`. -/
def leastDetour (s : K → ℝ) (p q : K) : ℝ :=
  min (s p + s q - s (p + q)) (min (s (p + q) + s p - s q) (s (p + q) + s q - s p))

/-- The detours at all four corners of the parallelogram with the sides `p` and `q`. -/
def allDetours (s : K → ℝ) (p q : K) : ℝ := 2 * (detour s p q + (s p + s q - s (p + q)))

/-- A different momentum for each particle. -/
structure FermiSea (ι K : Type) where
  /-- The momenta that are filled. -/
  momentum : ι → K
  injective : momentum.Injective

namespace FermiSea

variable (S : FermiSea ι K) (k p q : K)

/-- The occupation of a momentum. -/
noncomputable def filled : K → ℝ := (Set.range S.momentum).indicator 1

omit [AddCommGroup K] [Fintype ι] in
/-- A momentum is either empty or full. -/
theorem filled_cases : S.filled p = 0 ∨ S.filled p = 1 := Set.indicator_eq_zero_or_self ..

omit [AddCommGroup K] [Fintype ι] in
/-- That of each particle is full. -/
@[simp] theorem filled_momentum (h : ι) : S.filled (S.momentum h) = 1 := by simp [filled]

omit [AddCommGroup K] in
/-- One particle has the momentum `p` if it is filled, and otherwise none has. -/
theorem sum_ite_momentum [DecidableEq K] {E : Type} [AddCommGroup E] [Module ℝ E] (F : K → E) :
    ∑ h, (if p = S.momentum h then F (S.momentum h) else 0) = S.filled p • F p := by
  classical
  by_cases mem : p ∈ Set.range S.momentum
  --> mem : p ∈ Set.range S.momentum
  · obtain ⟨h, rfl⟩ := mem
    --> h : ι
    --> ⊢ (∑ h_1, if S.momentum h = S.momentum h_1 then F (S.momentum h_1) else 0) = S.filled (S.momentum h) • F (S.momentum h)
    simp [S.injective.eq_iff]
  --> mem : p ∉ Set.range S.momentum
  · simp_all [filled, eq_comm]

/-- We can list the pairs of filled momenta that differ by `k` from either end. -/
theorem sum_filled_mul {E : Type} [AddCommGroup E] [Module ℝ E] (F : K → E) :
    ∑ h, S.filled (S.momentum h + k) • F (S.momentum h) =
      ∑ h, S.filled (S.momentum h - k) • F (S.momentum h - k) := by
  classical
  simp only [← S.sum_ite_momentum (_ - k), ← fun p q => S.sum_ite_momentum p fun _ => F q]
  --> ⊢ (∑ x, ∑ h, if S.momentum x + k = S.momentum h then F (S.momentum x) else 0) = ∑ x, ∑ h, if S.momentum x - k = S.momentum h then F (S.momentum h) else 0
  exact sum_comm.trans (by congr! 3; /-> x✝¹ : ι;  a✝¹ : x✝¹ ∈ univ;  x✝ : ι;  a✝ : x✝ ∈ univ  ⊢ S.momentum x✝ + k = S.momentum x✝¹ ↔ S.momentum x✝¹ - k = S.momentum x✝ -/ grind)

/-- The number of particles that the momentum `k` would lift out of the sea. -/
noncomputable def crescent : ℝ := ∑ h, (1 - S.filled (S.momentum h + k))

/-- The other particles would land on a filled momentum. -/
theorem sum_filled : ∑ h, S.filled (S.momentum h + k) = Fintype.card ι - S.crescent k := by
  simp [crescent]

/-- With no momentum, no particle is lifted. -/
@[simp] theorem crescent_zero : S.crescent 0 = 0 := by simp [crescent]

/-- Opposite momenta lift equally many particles, even if the sea has no symmetry. -/
@[simp] theorem crescent_neg : S.crescent (-k) = S.crescent k := by
  simpa [crescent] using S.sum_filled_mul (-k) fun _ => (1 : ℝ)

/-- The same, for a difference of momenta. -/
theorem crescent_sub_comm : S.crescent (p - q) = S.crescent (q - p) := by
  rw [← neg_sub, crescent_neg]

/-- The structure factor is nonnegative. -/
theorem crescent_nonneg : 0 ≤ S.crescent k := sum_nonneg fun _ _ => by grind [filled_cases]

/-- It is at most 1. -/
theorem crescent_le : S.crescent k ≤ Fintype.card ι :=
  sub_nonneg.1 (S.sum_filled k ▸ sum_nonneg fun _ _ => by grind [filled_cases])

/-- The number of momenta that three copies of the sea share. -/
noncomputable def common : ℝ := ∑ h, S.filled (S.momentum h + p) * S.filled (S.momentum h + q)

/-- It doesn't matter which of the three copies we leave unshifted. -/
theorem common_rotate : S.common p q = S.common (q - p) (-p) := by
  simpa [common, mul_comm, sub_eq_add_neg, add_assoc, add_comm q] using
    S.sum_filled_mul p fun k => S.filled (k + q)

/-- The rest of the sea is the union of two crescents. -/
theorem common_mem : Fintype.card ι - S.common p q ∈
    Set.Icc (S.crescent p) (S.crescent p + S.crescent q) := by
  rw [← card_univ, cast_card, common, ← sum_sub_distrib, crescent, crescent, ← sum_add_distrib]
  --> ⊢ ∑ x, (1 - S.filled (S.momentum x + p) * S.filled (S.momentum x + q)) ∈ Set.Icc (∑ h, (1 - S.filled (S.momentum h + p))) (∑ x, (1 - S.filled (S.momentum x + p) + (1 - S.filled (S.momentum x + q))))
  unfold filled Set.indicator
  constructor <;> exact sum_le_sum fun _ _ => by split_ifs <;> simp

/-- The amplitude with which the momenta `p` and `q` together lift just the particle `h`. It is `1`
if the second one scatters that particle, and `-1` if it scatters a hole. -/
noncomputable def twoSteps (h : ι) : ℝ := (1 - S.filled (S.momentum h + (p + q))) *
  (1 - S.filled (S.momentum h + p) - S.filled (S.momentum h + q))

/-- The third moment of the density waves `p`, `q` and `-p - q`. -/
noncomputable def skew : ℝ := ∑ h, S.twoSteps p q h

/-- **The third moment needs only crescents.** It is small if the triangle is flat. -/
theorem abs_skew_le : |S.skew p q| ≤ leastDetour S.crescent p q := by
  have half (p q : K) : |S.crescent p + S.crescent q + S.crescent (p + q) -
      2 * (Fintype.card ι - S.common (p + q) p)| ≤ leastDetour S.crescent p q := by
    have second := S.common_mem (p - (p + q)) (-(p + q))
    --> second : ↑(Fintype.card ι) - S.common (p - (p + q)) (-(p + q)) ∈ Set.Icc (S.crescent (p - (p + q))) (S.crescent (p - (p + q)) + S.crescent (-(p + q)))
    have third := S.common_mem (-(p + q) - (p - (p + q))) (-(p - (p + q)))
    --> third : ↑(Fintype.card ι) - S.common (-(p + q) - (p - (p + q))) (-(p - (p + q))) ∈ Set.Icc (S.crescent (-(p + q) - (p - (p + q)))) (S.crescent (-(p + q) - (p - (p + q))) + S.crescent (-(p - (p + q))))
    simp only [← common_rotate] at second third
    --> second : ↑(Fintype.card ι) - S.common (p + q) p ∈ …
    --> third : ↑(Fintype.card ι) - S.common (p + q) p ∈ …
    simp only [sub_add_cancel_left, neg_sub_neg, sub_add_cancel_right, crescent_neg] at second third
    --> second : ↑(Fintype.card ι) - S.common (p + q) p ∈ Set.Icc (S.crescent q) (S.crescent q + S.crescent (p + q))
    --> third : ↑(Fintype.card ι) - S.common (p + q) p ∈ Set.Icc (S.crescent p) (S.crescent p + S.crescent q)
    grind [leastDetour, S.common_mem (p + q) p]
  have eq : S.skew p q = S.crescent p + S.crescent q + S.crescent (p + q) - 2 * Fintype.card ι +
      S.common (p + q) p + S.common (p + q) q := by
    simp [skew, twoSteps, common, mul_sub, sub_mul, sum_filled]
    --> ⊢ S.crescent (p + q) - (↑(Fintype.card ι) - S.crescent p - ∑ x, S.filled (S.momentum x + (p + q)) * S.filled (S.momentum x + p)) - (↑(Fintype.card ι) - S.crescent q - ∑ x, S.filled (S.momentum x + (p + q)) * S.filled (S.momentum x + q)) = … + ∑ h, S.filled (S.momentum h + (p + q)) * S.filled (S.momentum h + p) + ∑ h, S.filled (S.momentum h + (p + q)) * S.filled (S.momentum h + q)
    ring
  have symm : leastDetour S.crescent q p = leastDetour S.crescent p q := by
    simp [leastDetour, add_comm, min_comm]
  grind [half p q, add_comm q p ▸ half q p]

/-- One detour bounds the number of particles that two steps can lift. -/
theorem sum_twoSteps_sq_le :
    ∑ h, S.twoSteps p q h ^ 2 + ∑ h, S.twoSteps (-p) (-q) h ^ 2 ≤ 2 * detour S.crescent p q := by
  have half (p q : K) :
      ∑ h, S.twoSteps p q h ^ 2 ≤ detour S.crescent p q + S.common p q - S.common (-p) (-q) := by
    have holes := S.sum_filled_mul q fun k => S.filled (k + p) * (1 - S.filled (k + (p + q)))
    --> holes : ∑ h, S.filled (S.momentum h + q) • (S.filled (S.momentum h + p) * (1 - S.filled (S.momentum h + (p + q)))) = ∑ h, S.filled (S.momentum h - q) • (S.filled (S.momentum h - q + p) * (1 - S.filled (S.momentum h - q + (p + q))))
    have each (k : K) : ((1 - S.filled (k + (p + q))) *
        (1 - S.filled (k + p) - S.filled (k + q))) ^ 2 +
        S.filled (k - q) • (S.filled (k - q + p) * (1 - S.filled (k - q + (p + q)))) ≤
        (1 - S.filled (k + p)) * (1 - S.filled (k + q)) +
        S.filled (k + (p - q)) * (1 - S.filled (k + p)) +
        S.filled (k + q) • (S.filled (k + p) * (1 - S.filled (k + (p + q)))) := by
      rw [sub_add_add_cancel, show k - q + p = k + (p - q) by abel]
      --> ⊢ … + S.filled (k - q) • (S.filled (k + (p - q)) * (1 - S.filled (k + p))) ≤ …
      unfold filled Set.indicator
      split_ifs <;> simp
    have := sum_le_sum (s := univ) fun h _ => each (S.momentum h)
    rw [sum_add_distrib, sum_add_distrib, holes, add_le_add_iff_right] at this
    --> this : ∑ x, ((1 - S.filled (S.momentum x + (p + q))) * (1 - S.filled (S.momentum x + p) - S.filled (S.momentum x + q))) ^ 2 ≤ ∑ x, ((1 - S.filled (S.momentum x + p)) * (1 - S.filled (S.momentum x + q)) + S.filled (S.momentum x + (p - q)) * (1 - S.filled (S.momentum x + p)))
    rw [S.common_rotate (-p), neg_sub_neg]
    --> ⊢ ∑ h, S.twoSteps p q h ^ 2 ≤ detour S.crescent p q + S.common p q - S.common (p - q) (- -p)
    refine this.trans_eq ?_
    --> ⊢ ∑ x, ((1 - S.filled (S.momentum x + p)) * (1 - S.filled (S.momentum x + q)) + S.filled (S.momentum x + (p - q)) * (1 - S.filled (S.momentum x + p))) = …
    simp [common, detour, mul_sub, sub_mul, sum_add_distrib, sum_filled]
    --> ⊢ S.crescent p - (↑(Fintype.card ι) - S.crescent q - ∑ x, S.filled (S.momentum x + p) * S.filled (S.momentum x + q)) + (↑(Fintype.card ι) - S.crescent (p - q) - ∑ x, S.filled (S.momentum x + (p - q)) * S.filled (S.momentum x + p)) = S.crescent p + S.crescent q - S.crescent (p - q) + ∑ h, S.filled (S.momentum h + p) * S.filled (S.momentum h + q) - ∑ x, S.filled (S.momentum x + (p - q)) * S.filled (S.momentum x + p)
    ring
  grw [half, half]
  --> ⊢ detour S.crescent p q + S.common p q - S.common (-p) (-q) + (detour S.crescent (-p) (-q) + S.common (-p) (-q) - S.common (- -p) (- -q)) ≤ 2 * detour S.crescent p q
  simp only [detour, neg_neg, crescent_neg, neg_sub_neg, S.crescent_sub_comm q]
  --> ⊢ S.crescent p + S.crescent q - S.crescent (p - q) + S.common p q - S.common (-p) (-q) + (S.crescent p + S.crescent q - S.crescent (p - q) + S.common (-p) (-q) - S.common p q) ≤ 2 * (S.crescent p + S.crescent q - S.crescent (p - q))
  linarith

/-! ## The determinant -/

variable [Torus G] [Momenta K G] (V W : C(G, ℂ))

/-- The plane waves that are filled. -/
def orbital (h : ι) : C(G, ℂ) := wave (S.momentum h)

/-- The density matrix between two points, as a function of their separation. -/
noncomputable def kernel : C(G, ℂ) := ∑ h, S.orbital h

/-- The spectrum of the density matrix is the occupation. -/
@[simp] theorem coeff_kernel : coeff p S.kernel = S.filled p := by
  classical simpa [kernel, orbital] using S.sum_ite_momentum p fun _ => (1 : ℂ)

/-- The projection on the sea keeps the filled momenta. -/
@[simp] theorem coeff_inside : coeff p (inside S.orbital W) = S.filled p * coeff p W := by
  classical simpa [inside_apply, orbital] using S.sum_ite_momentum p (coeff · W)

/-- The other projection keeps the empty ones. -/
@[simp] theorem coeff_outside : coeff p (outside S.orbital W) = (1 - S.filled p) * coeff p W := by
  simp [outside_apply, sub_mul]

/-- So it keeps a plane wave whole, or not at all. -/
theorem outside_wave : outside S.orbital (wave p) = (1 - S.filled p : ℂ) • wave p :=
  ext_coeff fun k : K => by classical simp +contextual

/-- The exchange hole is the square of the kernel. This is its spectrum. -/
theorem inner_kernel : ⟪ket (wave p * S.kernel), ket (wave q * S.kernel)⟫ =
    (Fintype.card ι - S.crescent (p - q) : ℝ) := by
  nth_rw 1 [← sum_filled, kernel]
  --> ⊢ ⟪ket (wave p * ∑ h, S.orbital h), ket (wave q * S.kernel)⟫ = ↑(∑ h, S.filled (S.momentum h + (p - q)))
  simp [mul_comm (wave p), sum_mul, orbital, ← wave_add, add_sub_assoc]

variable [DecidableEq ι]

omit [Fintype ι] in
/-- The sea's orbitals are orthonormal, since their momenta differ. -/
theorem orthonormal : IsOrthonormal S.orbital := by
  classical simp [IsOrthonormal, orbital, S.injective.eq_iff]

/-- The wave function of the sea. -/
noncomputable def state : C(ι → G, ℂ) := slater S.orbital

/-- The sea is normalised. -/
@[simp] theorem norm_state : ‖ket S.state‖ = 1 := S.orthonormal.norm_slater

/-- It has a definite total momentum. -/
theorem shift_state (a : G) :
    shift (fun _ => a) S.state = wave (∑ h, S.momentum h) a • S.state := by
  simpa [state, shift_slater, orbital, wave_sum] using! slater.map_smul_univ _ S.orbital

/-- The result of the potential `V` on the sea, without its mean. It has exactly one pair. -/
noncomputable def ripple : C(G, ℂ) →L[ℂ] C(ι → G, ℂ) :=
  (ContinuousLinearMap.mul ℂ _).flip S.state ∘L total -
    (coeff (0 : K)).smulRight ((Fintype.card ι : ℂ) • S.state)

/-- A potential gives its mean times the sea, and a ripple. -/
theorem total_mul_state :
    total V * S.state = (Fintype.card ι * coeff (0 : K) V) • S.state + S.ripple V := by
  simp [ripple, smul_smul, mul_comm]

/-- In a ripple, the potential has lifted one particle out of the sea. -/
theorem ripple_eq : S.ripple V = excite S.orbital fun h => outside S.orbital (V * S.orbital h) := by
  have := S.total_mul_state V
  --> this : total V * S.state = (↑(Fintype.card ι) * (coeff 0) V) • S.state + S.ripple V
  rw [state, total_mul_slater, excite_eq] at this
  --> this : ((∑ h, ⟪ket (S.orbital h), ket (V * S.orbital h)⟫) • slater S.orbital + excite S.orbital fun h => (outside S.orbital) (V * S.orbital h)) = (↑(Fintype.card ι) * (coeff 0) V) • slater S.orbital + S.ripple V
  simpa [orbital] using this.symm

/-- So a ripple is orthogonal to the sea. -/
@[simp] theorem state_inner_ripple : ⟪ket S.state, ket (S.ripple V)⟫ = 0 := by
  simp [ripple_eq, state, S.orthonormal.inner_excite, S.orthonormal.inner_outside]

/-- Its weight is a sum over the holes. -/
theorem norm_ripple_sq :
    ‖ket (S.ripple V)‖ ^ 2 = ∑ h, ‖ket (outside S.orbital (V * S.orbital h))‖ ^ 2 := by
  have hφ := S.orthonormal
  --> hφ : IsOrthonormal S.orbital
  simp [ripple_eq, hφ.norm_excite_sq, hφ.inner_outside, hφ.outside_outside]

/-- A density wave sees all pairs of its own momentum. -/
theorem ripple_inner_excite (B : ι → C(G, ℂ)) :
    ⟪ket (S.ripple (wave k)), ket (excite S.orbital B)⟫ =
      ∑ h, coeff (S.momentum h + k) (outside S.orbital (B h)) := by
  have hφ := S.orthonormal
  --> hφ : IsOrthonormal S.orbital
  simp only [ripple_eq, hφ.excite_inner_excite, hφ.inner_outside, hφ.outside_outside,
    sum_const_zero, map_zero, zero_mul, zero_add]
  --> ⊢ ∑ x, ⟪ket ((outside S.orbital) (wave k * S.orbital x)), ket ((outside S.orbital) (B x))⟫ = …
  congr 1 with h
  --> h : ι  ⊢ ⟪ket ((outside S.orbital) (wave k * S.orbital h)), ket ((outside S.orbital) (B h))⟫ = …
  rw [orbital, mul_comm, ← wave_add, outside_wave]
  --> ⊢ ⟪ket ((1 - ↑(S.filled (S.momentum h + k))) • wave (S.momentum h + k)), ket ((outside S.orbital) (B h))⟫ = …
  rcases S.filled_cases (S.momentum h + k) with eq | eq <;> simp [eq]

/-- The covariance of a density wave with any potential. -/
theorem ripple_inner_ripple :
    ⟪ket (S.ripple (wave k)), ket (S.ripple V)⟫ = S.crescent k * coeff k V := by
  simp only [S.ripple_eq V, ripple_inner_excite, S.orthonormal.outside_outside]
  --> ⊢ ∑ x, (coeff (S.momentum x + k)) ((outside S.orbital) (V * S.orbital x)) = ↑(S.crescent k) * (coeff k) V
  simp [crescent, orbital, ← sum_mul]

/-- The variance of a density wave is its crescent. -/
theorem norm_ripple_wave_sq : ‖ket (S.ripple (wave k))‖ ^ 2 = S.crescent k :=
  Complex.ofReal_injective (by classical simpa using S.ripple_inner_ripple k (wave k))

omit [DecidableEq ι] in
/-- Parseval's identity for all the orbitals, sorted by the momentum that they gain. -/
theorem hasSum_transfer (B : ι → C(G, ℂ)) :
    HasSum (fun k => ∑ h, ‖coeff (S.momentum h + k) (B h)‖ ^ 2) (∑ h, ‖ket (B h)‖ ^ 2) :=
  hasSum_sum fun h _ => (Equiv.addLeft (S.momentum h)).hasSum_iff.2 (hasSum_norm_sq K (B h))

/-- The variance of a potential. -/
theorem hasSum_ripple :
    HasSum (fun k => S.crescent k * ‖coeff k V‖ ^ 2) (‖ket (S.ripple V)‖ ^ 2) := by
  rw [norm_ripple_sq]
  --> ⊢ HasSum (fun k => S.crescent k * ‖(coeff k) V‖ ^ 2) (∑ h, ‖ket ((outside S.orbital) (V * S.orbital h))‖ ^ 2)
  refine (S.hasSum_transfer _).congr_fun fun k => (sum_mul ..).trans (sum_congr rfl fun h _ => ?_)
  --> k : K;  h : ι;  x✝ : h ∈ univ
  --> ⊢ (1 - S.filled (S.momentum h + k)) * ‖(coeff k) V‖ ^ 2 = ‖(coeff (S.momentum h + k)) …‖ ^ 2
  rcases S.filled_cases (S.momentum h + k) with eq | eq <;> simp [eq, orbital]

/-! ## A potential that acts twice -/

/-- The single pair that is left, after `V` has made one and `W` has scattered it. -/
noncomputable def scattered (h : ι) : C(G, ℂ) :=
  outside S.orbital (scatter S.orbital (V * S.orbital ·) W h)

omit [DecidableEq ι] in
/-- The amplitude of that pair is a sum over the two steps. -/
theorem coeff_scattered {s : Finset K} {c : K → ℂ} (eq : W = ∑ q ∈ s, c q • wave q) (h : ι) :
    coeff (S.momentum h + k) (S.scattered V W h) =
      ∑ q ∈ s, c q * coeff (k - q) V * S.twoSteps q (k - q) h := by
  have : scatter S.orbital (V * S.orbital ·) W h = W * outside S.orbital (V * S.orbital h) -
      outside S.orbital (V * inside S.orbital (W * S.orbital h)) := by
    simp [scatter, inside_apply, mul_sum]
  have filled (p : K) : inside S.orbital (wave p) = (S.filled p : ℂ) • wave p :=
    ext_coeff fun k : K => by classical simp +contextual
  rw [scattered, this, eq]
  --> ⊢ (coeff (S.momentum h + k)) ((outside S.orbital) ((∑ q ∈ s, c q • wave q) * (outside S.orbital) (V * S.orbital h) - (outside S.orbital) (V * (inside S.orbital) ((∑ q ∈ s, c q • wave q) * S.orbital h)))) = …
  simp only [sum_mul, mul_sum, map_sum, ← sum_sub_distrib]
  --> ⊢ ∑ x ∈ s, (coeff (S.momentum h + k)) ((outside S.orbital) (c x • wave x * … - (outside S.orbital) (V * (inside S.orbital) (c x • wave x * S.orbital h)))) = …
  refine sum_congr rfl fun q _ => ?_
  --> q : K;  x✝ : q ∈ s
  --> ⊢ (coeff (S.momentum h + k)) ((outside S.orbital) (c q • wave q * … - (outside S.orbital) (V * (inside S.orbital) (c q • wave q * S.orbital h)))) = …
  rcases S.filled_cases (S.momentum h + k) with eq | eq <;>
    simp [orbital, ← wave_add, filled, twoSteps, eq, add_comm q, add_sub_assoc, ← sub_sub]
  --> eq : S.filled (S.momentum h + k) = 0
  --> ⊢ c q * ((1 - ↑(S.filled (S.momentum h + (k - q)))) * (coeff (k - q)) V) - c q * (↑(S.filled (S.momentum h + q)) * (coeff (k - q)) V) = c q * (coeff (k - q)) V * (1 - ↑(S.filled (S.momentum h + q)) - ↑(S.filled (S.momentum h + (k - q))))
  ring

variable {W} (neutral : coeff (0 : K) W = 0)
include neutral

/-- A second potential, of mean zero, destroys or scatters the pair, or makes another. -/
theorem total_mul_ripple : total W * S.ripple V =
    excite S.orbital (scatter S.orbital (V * S.orbital ·) W) +
      exciteTwice S.orbital (W * S.orbital ·) (V * S.orbital ·) := by
  rw [ripple_eq, total_mul_excite]
  --> ⊢ ∑ h, ⟪ket (S.orbital h), ket (W * S.orbital h)⟫ = 0
  simp [orbital, neutral]

/-- A third moment. -/
theorem ripple_inner_total_mul : ⟪ket (S.ripple (wave k)), ket (total W * S.ripple V)⟫ =
    ∑ h, coeff (S.momentum h + k) (S.scattered V W h) := by
  rw [S.total_mul_ripple V neutral, map_add, inner_add_right, ripple_inner_excite, ripple_eq,
    S.orthonormal.inner_exciteTwice, add_zero]
  --> ⊢ ∑ h, (coeff (S.momentum h + k)) ((outside S.orbital) (scatter S.orbital (fun x => V * S.orbital x) W h)) = …
  rfl

/-- A fourth moment. The first term alone would bound it for normal variables. -/
theorem norm_total_mul_ripple_sq_le (real : IsSelfAdjoint W) : ‖ket (total W * S.ripple V)‖ ^ 2 ≤
    3 * ‖ket (S.ripple W)‖ ^ 2 * ‖ket (S.ripple V)‖ ^ 2 + ∑ h, ‖ket (S.scattered V W h)‖ ^ 2 := by
  have hφ := S.orthonormal
  --> hφ : IsOrthonormal S.orbital
  have mean : ∑ h, ⟪ket (S.orbital h), ket (scatter S.orbital (V * S.orbital ·) W h)⟫ =
      ⟪ket (S.ripple W), ket (S.ripple V)⟫ := by
    rw [show S.ripple W = total W * S.state by simp [total_mul_state, neutral], state,
      total_mul_slater, ← inner_conj_symm, ripple_eq, hφ.excite_inner_excite]
    --> ⊢ … = (starRingEnd ℂ) ((starRingEnd ℂ) (∑ h, ⟪ket (S.orbital h), ket ((outside S.orbital) (V * S.orbital h))⟫) * ∑ h, ⟪ket (S.orbital h), ket (W * S.orbital h)⟫ + ∑ h, ⟪ket ((outside S.orbital) ((outside S.orbital) (V * S.orbital h))), ket ((outside S.orbital) (W * S.orbital h))⟫)
    simp [scatter, hφ.inner_outside, hφ.outside_outside, outside_apply _ (W * _), inside_apply,
      hφ.outside_inner, inner_ket_mul, real.star_eq]
  grw [S.total_mul_ripple V neutral, map_add, norm_add_sq (𝕜 := ℂ), hφ.inner_exciteTwice,
    hφ.norm_exciteTwice_sq_le, hφ.norm_excite_sq, mean, norm_inner_le_norm, ← norm_ripple_sq,
    ← norm_ripple_sq, map_zero]
  --> ⊢ (‖ket (S.ripple W)‖ * ‖ket (S.ripple V)‖) ^ 2 + ∑ h, ‖ket ((outside S.orbital) (scatter S.orbital (fun x => V * S.orbital x) W h))‖ ^ 2 + 2 * 0 + 2 * (‖ket (S.ripple V)‖ ^ 2 * ‖ket (S.ripple W)‖ ^ 2) ≤ …
  unfold scattered
  --> ⊢ … ≤ … + ∑ h, ‖ket ((outside S.orbital) (scatter S.orbital (fun x => V * S.orbital x) W h))‖ ^ 2
  linarith

end FermiSea

end Jellium.Liquid

end Liquid.FermiSea

section Liquid.Shake

/-! # Shaking a sea

A short pulse of a potential `W` multiplies the sea by `exp (i w)`, where `w` is the sum of `W` over
the particles. We expand that in powers of `w`. Although `w` has no useful bound, the remainders of
the second *and the third* order need only fourth moments. For we test the latter against a single
pair, and can let one of its three factors `w` act on that pair. -/

open MeasureTheory Finset Function ComplexConjugate
open Complex (I)
open scoped ComplexInnerProductSpace

namespace Jellium.Liquid

/-! ## Taylor's theorem -/

/-- `exp (i x)` without its first `n` terms. -/
noncomputable def expRest (n : ℕ) : C(ℂ, ℂ) :=
  ⟨fun x => .exp (I * x) - ∑ j ∈ range n, (I * x) ^ j / j.factorial, by fun_prop⟩

/-- Each remainder is the integral of the one before. -/
theorem expRest_sub (n : ℕ) (x y : ℝ) :
    expRest (n + 1) y - expRest (n + 1) x = ∫ t in x..y, I * expRest n t := by
  refine (intervalIntegral.integral_eq_sub_of_hasDerivAt (f := fun t : ℝ => expRest (n + 1) t)
    (fun t _ => .comp_ofReal ?_) (Continuous.intervalIntegrable (by fun_prop) ..)).symm
  --> t : ℝ;  x✝ : t ∈ Set.uIcc x y  ⊢ HasDerivAt (⇑(expRest (n + 1))) (I * (expRest n) ↑t) ↑t
  have line := (hasDerivAt_id' (t : ℂ)).const_mul I
  --> line : HasDerivAt (fun y => I * y) (I * 1) ↑t
  refine (line.cexp.sub (.fun_sum fun j _ => (line.pow j).div_const _)).congr_deriv ?_
  --> ⊢ Complex.exp (I * ↑t) * (I * 1) - ∑ i ∈ range (n + 1), ↑i * (I * ↑t) ^ (i - 1) * (I * 1) / ↑i.factorial = I * (expRest n) ↑t
  simp [expRest, sum_range_succ', mul_sub, mul_sum, Nat.factorial_succ, mul_comm _ I,
    mul_div_mul_left, Nat.cast_add_one_ne_zero, mul_div_assoc I]

/-- For a real phase, the remainder is at most the first term that we omit. -/
theorem norm_expRest_le (n : ℕ) (x : ℝ) : ‖expRest n x‖ ≤ |x| ^ n / n.factorial := by
  induction n generalizing x with
  --> ⊢ ‖(expRest 0) ↑x‖ ≤ |x| ^ 0 / ↑(Nat.factorial 0)
  | zero => simp [expRest]
  | succ n ih =>
    --> ih : ∀ (x : ℝ), ‖(expRest n) ↑x‖ ≤ |x| ^ n / ↑n.factorial
    --> ⊢ ‖(expRest (n + 1)) ↑x‖ ≤ |x| ^ (n + 1) / ↑(n + 1).factorial
    have := expRest_sub n 0 x
    --> this : (expRest (n + 1)) ↑x - (expRest (n + 1)) ↑0 = ∫ (t : ℝ) in 0..x, I * (expRest n) ↑t
    rw [show expRest (n + 1) (0 : ℝ) = 0 by simp [expRest, sum_range_succ'], sub_zero] at this
    --> this : (expRest (n + 1)) ↑x = ∫ (t : ℝ) in 0..x, I * (expRest n) ↑t
    grw [this, intervalIntegral.norm_integral_eq_norm_integral_uIoc,
      norm_integral_le_of_norm_le (g := fun t => |t - 0| ^ n / n.factorial)
        (Continuous.integrableOn_uIoc (by fun_prop)) (by simp [ih]),
      integral_div, integral_pow_abs_sub_uIoc]
    --> ⊢ |x - 0| ^ (n + 1) / (↑n + 1) / ↑n.factorial ≤ |x| ^ (n + 1) / ↑(n + 1).factorial
    simp [Nat.factorial_succ, div_div]

/-- The slope of the third remainder is quadratic. -/
theorem norm_expRest_sub_le (x y : ℝ) :
    ‖expRest 3 y - expRest 3 x‖ ≤ |y - x| * ((y ^ 2 + x ^ 2) / 4) := by
  grw [expRest_sub, intervalIntegral.norm_integral_le_abs_of_norm_le (g := fun t => t ^ 2 / 2)
    (.of_forall fun t => by simpa using norm_expRest_le 2 t) (by simp),
    show ∫ t in x..y, t ^ 2 / 2 = (y - x) * ((y ^ 2 + x ^ 2 + (x + y) ^ 2) / 12) by simp; /-> ⊢ (y ^ 3 - x ^ 3) / (2 + 1) / 2 = (y - x) * ((y ^ 2 + x ^ 2 + (x + y) ^ 2) / 12) -/ ring,
    abs_mul]
  --> ⊢ |y - x| * |(y ^ 2 + x ^ 2 + (x + y) ^ 2) / 12| ≤ |y - x| * ((y ^ 2 + x ^ 2) / 4)
  gcongr _ * ?_
  --> ⊢ |(y ^ 2 + x ^ 2 + (x + y) ^ 2) / 12| ≤ (y ^ 2 + x ^ 2) / 4
  exact (abs_of_nonneg (by positivity)).trans_le (by linarith [sq_nonneg (x - y)])

variable {G K ι : Type} [Torus G] {W : C(G, ℂ)}

/-- The function `exp (i W)`. -/
noncomputable def phase (W : C(G, ℂ)) : C(G, ℂ) := NormedSpace.exp (I • W)

/-- The exponential of a function is taken point by point. -/
theorem phase_apply (x : G) : phase W x = .exp (I * W x) :=
  (NormedSpace.map_exp (ContinuousMap.evalAlgHom ℂ ℂ x) (continuous_eval_const x) _).trans <| by
    --> ⊢ NormedSpace.exp ((ContinuousMap.evalAlgHom ℂ ℂ x) (I • W)) = Complex.exp (I * W x)
    simp [Complex.exp_eq_exp_ℂ]

/-- The phase depends smoothly on the potential. -/
@[fun_prop] theorem contDiff_phase {n : WithTop ℕ∞} : ContDiff ℝ n (phase (G := G)) :=
  (AnalyticOnNhd.contDiff fun W _ => NormedSpace.exp_analytic W).comp (contDiff_const_smul I)

/-- In particular, it is continuous in the potential. -/
@[fun_prop] theorem continuous_phase : Continuous (phase (G := G)) :=
  (contDiff_phase (n := 0)).continuous

/-- It moves with the potential. -/
theorem shift_phase (a : G) : shift a (phase W) = phase (shift a W) := by
  ext
  --> ⊢ ((shift a) (phase W)) a✝ = (phase ((shift a) W)) a✝
  simp [phase_apply]

/-- `exp (i W)` without its first `n` terms. -/
noncomputable def rest (n : ℕ) (W : C(G, ℂ)) : C(G, ℂ) := (expRest n).comp W

/-- The remainder is continuous in the potential. -/
@[fun_prop] theorem continuous_rest (n : ℕ) : Continuous (rest (G := G) n) :=
  ContinuousMap.continuous_postcomp _

/-- The expansion to the first order. -/
theorem phase_eq (W : C(G, ℂ)) : phase W = 1 + I • W + rest 2 W := by
  ext
  --> a✝ : G  ⊢ (phase W) a✝ = (1 + I • W + rest 2 W) a✝
  simp [phase_apply, rest, expRest, sum_range_succ]

/-- Its next term. -/
theorem rest_two (W : C(G, ℂ)) : rest 2 W = (-2⁻¹ : ℂ) • (W * W) + rest 3 W := by
  ext
  --> a✝ : G  ⊢ (rest 2 W) a✝ = (-2⁻¹ • (W * W) + rest 3 W) a✝
  simp [rest, expRest, sum_range_succ, mul_pow]
  --> ⊢ Complex.exp (I * W a✝) - (1 + I * W a✝) = -(2⁻¹ * (W a✝ * W a✝)) + (Complex.exp (I * W a✝) - (1 + I * W a✝ + -W a✝ ^ 2 / 2))
  ring

variable (real : IsSelfAdjoint W)

section

include real

/-- A self-adjoint potential has real values. -/
theorem exists_eq_real (x : G) : ∃ t : ℝ, W x = t := Complex.conj_eq_iff_real.1 congr($real x)

/-- So Taylor's bound holds at each point. -/
theorem norm_rest_le (n : ℕ) (x : G) : ‖rest n W x‖ ≤ (n.factorial : ℝ)⁻¹ * ‖W x‖ ^ n := by
  obtain ⟨t, eq⟩ := exists_eq_real real x
  --> t : ℝ;  eq : W x = ↑t
  simpa [rest, eq, inv_mul_eq_div] using norm_expRest_le n t

/-- Conjugation reverses a real pulse. -/
theorem star_phase_mul (V : C(G, ℂ)) : star (phase W) * phase V = phase (V - W) := by
  ext x
  --> x : G  ⊢ (star (phase W) * phase V) x = (phase (V - W)) x
  obtain ⟨t, eq⟩ := exists_eq_real real x
  --> t : ℝ;  eq : W x = ↑t
  simp [phase_apply, eq, ← Complex.exp_conj, ← Complex.exp_add, mul_sub, neg_add_eq_sub]

/-- So such a pulse is unitary. -/
theorem inner_phase_mul (f g : C(G, ℂ)) :
    ⟪ket (phase W * f), ket (phase W * g)⟫ = ⟪ket f, ket g⟫ := by
  rw [inner_ket_mul, ← mul_assoc, star_phase_mul real]
  --> ⊢ ⟪ket f, ket (phase (W - W) * g)⟫ = ⟪ket f, ket g⟫
  simp [phase]

variable [Fintype ι] in
/-- Its sum over the particles is real too. -/
theorem isSelfAdjoint_total : IsSelfAdjoint (total (ι := ι) W) :=
  (star_total W).trans (by rw [real])

end

/-! ## The shaken sea -/

namespace FermiSea

variable [AddCommGroup K] [Momenta K G] [Fintype ι] [DecidableEq ι] (S : FermiSea ι K) {ε : ℝ}

/-- The pulse gives each orbital the same phase, so the state is still a determinant. -/
theorem phase_mul_state (W : C(G, ℂ)) :
    phase (total W) * S.state = slater fun h => phase W * S.orbital h := by
  ext
  --> a✝ : ι → G  ⊢ (phase (total W) * S.state) a✝ = (slater fun h => phase W * S.orbital h) a✝
  simp [slater_mul, phase_apply, total_apply, mul_sum, Complex.exp_sum, state]

/-- The amplitude that the pulse leaves the sea as it was. -/
noncomputable def survival (W : C(G, ℂ)) : ℂ := ⟪ket S.state, ket (phase (total W) * S.state)⟫

/-- The sea is homogeneous. -/
theorem inner_shift_mul (E F : C(ι → G, ℂ)) (a : G) :
    ⟪ket (shift (fun _ => a) E * S.state), ket (shift (fun _ => a) F * S.state)⟫ =
      ⟪ket (E * S.state), ket (F * S.state)⟫ := by
  rw [← inner_shift (E * _) _ fun _ => a]
  --> ⊢ … = ⟪ket ((shift fun x => a) (E * S.state)), ket ((shift fun x => a) (F * S.state))⟫
  simp [shift_state, conj_wave, field]

/-- So that amplitude doesn't depend on where the pulse strikes. -/
@[simp] theorem survival_shift (W : C(G, ℂ)) (a : G) : S.survival (shift a W) = S.survival W := by
  simpa [survival, shift_phase, shift_total] using S.inner_shift_mul 1 (phase (total W)) a

/-- A ripple has a definite momentum. -/
theorem ripple_inner_shift (F : C(ι → G, ℂ)) (k : K) (a : G) :
    ⟪ket (S.ripple (wave k)), ket (shift (fun _ => a) F * S.state)⟫ =
      wave k a * ⟪ket (S.ripple (wave k)), ket (F * S.state)⟫ := by
  classical
  rcases eq_or_ne 0 k with rfl | ne
  --> ⊢ ⟪ket (S.ripple (wave 0)), …⟫ = (wave 0) a * ⟪ket (S.ripple (wave 0)), ket (F * S.state)⟫
  · simp [show ket (S.ripple 1) = 0 by simpa using S.norm_ripple_wave_sq 0]
  --> ne : 0 ≠ k
  simpa [shift_total, total_mul_state, ne, conj_wave, field] using
    S.inner_shift_mul (total (wave k)) F a

/-- The squared norm of the part of `F Φ` that is a density wave of momentum `k`. -/
noncomputable def share (k : K) (F : C(ι → G, ℂ)) : ℝ :=
  ‖⟪ket (S.ripple (wave k)), ket (F * S.state)⟫‖ ^ 2 / S.crescent k

/-- A share is nonnegative. -/
theorem share_nonneg (k : K) (F : C(ι → G, ℂ)) : 0 ≤ S.share k F :=
  div_nonneg (sq_nonneg _) (S.crescent_nonneg k)

/-- Its definition without the division, which also holds if the crescent is empty. -/
theorem crescent_mul_share (k : K) (F : C(ι → G, ℂ)) :
    S.crescent k * S.share k F = ‖⟪ket (S.ripple (wave k)), ket (F * S.state)⟫‖ ^ 2 :=
  mul_div_cancel_of_imp' (by simp +contextual [← norm_ripple_wave_sq])

/-- Bessel's inequality, since the ripples of different waves are orthogonal. -/
theorem sum_share_le {F : C(ι → G, ℂ)} {B : ℝ} (s : Finset K)
    (le : ∀ V, ‖⟪ket (S.ripple V), ket (F * S.state)⟫‖ ≤ ‖ket (S.ripple V)‖ * B) :
    ∑ k ∈ s, S.share k F ≤ B ^ 2 := by
  classical
  let V := ∑ k ∈ s, (⟪ket (S.ripple (wave k)), ket (F * S.state)⟫ / S.crescent k) • wave k
  have inner : ⟪ket (S.ripple V), ket (F * S.state)⟫ = (∑ k ∈ s, S.share k F : ℝ) := by
    simp [V, share, mul_div, ← Complex.mul_conj']
  have norm : ∑ k ∈ s, S.share k F = ‖ket (S.ripple V)‖ ^ 2 := by
    rw [← (S.hasSum_ripple V).tsum_eq, tsum_eq_sum (s := s) (by simp +contextual [V])]
    --> ⊢ ∑ k ∈ s, S.share k F = ∑ b ∈ s, S.crescent b * ‖(coeff b) V‖ ^ 2
    exact sum_congr rfl fun k mem => by simp [V, mem, share, div_pow, field]
  have := le V
  --> this : ‖⟪ket (S.ripple V), ket (F * S.state)⟫‖ ≤ ‖ket (S.ripple V)‖ * B
  rw [inner, norm, Complex.norm_real, norm_pow, norm_norm] at this
  --> this : ‖ket (S.ripple V)‖ ^ 2 ≤ ‖ket (S.ripple V)‖ * B
  linarith [sq_nonneg (‖ket (S.ripple V)‖ - B)]

/-- A pulse that multiplies the norm of any single ripple by at most `ε`. -/
structure IsGentle (W : C(G, ℂ)) (ε : ℝ) : Prop where
  real : IsSelfAdjoint W
  neutral : coeff (0 : K) W = 0
  nonneg : 0 ≤ ε
  le (V : C(G, ℂ)) : ‖ket (total W * S.ripple V)‖ ≤ ε * ‖ket (S.ripple V)‖

variable (neutral : coeff (0 : K) W = 0)

include neutral in
/-- A potential of mean zero makes nothing but its ripple. -/
theorem ripple_of_neutral : S.ripple W = total W * S.state := by simp [total_mul_state, neutral]

include real in
/-- The shaken sea is normalised. -/
theorem norm_phase_mul : ‖ket (phase (total W) * S.state)‖ = 1 := by
  rw [norm_eq_sqrt_re_inner (𝕜 := ℂ), inner_phase_mul (isSelfAdjoint_total real)]
  --> ⊢ √(RCLike.re ⟪ket S.state, ket S.state⟫) = 1
  simp

include real in
/-- So the sea survives with a probability of at most 1. -/
theorem norm_survival_le : ‖S.survival W‖ ≤ 1 :=
  (norm_inner_le_norm ..).trans (by simp [S.norm_phase_mul real])

include real neutral in
/-- A weak pulse nearly leaves the sea alone. -/
theorem norm_survival_sub_one_le : ‖S.survival W - 1‖ ≤ ‖ket (S.ripple W)‖ ^ 2 / 2 := by
  have : S.survival W - 1 = ⟪ket S.state, ket (rest 2 (total W) * S.state)⟫ := by
    simp [survival, phase_eq, add_mul, ← S.ripple_of_neutral neutral]
  grw [this, norm_inner_ket_le, norm_ket_sq, ← integral_div, S.ripple_of_neutral neutral]
  --> ⊢ ∫ (x : ι → G), ‖S.state x‖ * ‖(rest 2 (total W) * S.state) x‖ ≤ ∫ (a : ι → G), ‖(total W * S.state) a‖ ^ 2 / 2
  refine Torus.integral_mono fun x => ?_
  --> x : ι → G  ⊢ ‖S.state x‖ * ‖(rest 2 (total W) * S.state) x‖ ≤ ‖(total W * S.state) x‖ ^ 2 / 2
  grw [ContinuousMap.mul_apply, norm_mul, norm_rest_le (isSelfAdjoint_total real)]
  --> ⊢ ‖S.state x‖ * ((↑(Nat.factorial 2))⁻¹ * ‖(total W) x‖ ^ 2 * ‖S.state x‖) ≤ ‖(total W * S.state) x‖ ^ 2 / 2
  exact le_of_eq (by simp; /-> ⊢ ‖S.state x‖ * (2⁻¹ * ‖(total W) x‖ ^ 2 * ‖S.state x‖) = (‖(total W) x‖ * ‖S.state x‖) ^ 2 / 2 -/ ring)

include real neutral in
/-- The probability that it doesn't survive is at most the variance of the pulse. -/
theorem le_norm_survival_sq : 1 - ‖ket (S.ripple W)‖ ^ 2 ≤ ‖S.survival W‖ ^ 2 := by
  have := norm_sub_norm_le 1 (S.survival W)
  --> this : ‖1‖ - ‖S.survival W‖ ≤ ‖1 - S.survival W‖
  grw [norm_sub_rev, S.norm_survival_sub_one_le real neutral, norm_one] at this
  --> this : 1 - ‖S.survival W‖ ≤ ‖ket (S.ripple W)‖ ^ 2 / 2
  linarith [sq_nonneg (1 - ‖S.survival W‖)]

include real neutral in
/-- The remainder of the second order. -/
theorem norm_rest_two_le :
    ‖ket (rest 2 (total W) * S.state)‖ ≤ 2⁻¹ * ‖ket (total W * S.ripple W)‖ :=
  norm_ket_le (by simp) fun x => by
    --> ⊢ ‖(rest 2 (total W) * S.state) x‖ ≤ 2⁻¹ * ‖(total W * S.ripple W) x‖
    grw [ContinuousMap.mul_apply, norm_mul, norm_rest_le (isSelfAdjoint_total real)]
    --> ⊢ (↑(Nat.factorial 2))⁻¹ * ‖(total W) x‖ ^ 2 * ‖S.state x‖ ≤ 2⁻¹ * ‖(total W * S.ripple W) x‖
    simp [S.ripple_of_neutral neutral, sq, mul_assoc]

variable {S}

/-- The remainder of the third order. -/
theorem IsGentle.sum_share_le (h : S.IsGentle W ε) (s : Finset K) :
    ∑ k ∈ s, S.share k (rest 3 (total W)) ≤ (ε / 6 * ‖ket (total W * S.ripple W)‖) ^ 2 :=
  S.sum_share_le s fun V => calc
    _ ≤ ∫ x, ‖(total (ι := ι) W * S.ripple V) x‖ * ‖(total (ι := ι) W * S.ripple W) x‖ / 6 :=
      (norm_inner_ket_le ..).trans <| Torus.integral_mono fun x => by
        --> ⊢ ‖(S.ripple V) x‖ * ‖(rest 3 (total W) * S.state) x‖ ≤ ‖(total W * S.ripple V) x‖ * ‖(total W * S.ripple W) x‖ / 6
        grw [ContinuousMap.mul_apply, norm_mul, norm_rest_le (isSelfAdjoint_total h.real)]
        --> ⊢ ‖(S.ripple V) x‖ * ((↑(Nat.factorial 3))⁻¹ * ‖(total W) x‖ ^ 3 * ‖S.state x‖) ≤ …
        exact le_of_eq (by simp [S.ripple_of_neutral h.neutral, Nat.factorial]; /-> ⊢ ‖(S.ripple V) x‖ * (6⁻¹ * ‖(total W) x‖ ^ 3 * ‖S.state x‖) = ‖(total W) x‖ * ‖(S.ripple V) x‖ * (‖(total W) x‖ * (‖(total W) x‖ * ‖S.state x‖)) / 6 -/ ring)
    _ ≤ _ := by grw [integral_div, integral_norm_mul_le, h.le V]; /-> ⊢ ε * ‖ket (S.ripple V)‖ * ‖ket (total W * S.ripple W)‖ / 6 ≤ … -/ linarith

/-- That remainder changes little if the pulse moves by `a`, so it has few short waves. -/
theorem IsGentle.sum_mul_share_le {a : G} (h : S.IsGentle W ε) (moved : S.IsGentle (shift a W) ε)
    (s : Finset K) : ∑ k ∈ s, ‖wave k a - 1‖ ^ 2 * S.share k (rest 3 (total W)) ≤
      (ε ^ 2 / 2 * ‖ket (S.ripple (shift a W - W))‖) ^ 2 := by
  have := h.nonneg
  --> this : 0 ≤ ε
  let F := rest 3 (total (ι := ι) W)
  let both (U V : C(G, ℂ)) (x) :=
    ‖(total (ι := ι) U * S.ripple V) x‖ * ‖(total (ι := ι) U * S.ripple (shift a W - W)) x‖
  refine le_of_eq_of_le (b := ∑ k ∈ s, S.share k (shift (fun _ => a) F - F))
    (by simp [share, sub_mul _ F, ripple_inner_shift, ← sub_one_mul, mul_pow, mul_div, F]) ?_
  --> ⊢ ∑ k ∈ s, S.share k ((shift fun x => a) F - F) ≤ (ε ^ 2 / 2 * ‖ket (S.ripple ((shift a) W - W))‖) ^ 2
  refine S.sum_share_le s fun V => calc
    _ ≤ ∫ x, (both (shift a W) V x + both W V x) / 4 :=
      (norm_inner_ket_le ..).trans <| Torus.integral_mono fun x => ?_
    _ ≤ _ := by
      grw [integral_div, Torus.integral_add, integral_norm_mul_le, integral_norm_mul_le, h.le, h.le,
        moved.le, moved.le]
      --> ⊢ (ε * ‖ket (S.ripple V)‖ * (ε * ‖ket (S.ripple ((shift a) W - W))‖) + ε * ‖ket (S.ripple V)‖ * (ε * ‖ket (S.ripple ((shift a) W - W))‖)) / 4 ≤ …
      linarith
  --> V : C(G, ℂ);  x : ι → G
  --> ⊢ ‖(S.ripple V) x‖ * ‖(((shift fun x => a) F - F) * S.state) x‖ ≤ (both ((shift a) W) V x + both W V x) / 4
  obtain ⟨t, ht⟩ := exists_eq_real (isSelfAdjoint_total h.real) x
  --> t : ℝ;  ht : (total W) x = ↑t
  obtain ⟨u, hu⟩ := exists_eq_real (isSelfAdjoint_total moved.real) x
  --> u : ℝ;  hu : (total ((shift a) W)) x = ↑u
  have : (shift (fun _ => a) F - F) x = expRest 3 u - expRest 3 t := by
    rw [← ht, ← hu, ← shift_total]
    --> ⊢ ((shift fun x => a) F - F) x = (expRest 3) (((shift fun x => a) (total W)) x) - (expRest 3) ((total W) x)
    rfl
  --> this : ((shift fun x => a) F - F) x = (expRest 3) ↑u - (expRest 3) ↑t
  grw [ContinuousMap.mul_apply, norm_mul, this, norm_expRest_sub_le, ← sq_abs t, ← sq_abs u]
  --> ⊢ ‖(S.ripple V) x‖ * (|u - t| * ((|u| ^ 2 + |t| ^ 2) / 4) * ‖S.state x‖) ≤ …
  simp [both, S.ripple_of_neutral h.neutral, S.ripple_of_neutral moved.neutral, ← sub_mul, ht, hu,
    ← Complex.ofReal_sub, -sq_abs]
  --> ⊢ … ≤ (|u| * ‖(S.ripple V) x‖ * (|u| * (|u - t| * ‖S.state x‖)) + |t| * ‖(S.ripple V) x‖ * (|t| * (|u - t| * ‖S.state x‖))) / 4
  linarith

end FermiSea

end Jellium.Liquid

end Liquid.Shake

section Liquid.Spread

/-! # The momentum of a shaken sea is spread out

Coulomb's law charges heavily for long waves, so we must know that a remainder doesn't hide all its
weight there. In space, that says that distant pulses act almost independently.

The shaken sea is still a determinant. So by Cramer's rule, the amplitude of `n + 1` pairs is a sum
of amplitudes of one pair, times those of `n`. Hence the total momentum is at least as spread out as
that of a single pair, whose amplitude we know. No series has to converge. -/

open MeasureTheory Finset Function ComplexConjugate
open Complex (I)
open scoped ComplexInnerProductSpace

namespace Jellium.Liquid

variable {G K ι : Type} [Torus G] [AddCommGroup K] [Momenta K G] [Fintype ι]

/-! ## The total momentum -/

/-- The part of a function that has the total momentum `k`. -/
noncomputable def component (k : K) : C(ι → G, ℂ) →L[ℂ] C(ι → G, ℂ) :=
  LinearMap.mkContinuous
    { toFun F := ∫ y, wave k y • shift (fun _ => -y) F
      map_add' _ _ := by simpa using Torus.integral_add
      map_smul' c _ := by simp [smul_comm _ c, integral_smul] } 1 fun F =>
    (norm_integral_le_of_norm_le_const (C := ‖F‖) (by
      --> ⊢ ∀ᵐ (x : G), ‖(wave k) x • (shift fun x_1 => -x) F‖ ≤ ‖F‖
      simp [ContinuousMap.norm_le, F.norm_coe_le_norm])).trans (by simp)

variable (k : K) (F : C(ι → G, ℂ))

/-- A linear functional passes under the integral that defines a component. -/
theorem apply_component (ℓ : C(ι → G, ℂ) →L[ℂ] ℂ) :
    ℓ (component k F) = ∫ y, wave k y * ℓ (shift (fun _ => -y) F) :=
  (ℓ.integral_comp_comm Torus.integrable).symm.trans (by simp)

/-- In particular, so does the value in one configuration. -/
theorem component_apply (x : ι → G) : component k F x = ∫ y, wave k y * F (x + fun _ => -y) :=
  apply_component k F (ContinuousMap.evalCLM ℂ x)

/-- A functional that sees only the momentum `q` sees only that component. -/
theorem apply_component_of_shift [DecidableEq K] (ℓ : C(ι → G, ℂ) →L[ℂ] ℂ) {q : K}
    (h : ∀ a, ℓ (shift (fun _ => a) F) = wave q a * ℓ F) :
    ℓ (component k F) = if q = k then ℓ F else 0 := by
  simp only [apply_component, h, wave_apply_neg, ← mul_assoc, integral_mul_const]
  --> ⊢ (∫ (a : G), (wave k) a * (starRingEnd ℂ) ((wave q) a)) * ℓ F = if q = k then ℓ F else 0
  simp [mul_comm (wave k _), ← coeff_eq]

/-- A constant has no momentum. -/
theorem component_one (ne : k ≠ 0) : component k (1 : C(ι → G, ℂ)) = 0 := by
  classical simp [component, integral_smul_const, ne]

/-- The components of a potential are density waves. -/
theorem component_total (W : C(G, ℂ)) :
    component k (total (ι := ι) W) = coeff k W • total (wave k) := by
  ext x
  --> x : ι → G  ⊢ ((component k) (total W)) x = ((coeff k) W • total (wave k)) x
  simp only [component_apply, total_apply, mul_sum, smul_eq_mul, ContinuousMap.smul_apply,
    mul_comm (coeff k W), sum_mul, ← coeff_shift]
  --> ⊢ ∫ (y : G), ∑ i, (wave k) y * W ((x + fun x => -y) i) = ∑ x_1, (coeff k) ((shift (x x_1)) W)
  rw [Torus.integral_sum]
  --> ⊢ ∑ i, ∫ (x_1 : G), (wave k) x_1 * W ((x + fun x => -x_1) i) = ∑ x_1, (coeff k) ((shift (x x_1)) W)
  congr 1 with j
  --> j : ι  ⊢ ∫ (x_1 : G), (wave k) x_1 * W ((x + fun x => -x_1) j) = (coeff k) ((shift (x j)) W)
  rw [coeff_eq, ← integral_neg_eq_self]
  --> ⊢ ∫ (x_1 : G), (wave k) (-x_1) * W ((x + fun x => - -x_1) j) = ∫ (x_1 : G), (starRingEnd ℂ) ((wave k) x_1) * ((shift (x j)) W) x_1
  simp [wave_apply_neg, add_comm]

variable [DecidableEq ι]

/-- As a function of the momenta, a determinant is again a determinant. -/
theorem coeff_slater (φ : ι → C(G, ℂ)) (p : ι → K) :
    coeff p (slater φ) = normaliser ι * (Matrix.of fun j h => coeff (p j) (φ h)).det :=
  (coeff_eq ..).trans (integral_mul_slater φ fun j => wave (p j))

/-- Pauli's principle. -/
theorem coeff_slater_eq_zero (φ : ι → C(G, ℂ)) {p : ι → K} (h : ¬p.Injective) :
    coeff p (slater φ) = 0 := by
  obtain ⟨i, j, eq, ne⟩ := not_injective_iff.1 h
  --> i j : ι;  eq : p i = p j;  ne : i ≠ j
  rw [coeff_slater, Matrix.det_zero_of_row_eq ne (funext <| by simp [eq]), mul_zero]

namespace FermiSea

variable (S : FermiSea ι K)

/-- The vector `F Φ`, as a linear function of the observable `F`. -/
noncomputable def act : C(ι → G, ℂ) →L[ℂ] Hilbert (ι → G) :=
  ket ∘L (ContinuousLinearMap.mul ℂ _).flip S.state

/-- An observable acts on the sea by multiplication. -/
@[simp] theorem act_apply : S.act F = ket (F * S.state) := rfl

/-- A density wave sees only the component with its own momentum. -/
theorem ripple_inner_component : ⟪ket (S.ripple (wave k)), ket (component k F * S.state)⟫ =
    ⟪ket (S.ripple (wave k)), ket (F * S.state)⟫ := by
  classical
  simpa using apply_component_of_shift k F (innerSL ℂ (ket (S.ripple (wave k))) ∘L S.act)
    (S.ripple_inner_shift F k)

/-- The weight of a component is that of the states with its total momentum. -/
theorem hasSum_component [DecidableEq K] : HasSum
    (fun p : ι → K => if ∑ i, p i - ∑ h, S.momentum h = k then ‖coeff p (F * S.state)‖ ^ 2 else 0)
    (‖ket (component k F * S.state)‖ ^ 2) := by
  refine (hasSum_norm_sq (ι → K) _).congr_fun fun p => ?_
  --> p : ι → K
  --> ⊢ (if ∑ i, p i - ∑ h, S.momentum h = k then ‖(coeff p) (F * S.state)‖ ^ 2 else 0) = ‖(coeff p) ((component k) F * S.state)‖ ^ 2
  have := apply_component_of_shift k F (innerSL ℂ (ket (wave p)) ∘L S.act)
    (q := ∑ i, p i - ∑ h, S.momentum h) fun a => by
      --> a : G
      --> ⊢ ((innerSL ℂ) (ket (wave p)) ∘SL S.act) ((shift fun x => a) F) = (wave (∑ i, p i - ∑ h, S.momentum h)) a * ((innerSL ℂ) (ket (wave p)) ∘SL S.act) F
      have := coeff_shift (F * S.state) (fun _ => a) p
      --> this : (coeff p) ((shift fun x => a) (F * S.state)) = ((wave p) fun x => a) * (coeff p) (F * S.state)
      rw [map_mul, shift_state, wave_pi, ← ContinuousMap.prod_apply, ← wave_sum] at this
      --> this : (coeff p) ((shift fun x => a) F * (wave (∑ h, S.momentum h)) a • S.state) = (wave (∑ i, p i)) a * (coeff p) (F * S.state)
      simpa [sub_eq_add_neg, wave_add, wave_neg, conj_wave, field, mul_comm] using this
  --> this : ((innerSL ℂ) (ket (wave p)) ∘SL S.act) ((component k) F) = if ∑ i, p i - ∑ h, S.momentum h = k then ((innerSL ℂ) (ket (wave p)) ∘SL S.act) F else 0
  rw [show coeff p (component k F * S.state) = _ from this]
  --> ⊢ … = ‖if ∑ i, p i - ∑ h, S.momentum h = k then ((innerSL ℂ) (ket (wave p)) ∘SL S.act) F else 0‖ ^ 2
  split_ifs <;> simp

/-- Different components are orthogonal. -/
theorem sum_component_le (s : Finset K) :
    ∑ k ∈ s, ‖ket (component k F * S.state)‖ ^ 2 ≤ ‖ket (F * S.state)‖ ^ 2 := by
  classical
  refine hasSum_le (fun p => ?_) (hasSum_sum fun k _ => S.hasSum_component k F)
    (hasSum_norm_sq (ι → K) _)
  --> p : ι → K
  --> ⊢ (∑ i ∈ s, if ∑ i, p i - ∑ h, S.momentum h = i then ‖(coeff p) (F * S.state)‖ ^ 2 else 0) ≤ ‖(coeff p) (F * S.state)‖ ^ 2
  rw [sum_ite_eq]
  --> ⊢ (if ∑ i, p i - ∑ h, S.momentum h ∈ s then ‖(coeff p) (F * S.state)‖ ^ 2 else 0) ≤ ‖(coeff p) (F * S.state)‖ ^ 2
  split_ifs <;> simp

/-! ## Removing one pair -/

/-- The sea has no amplitude for a particle outside it. -/
theorem coeff_state_eq_zero {p : ι → K} {i : ι} (out : S.filled (p i) = 0) :
    coeff p S.state = 0 := by
  classical
  have ne (h) : p i ≠ S.momentum h := fun eq => by simp [eq] at out
  rw [state, coeff_slater, Matrix.det_eq_zero_of_row_eq_zero i (by simp [orbital, ne]), mul_zero]

omit [AddCommGroup K] [Fintype ι] [DecidableEq ι] in
/-- If all the momenta differ, and none is outside, then they are the sea's in some order. -/
theorem exists_perm [Finite ι] {p : ι → K} (inj : p.Injective) (all : ∀ i, S.filled (p i) ≠ 0) :
    ∃ σ : Equiv.Perm ι, p = S.momentum ∘ σ := by
  choose σ hσ using fun i => Set.mem_of_indicator_ne_zero (all i)
  --> σ : ι → ι;  hσ : ∀ (i : ι), S.momentum (σ i) = p i
  obtain rfl := funext hσ
  --> inj : Injective fun x => S.momentum (σ x)
  --> all : ∀ (i : ι), S.filled ((fun x => S.momentum (σ x)) i) ≠ 0
  --> hσ : ∀ (i : ι), S.momentum (σ i) = (fun x => S.momentum (σ x)) i
  --> ⊢ ∃ σ_1, (fun x => S.momentum (σ x)) = S.momentum ∘ ⇑σ_1
  exact ⟨.ofBijective σ (Injective.of_comp (f := S.momentum) inj).bijective_of_finite, rfl⟩

omit [AddCommGroup K] in
/-- There are as many holes as particles, so a mean over the latter undoes what Cauchy and Schwarz
lose in a sum over the former. -/
theorem sq_le_sum_pairs {p : ι → K} {A : (ι → K) → ℝ} {c : ℝ} (inj : p.Injective)
    (excited : ∃ i, S.filled (p i) = 0) (pauli : ∀ p, ¬p.Injective → A p = 0) (hc : 0 ≤ c)
    (le : ∀ i, S.filled (p i) = 0 → c ≤ ∑ h, A (update p i (S.momentum h))) :
    c ^ 2 ≤ ∑ i with S.filled (p i) = 0, ∑ h, A (update p i (S.momentum h)) ^ 2 := by
  classical
  let holes : Finset ι := {h | S.momentum h ∉ Set.range p}
  have count : #holes = #{i | S.filled (p i) = 0} := by
    rw [← card_map ⟨_, S.injective⟩, ← card_map ⟨p, inj⟩]
    --> ⊢ #(map { toFun := S.momentum, inj' := ⋯ } holes) = #(map { toFun := p, inj' := inj } {i | S.filled (p i) = 0})
    convert card_sdiff_comm (s := univ.map ⟨_, S.injective⟩) (t := univ.map ⟨p, inj⟩) (by simp)
      using 2 <;> ext <;> simp [holes, filled] <;> grind
  refine le_of_mul_le_mul_left (a := (#holes : ℝ)) ?_ (by simpa [count, filter_nonempty_iff])
  --> ⊢ ↑(#holes) * c ^ 2 ≤ ↑(#holes) * ∑ i with S.filled (p i) = 0, ∑ h, A (update p i (S.momentum h)) ^ 2
  nth_rw 1 [count, ← nsmul_eq_mul, mul_sum]
  --> ⊢ #{i | S.filled (p i) = 0} • c ^ 2 ≤ ∑ i with S.filled (p i) = 0, ↑(#holes) * …
  refine card_nsmul_le_sum _ _ _ fun i mem => ?_
  --> i : ι;  mem : i ∈ {i | S.filled (p i) = 0}
  --> ⊢ c ^ 2 ≤ ↑(#holes) * ∑ h, A (update p i (S.momentum h)) ^ 2
  replace mem := (mem_filter.1 mem).2
  --> mem : S.filled (p i) = 0
  grw [le i mem, ← sum_subset (subset_univ holes), sq_sum_le_card_mul_sum_sq,
    sum_le_univ_sum_of_nonneg fun _ => sq_nonneg _]
  --> ⊢ ∀ x ∈ univ, x ∉ holes → A (update p i (S.momentum x)) = 0
  refine fun h _ taken => pauli _ fun inj => ?_
  --> h : ι;  x✝ : h ∈ univ;  taken : h ∉ holes;  inj : Injective (update p i (S.momentum h))  ⊢ False
  obtain ⟨j, eq⟩ : ∃ j, p j = S.momentum h := by simpa [holes] using taken
  obtain rfl : i = j := inj (by simp [update_apply, eq])
  simp [eq] at mem

/-- Moving one particle changes the total momentum by as much as its own. -/
theorem sum_sub_sum_update (p : ι → K) (i : ι) : ∑ j, p j - ∑ j, update p i k j = p i - k := by
  simp [sum_update_of_mem]
  --> ⊢ ∑ j, p j - (k + (∑ j, p j - p i)) = p i - k
  abel

/-- If the total momentum `k` is known, then a hole tells us where its particle was. -/
theorem sum_pairs_le {A : (ι → K) → ℝ} {B : ℝ} (t : Finset (ι → K)) (same : ∀ p ∈ t, ∑ i, p i = k)
    (pauli : ∀ p, ¬p.Injective → A p = 0)
    (le : ∀ u : Finset (ι → K), ∑ p ∈ u, S.crescent (k - ∑ i, p i) * A p ^ 2 ≤ B) :
    ∑ p ∈ t, ∑ i with S.filled (p i) = 0, ∑ h, A (update p i (S.momentum h)) ^ 2 ≤ B := by
  classical
  have lost (p) (mem : p ∈ t) (i q) : q + (k - ∑ j, update p i q j) = p i := by
    rw [← same p mem, sum_sub_sum_update, add_sub_cancel]
  let all := (t.sigma fun p => {i | S.filled (p i) = 0}) ×ˢ (univ : Finset ι)
  let drop (x : (_ : ι → K) × ι) (h : ι) := update x.1 x.2 (S.momentum h)
  refine le_trans ?_ (le (all.image drop.uncurry))
  --> ⊢ … ≤ ∑ p ∈ image (uncurry drop) all, S.crescent (k - ∑ i, p i) * A p ^ 2
  simp only [crescent, sum_mul]
  --> ⊢ … ≤ ∑ p ∈ image (uncurry drop) all, ∑ i, (1 - S.filled (S.momentum i + (k - ∑ i, p i))) * A p ^ 2
  rw [sum_sigma', sum_comm, sum_comm (t := univ)]
  --> ⊢ ∑ y, ∑ x ∈ t.sigma fun p => {i | S.filled (p i) = 0}, A (update x.fst x.snd (S.momentum y)) ^ 2 ≤ ∑ y, ∑ x ∈ image (uncurry drop) all, (1 - S.filled (S.momentum y + (k - ∑ i, x i))) * A x ^ 2
  refine sum_le_sum fun h _ => ?_
  --> h : ι;  x✝ : h ∈ univ
  --> ⊢ ∑ x ∈ …, A (update x.fst x.snd (S.momentum h)) ^ 2 ≤ ∑ x ∈ image (uncurry drop) all, (1 - S.filled (S.momentum h + (k - ∑ i, x i))) * A x ^ 2
  rw [← sum_filter_of_ne (p := fun x => (drop x h).Injective) (by grind)]
  --> ⊢ ∑ x ∈ … with Injective (drop x h), … ≤ …
  refine sum_le_sum_of_injOn (drop · h) ?_ (image_subset_iff.2 fun x mem =>
    mem_image_of_mem drop.uncurry (a := (x, h)) (by grind)) (by simp +contextual [drop, lost])
    fun _ _ _ => mul_nonneg (by grind [filled_cases]) (sq_nonneg _)
  --> ⊢ Set.InjOn (fun x => drop x h) ↑({x ∈ t.sigma fun p => {i | S.filled (p i) = 0} | Injective (drop x h)})
  rintro ⟨p, i⟩ hp ⟨q, j⟩ hq (eq : update p i _ = update q j _)
  --> p : ι → K;  i : ι
  --> hp : ⟨p, i⟩ ∈ ↑({x ∈ t.sigma fun p => {i | S.filled (p i) = 0} | Injective (drop x h)});  q : ι → K
  --> j : ι;  hq : ⟨q, j⟩ ∈ ↑({x ∈ t.sigma fun p => {i | S.filled (p i) = 0} | Injective (drop x h)})
  --> eq : update p i (S.momentum h) = update q j (S.momentum h)  ⊢ ⟨p, i⟩ = ⟨q, j⟩
  simp only [coe_filter, mem_sigma, Set.mem_ofPred_eq] at hp hq
  --> hp : (p ∈ t ∧ i ∈ {x | S.filled (p x) = 0}) ∧ Injective (drop ⟨p, i⟩ h)
  --> hq : (q ∈ t ∧ j ∈ {x | S.filled (q x) = 0}) ∧ Injective (drop ⟨q, j⟩ h)
  obtain rfl : i = j := hp.2 (by simpa [drop] using (congrFun eq j).symm)
  --> ⊢ ⟨p, i⟩ = ⟨q, i⟩
  have : p i = q i := by rw [← lost p hp.1.1 i (S.momentum h), eq, lost q hq.1.1]
  simpa [← this] using (congrArg (update · i (q i)) eq).trans (by simp : _ = q)

variable (W : C(G, ℂ)) (p : K)

/-- The amplitude that the pulse lifts the particle `h` to the momentum `p`, and no other. -/
noncomputable def amplitude (h : ι) : ℂ :=
  ⟪ket (slater (update S.orbital h (wave p))), ket (phase (total W) * S.state)⟫

/-- Cramer's rule. -/
theorem survival_mul (j : ι) : S.survival W * coeff p (phase W * S.orbital j) =
    ∑ h, S.amplitude W p h * coeff (S.momentum h) (phase W * S.orbital j) := by
  let A := Matrix.of fun h j => ⟪ket (S.orbital h), ket (phase W * S.orbital j)⟫
  simp only [survival, amplitude, phase_mul_state]
  --> ⊢ ⟪ket S.state, ket (slater fun h => phase W * S.orbital h)⟫ * (coeff p) (phase W * S.orbital j) = ∑ x, ⟪ket (slater (update S.orbital x (wave p))), ket (slater fun h => phase W * S.orbital h)⟫ * (coeff (S.momentum x)) (phase W * S.orbital j)
  simp only [state, inner_slater]
  --> ⊢ (Matrix.of fun j h => ⟪ket (S.orbital j), ket (phase W * S.orbital h)⟫).det * (coeff p) (phase W * S.orbital j) = ∑ x, (Matrix.of fun j h => ⟪ket (update S.orbital x (wave p) j), ket (phase W * S.orbital h)⟫).det * …
  rw [← Matrix.det_transpose]
  --> ⊢ ….transpose.det * (coeff p) (phase W * S.orbital j) = …
  refine (congrFun (A.transpose.mulVec_cramer (coeff p <| phase W * S.orbital ·)) j).symm.trans
    (sum_congr rfl fun h _ => (mul_comm ..).trans (congrArg (· * _) ?_))
  --> h : ι;  x✝ : h ∈ univ
  --> ⊢ A.transpose.cramer (fun x => (coeff p) (phase W * S.orbital x)) h = (Matrix.of fun j h_1 => ⟪ket (update S.orbital h (wave p) j), ket (phase W * S.orbital h_1)⟫).det
  rw [Matrix.cramer_transpose_apply]
  --> ⊢ (A.updateRow h fun x => (coeff p) (phase W * S.orbital x)).det = …
  congr 1 with a b
  --> a b : ι
  --> ⊢ A.updateRow h (fun x => (coeff p) (phase W * S.orbital x)) a b = Matrix.of (fun j h_1 => …) a b
  by_cases eq : a = h <;> simp [eq, A]

/-- So it moves any one particle of the shaken sea back into a hole. -/
theorem survival_mul_coeff (p : ι → K) (i : ι) :
    S.survival W * coeff p (phase (total W) * S.state) = ∑ h, S.amplitude W (p i) h *
      coeff (update p i (S.momentum h)) (phase (total W) * S.state) := by
  let row (q : K) (j) := coeff q (phase W * S.orbital j)
  let ℓ := normaliser ι • Matrix.detRowAlternating.toLinearMap (row ∘ p) i
  have linear (q) : coeff (update p i q) (phase (total W) * S.state) = ℓ (row q) := by
    rw [phase_mul_state, coeff_slater]
    --> ⊢ normaliser ι * (Matrix.of fun j h => (coeff (update p i q j)) (phase W * S.orbital h)).det = ℓ (row q)
    exact congrArg (_ * Matrix.det ·) (comp_update row p i q)
  have : S.survival W • row (p i) = ∑ h, S.amplitude W (p i) h • row (S.momentum h) :=
    funext fun j => by simpa [row] using S.survival_mul W (p i) j
  simpa [← linear] using congrArg ℓ this

/-- The same, to the first order. -/
theorem coeff_total_mul {p : ι → K} {i : ι} (out : S.filled (p i) = 0) :
    coeff p (total W * S.state) =
      ∑ h, coeff (p i - S.momentum h) W * coeff (update p i (S.momentum h)) S.state := by
  classical
  have ne (h) : p i ≠ S.momentum h := fun eq => by simp [eq] at out
  simp only [state, total_mul_slater, excite, map_sum, coeff_slater]
  --> ⊢ ∑ x, normaliser ι * (Matrix.of fun j h => (coeff (p j)) (update S.orbital x (W * S.orbital x) h)).det = ∑ x, (coeff (p i - S.momentum x)) W * (normaliser ι * (Matrix.of fun j h => (coeff (update p i (S.momentum x) j)) (S.orbital h)).det)
  congr 1 with h
  --> h : ι
  --> ⊢ normaliser ι * (Matrix.of fun j h_1 => (coeff (p j)) (update S.orbital h (W * S.orbital h) h_1)).det = (coeff (p i - S.momentum h)) W * (normaliser ι * (Matrix.of fun j h_1 => (coeff (update p i (S.momentum h) j)) (S.orbital h_1)).det)
  rw [← Matrix.det_transpose, ← Matrix.det_transpose (.of _)]
  --> ⊢ normaliser ι * ….transpose.det = (coeff (p i - S.momentum h)) W * (normaliser ι * ….transpose.det)
  simp only [Matrix.det_apply', mul_sum, Fintype.prod_eq_mul_prod_compl i]
  --> ⊢ ∑ i_1, normaliser ι * (↑↑(Equiv.Perm.sign i_1) * (… (i_1 i) i * ∏ i ∈ {i}ᶜ, (Matrix.of fun j h_1 => (coeff (p j)) (update S.orbital h (W * S.orbital h) h_1)).transpose (i_1 i) i)) = ∑ i_1, (coeff (p i - S.momentum h)) W * (normaliser ι * (↑↑(Equiv.Perm.sign i_1) * (… (i_1 i) i * ∏ i_2 ∈ {i}ᶜ, (Matrix.of fun j h_1 => (coeff (update p i (S.momentum h) j)) (S.orbital h_1)).transpose (i_1 i_2) i_2)))
  congr 1 with σ
  --> σ : Equiv.Perm ι
  --> ⊢ normaliser ι * (↑↑(Equiv.Perm.sign σ) * (… (σ i) i * ∏ i ∈ {i}ᶜ, … (σ i) i)) = (coeff (p i - S.momentum h)) W * (normaliser ι * (↑↑(Equiv.Perm.sign σ) * (… (σ i) i * ∏ i_1 ∈ {i}ᶜ, … (σ i_1) i_1)))
  rcases eq_or_ne (σ i) h with rfl | other
  · rw [prod_congr rfl (g := fun j => coeff (update p i (S.momentum (σ i)) j) (S.orbital (σ j)))
      (by simp +contextual)]
    simp [orbital, mul_left_comm]
  --> other : σ i ≠ h
  · simp [other, orbital, ne, S.injective.eq_iff, other.symm]

/-- The remainder is the shaken sea, less the sea and the first order. -/
theorem rest_mul_state : rest 2 (total W) * S.state =
    phase (total W) * S.state - S.state - I • (total W * S.state) := by
  simp [phase_eq, add_mul, sub_sub]

/-- The part of the shaken sea that has some pairs. -/
noncomputable def excited : C(ι → G, ℂ) := phase (total W) * S.state - S.survival W • S.state

/-- It has no amplitude for all the particles to be in the sea. -/
theorem coeff_perm_excited (σ : Equiv.Perm ι) : coeff (S.momentum ∘ σ) (S.excited W) = 0 := by
  have (φ : ι → C(G, ℂ)) : coeff (S.momentum ∘ σ) (slater φ) =
      normaliser ι * σ.sign * ⟪ket S.state, ket (slater φ)⟫ := by
    rw [coeff_slater, state, inner_slater, mul_assoc, ← Matrix.det_permute]
    --> ⊢ normaliser ι * (Matrix.of fun j h => (coeff ((S.momentum ∘ ⇑σ) j)) (φ h)).det = normaliser ι * ((Matrix.of fun j h => ⟪ket (S.orbital j), ket (φ h)⟫).submatrix (⇑σ) id).det
    rfl
  simp only [excited, survival, phase_mul_state]
  --> ⊢ (coeff (S.momentum ∘ ⇑σ)) ((slater fun h => phase W * S.orbital h) - ⟪ket S.state, ket (slater fun h => phase W * S.orbital h)⟫ • S.state) = 0
  simp [this, state, S.orthonormal.norm_slater, mul_comm]

/-! ## Estimates -/

variable {W p} (real : IsSelfAdjoint W)
include real

/-- The amplitude of a single pair is nearly that of the first order, for *each* pair. -/
theorem norm_amplitude_sub_le (out : S.filled p = 0) (j : ι) :
    ‖S.amplitude W p j - S.survival W * (I * coeff (p - S.momentum j) W)‖ ≤
      3 / 2 * ‖ket W‖ ^ 2 := by
  classical
  have ne (h) : p ≠ S.momentum h := fun eq => by simp [eq] at out
  have first : rest 1 W = phase W - 1 := by ext; /-> a✝ : G  ⊢ (rest 1 W) a✝ = (phase W - 1) a✝ -/ simp [rest, expRest, phase_apply]
  have small (q : K) : ‖ket (rest 1 W * wave q)‖ ≤ 1 * ‖ket W‖ :=
    norm_ket_le zero_le_one fun x => by simpa using norm_rest_le real 1 x
  -- The shaken sea has no particle in the shaken orbital `p`, so we may subtract that.
  have empty (h) : ⟪ket (slater (update S.orbital h (phase W * wave p))),
      ket (phase (total W) * S.state)⟫ = 0 := by
    rw [phase_mul_state, inner_slater]
    --> ⊢ (Matrix.of fun j h_1 => ⟪ket (update S.orbital h (phase W * wave p) j), ket (phase W * S.orbital h_1)⟫).det = 0
    exact Matrix.det_eq_zero_of_row_eq_zero h (by simp [inner_phase_mul real, orbital, ne])
  let c (h) := ⟪ket (S.orbital h), ket (rest 1 W * S.orbital j)⟫
  let ξ := excite S.orbital fun h => conj (c h) • (rest 1 W * wave p)
  have eq : S.amplitude W p j - S.survival W * (I * coeff (p - S.momentum j) W) =
      S.survival W * coeff p (rest 2 W * S.orbital j) +
        ⟪ket ξ, ket (phase (total W) * S.state)⟫ := by
    have : ⟪ket ξ, ket (phase (total W) * S.state)⟫ = -∑ h, S.amplitude W p h * c h := by
      simp [ξ, excite, first, sub_mul, empty, amplitude]
    simp only [this, c, first, sub_mul, map_sub, inner_sub_right, mul_sub, sum_sub_distrib]
    --> ⊢ … = … + -(∑ x, S.amplitude W p x * ⟪ket (S.orbital x), ket (phase W * S.orbital j)⟫ - ∑ x, S.amplitude W p x * ⟪ket (S.orbital x), ket (1 * S.orbital j)⟫)
    erw [← survival_mul]
    --> ⊢ … = … + -(S.survival W * (coeff p) (phase W * S.orbital j) - …)
    simp [phase_eq, add_mul, orbital, ne, S.injective.eq_iff]
    --> ⊢ … = S.survival W * (coeff (p - S.momentum j)) (rest 2 W) + (S.amplitude W p j - S.survival W * (I * (coeff (p - S.momentum j)) W + (coeff (p - S.momentum j)) (rest 2 W)))
    ring
  have hξ : ‖ket ξ‖ ^ 2 ≤ (∑ h, ‖c h‖ ^ 2) * ‖ket (rest 1 W * wave p)‖ ^ 2 := by
    grw [S.orthonormal.norm_excite_sq, norm_sum_le]
    --> ⊢ (∑ i, ‖⟪ket (S.orbital i), ket ((starRingEnd ℂ) (c i) • (rest 1 W * wave p))⟫‖) ^ 2 + ∑ h, ‖ket ((outside S.orbital) ((starRingEnd ℂ) (c h) • (rest 1 W * wave p)))‖ ^ 2 ≤ …
    simp only [map_smul, inner_smul_right, norm_mul, norm_smul, Complex.norm_conj, mul_pow]
    --> ⊢ (∑ x, ‖c x‖ * ‖⟪ket (S.orbital x), ket (rest 1 W * wave p)⟫‖) ^ 2 + ∑ x, ‖c x‖ ^ 2 * ‖ket ((outside S.orbital) (rest 1 W * wave p))‖ ^ 2 ≤ …
    grw [sum_mul_sq_le_sq_mul_sq, ← sum_mul, S.orthonormal.norm_outside_sq]
    --> ⊢ (∑ i, ‖c i‖ ^ 2) * ∑ i, ‖⟪ket (S.orbital i), ket (rest 1 W * wave p)⟫‖ ^ 2 + (∑ i, ‖c i‖ ^ 2) * (‖ket (rest 1 W * wave p)‖ ^ 2 - ∑ h, ‖⟪ket (S.orbital h), ket (rest 1 W * wave p)⟫‖ ^ 2) ≤ …
    linarith
  grw [(orthonormal_iff_ite.2 S.orthonormal).sum_inner_products_le, orbital, small, small] at hξ
  --> hξ : ‖ket ξ‖ ^ 2 ≤ (1 * ‖ket W‖) ^ 2 * (1 * ‖ket W‖) ^ 2
  have second : ‖coeff p (rest 2 W * S.orbital j)‖ ≤ 2⁻¹ * ‖ket W‖ ^ 2 := by
    grw [← inner_wave, norm_inner_ket_le, norm_ket_sq, ← integral_const_mul]
    --> ⊢ ∫ (x : G), ‖(wave p) x‖ * ‖(rest 2 W * S.orbital j) x‖ ≤ ∫ (a : G), 2⁻¹ * ‖W a‖ ^ 2
    exact Torus.integral_mono fun x => by simpa [orbital] using norm_rest_le real 2 x
  grw [eq, norm_add_le, norm_mul, second, S.norm_survival_le real, norm_inner_le_norm,
    S.norm_phase_mul real, show ‖ket ξ‖ ≤ ‖ket W‖ ^ 2 from le_of_sq_le_sq (by linarith) (by simp)]
  --> ⊢ 1 * (2⁻¹ * ‖ket W‖ ^ 2) + ‖ket W‖ ^ 2 * 1 ≤ 3 / 2 * ‖ket W‖ ^ 2
  linarith

variable (neutral : coeff (0 : K) W = 0)
include neutral

/-- All the states with pairs together weigh no more than the first order. -/
theorem norm_excited_sq_le : ‖ket (S.excited W)‖ ^ 2 ≤ ‖ket (S.ripple W)‖ ^ 2 := by
  have := norm_sub_sq (𝕜 := ℂ) (S.survival W • ket S.state) (ket (phase (total W) * S.state))
  --> this : ‖S.survival W • ket S.state - ket (phase (total W) * S.state)‖ ^ 2 = ‖S.survival W • ket S.state‖ ^ 2 - 2 * RCLike.re ⟪S.survival W • ket S.state, ket (phase (total W) * S.state)⟫ + ‖ket (phase (total W) * S.state)‖ ^ 2
  rw [inner_smul_left, ← survival, Complex.conj_mul', norm_sub_rev] at this
  --> this : ‖ket (phase (total W) * S.state) - S.survival W • ket S.state‖ ^ 2 = ‖S.survival W • ket S.state‖ ^ 2 - 2 * RCLike.re (↑‖S.survival W‖ ^ 2) + …
  simp [excited, this, S.norm_phase_mul real, norm_smul, ← Complex.ofReal_pow]
  --> ⊢ ‖S.survival W‖ ^ 2 - 2 * ‖S.survival W‖ ^ 2 + 1 ≤ ‖ket (S.ripple W)‖ ^ 2
  linarith [S.le_norm_survival_sq real neutral]

/-- Each amplitude of the remainder is bounded by those with one pair less. -/
theorem norm_coeff_rest_le (alive : S.survival W ≠ 0) {p : ι → K} {i : ι}
    (out : S.filled (p i) = 0) : ‖coeff p (rest 2 (total W) * S.state)‖ ≤ ∑ h,
      ((3 / 2 * ‖ket W‖ ^ 2 + ‖coeff (p i - S.momentum h) W‖) / ‖S.survival W‖ *
        ‖coeff (update p i (S.momentum h)) (S.excited W)‖ +
      (3 / 2 * ‖ket W‖ ^ 2 + ‖ket (S.ripple W)‖ ^ 2 / 2 * ‖coeff (p i - S.momentum h) W‖) *
        ‖coeff (update p i (S.momentum h)) S.state‖) := by
  rw [rest_mul_state, map_sub, map_sub, map_smul, S.coeff_total_mul W out,
    S.coeff_state_eq_zero out, (eq_inv_mul_iff_mul_eq₀ alive).2 (S.survival_mul_coeff W p i),
    sub_zero, mul_sum, smul_sum, ← sum_sub_distrib]
  --> ⊢ ‖∑ x, ((S.survival W)⁻¹ * (S.amplitude W (p i) x * (coeff (update p i (S.momentum x))) (phase (total W) * S.state)) - I • ((coeff (p i - S.momentum x)) W * (coeff (update p i (S.momentum x))) S.state))‖ ≤ …
  refine norm_sum_le_of_le _ fun h _ => ?_
  --> h : ι;  x✝ : h ∈ univ
  --> ⊢ ‖(S.survival W)⁻¹ * (S.amplitude W (p i) h * (coeff (update p i (S.momentum h))) (phase (total W) * S.state)) - I • ((coeff (p i - S.momentum h)) W * …)‖ ≤ (3 / 2 * ‖ket W‖ ^ 2 + ‖(coeff (p i - S.momentum h)) W‖) / ‖S.survival W‖ * ‖(coeff (update p i (S.momentum h))) (S.excited W)‖ + (3 / 2 * ‖ket W‖ ^ 2 + ‖ket (S.ripple W)‖ ^ 2 / 2 * ‖(coeff (p i - S.momentum h)) W‖) * ‖(coeff (update p i (S.momentum h))) S.state‖
  have near := S.norm_amplitude_sub_le real out h
  --> near : ‖S.amplitude W (p i) h - S.survival W * (I * (coeff (p i - S.momentum h)) W)‖ ≤ 3 / 2 * ‖ket W‖ ^ 2
  generalize update p i (S.momentum h) = r, p i - S.momentum h = q, S.amplitude W (p i) h = t at *
  --> r : ι → K;  q : K;  t : ℂ;  near : ‖t - S.survival W * (I * (coeff q) W)‖ ≤ 3 / 2 * ‖ket W‖ ^ 2
  --> ⊢ ‖(S.survival W)⁻¹ * (t * (coeff r) (phase (total W) * S.state)) - I • ((coeff q) W * (coeff r) S.state)‖ ≤ (3 / 2 * ‖ket W‖ ^ 2 + ‖(coeff q) W‖) / ‖S.survival W‖ * ‖(coeff r) (S.excited W)‖ + (3 / 2 * ‖ket W‖ ^ 2 + ‖ket (S.ripple W)‖ ^ 2 / 2 * ‖(coeff q) W‖) * ‖(coeff r) S.state‖
  trans ‖t / S.survival W * coeff r (S.excited W) + (t - I * coeff q W) * coeff r S.state‖
  --> ⊢ … ≤ ‖t / S.survival W * (coeff r) (S.excited W) + (t - I * (coeff q) W) * (coeff r) S.state‖
  · exact le_of_eq (congrArg _ (by simp [excited]; /-> ⊢ … - I * ((coeff q) W * (coeff r) S.state) = t / S.survival W * ((coeff r) (phase (total W) * S.state) - S.survival W * (coeff r) S.state) + … -/ field))
  --> ⊢ ‖t / S.survival W * (coeff r) (S.excited W) + (t - I * (coeff q) W) * (coeff r) S.state‖ ≤ …
  grw [norm_add_le, norm_mul, norm_mul, norm_div]
  --> ⊢ ‖t‖ / ‖S.survival W‖ * ‖(coeff r) (S.excited W)‖ + ‖t - I * (coeff q) W‖ * ‖(coeff r) S.state‖ ≤ …
  gcongr
  --> ⊢ ‖t‖ ≤ 3 / 2 * ‖ket W‖ ^ 2 + ‖(coeff q) W‖
  · grw [norm_le_norm_sub_add t, near, norm_mul, S.norm_survival_le real]
    --> ⊢ 3 / 2 * ‖ket W‖ ^ 2 + 1 * ‖I * (coeff q) W‖ ≤ 3 / 2 * ‖ket W‖ ^ 2 + ‖(coeff q) W‖
    simp
  --> ⊢ ‖t - I * (coeff q) W‖ ≤ 3 / 2 * ‖ket W‖ ^ 2 + ‖ket (S.ripple W)‖ ^ 2 / 2 * ‖(coeff q) W‖
  · grw [norm_sub_le_norm_sub_add_norm_sub, near, ← sub_one_mul, norm_mul,
      S.norm_survival_sub_one_le real neutral]
    --> ⊢ 3 / 2 * ‖ket W‖ ^ 2 + ‖ket (S.ripple W)‖ ^ 2 / 2 * ‖I * (coeff q) W‖ ≤ …
    simp

/-- **The remainder has little weight at any one momentum.** The first term is for several pairs,
and the second for the error in a single one. -/
theorem norm_component_sq_le (ne : k ≠ 0) {τ : ℝ} (weak : ‖ket (S.ripple W)‖ ^ 2 < 1) (top : ∀ q,
      S.crescent q * (3 / 2 * ‖ket W‖ ^ 2 + ‖coeff q W‖) ^ 2 ≤ τ * (1 - ‖ket (S.ripple W)‖ ^ 2)) :
    ‖ket (component k (rest 2 (total W)) * S.state)‖ ^ 2 ≤ τ * ‖ket (S.ripple W)‖ ^ 2 +
      S.crescent k * (3 / 2 * ‖ket W‖ ^ 2 + ‖ket (S.ripple W)‖ ^ 2 / 2 * ‖coeff k W‖) ^ 2 := by
  classical
  have hτ : 0 ≤ τ := nonneg_of_mul_nonneg_left (by simpa using top 0) (sub_pos.2 weak)
  have large := S.le_norm_survival_sq real neutral
  --> large : 1 - ‖ket (S.ripple W)‖ ^ 2 ≤ ‖S.survival W‖ ^ 2
  have alive : S.survival W ≠ 0 := fun zero => weak.not_ge (by simpa [zero] using large)
  let T (q : K) : ℝ := (3 / 2 * ‖ket W‖ ^ 2 + ‖coeff q W‖) / ‖S.survival W‖
  let R (q : K) : ℝ := 3 / 2 * ‖ket W‖ ^ 2 + ‖ket (S.ripple W)‖ ^ 2 / 2 * ‖coeff q W‖
  let κ := k + ∑ h, S.momentum h
  let A (p : ι → K) : ℝ :=
    T (κ - ∑ i, p i) * ‖coeff p (S.excited W)‖ + R (κ - ∑ i, p i) * ‖coeff p S.state‖
  have pauli (p : ι → K) (h : ¬p.Injective) : A p = 0 := by
    simp only [A, excited, phase_mul_state]
    --> ⊢ T (κ - ∑ i, p i) * ‖(coeff p) ((slater fun h => phase W * S.orbital h) - S.survival W • S.state)‖ + R (κ - ∑ i, p i) * ‖(coeff p) S.state‖ = 0
    simp [state, coeff_slater_eq_zero _ h]
  have each (p : ι → K) : S.crescent (κ - ∑ i, p i) * A p ^ 2 ≤
      τ * ‖coeff p (S.excited W)‖ ^ 2 + S.crescent k * R k ^ 2 * ‖coeff p S.state‖ ^ 2 := by
    by_cases zero : coeff p S.state = 0
    --> zero : (coeff p) S.state = 0
    · grw [← show S.crescent (κ - ∑ i, p i) * T (κ - ∑ i, p i) ^ 2 ≤ τ by
        grw [div_pow, mul_div, top, large, mul_div_cancel_right₀ _ (by simpa)]]
      --> ⊢ S.crescent (κ - ∑ i, p i) * A p ^ 2 ≤ S.crescent (κ - ∑ i, p i) * T (κ - ∑ i, p i) ^ 2 * ‖(coeff p) (S.excited W)‖ ^ 2 + …
      simp [A, zero, mul_pow, mul_assoc]
    --> zero : ¬(coeff p) S.state = 0
    obtain ⟨σ, rfl⟩ := S.exists_perm (not_not.1 (mt (coeff_slater_eq_zero _) zero))
      fun i => mt S.coeff_state_eq_zero zero
    --> σ : Equiv.Perm ι;  zero : ¬(coeff (S.momentum ∘ ⇑σ)) S.state = 0
    --> ⊢ S.crescent (κ - ∑ i, (S.momentum ∘ ⇑σ) i) * A (S.momentum ∘ ⇑σ) ^ 2 ≤ τ * ‖(coeff (S.momentum ∘ ⇑σ)) (S.excited W)‖ ^ 2 + S.crescent k * R k ^ 2 * ‖(coeff (S.momentum ∘ ⇑σ)) S.state‖ ^ 2
    simp [A, coeff_perm_excited, κ, Equiv.sum_comp, mul_pow, mul_assoc]
  refine hasSum_le_of_sum_le (S.hasSum_component k _) fun t => ?_
  --> t : Finset (ι → K)
  --> ⊢ (∑ i ∈ t, if ∑ i_1, i i_1 - ∑ h, S.momentum h = k then ‖(coeff i) (rest 2 (total W) * S.state)‖ ^ 2 else 0) ≤ …
  simp only [sub_eq_iff_eq_add, ← sum_filter]
  --> ⊢ ∑ a ∈ t with ∑ i, a i = k + ∑ h, S.momentum h, ‖(coeff a) (rest 2 (total W) * S.state)‖ ^ 2 ≤ …
  refine (sum_le_sum fun p mem => ?_).trans
    (S.sum_pairs_le κ _ (fun _ mem => (mem_filter.1 mem).2) pauli fun u => ?_)
  --> p : ι → K;  mem : p ∈ {a ∈ t | ∑ i, a i = k + ∑ h, S.momentum h}
  --> ⊢ ‖(coeff p) (rest 2 (total W) * S.state)‖ ^ 2 ≤ ∑ i with S.filled (p i) = 0, ∑ h, A (update p i (S.momentum h)) ^ 2
  · by_cases inj : p.Injective
    --> inj : Injective p
    · refine S.sq_le_sum_pairs inj ?_ pauli (by simp) fun i out => ?_
      --> ⊢ ∃ i, S.filled (p i) = 0
      · by_contra! all
        --> all : ∀ (i : ι), S.filled (p i) ≠ 0  ⊢ False
        obtain ⟨σ, rfl⟩ := S.exists_perm inj all
        --> σ : Equiv.Perm ι;  mem : S.momentum ∘ ⇑σ ∈ {a ∈ t | ∑ i, a i = k + ∑ h, S.momentum h}
        --> inj : Injective (S.momentum ∘ ⇑σ);  all : ∀ (i : ι), S.filled ((S.momentum ∘ ⇑σ) i) ≠ 0
        simp [Equiv.sum_comp, ne] at mem
      --> i : ι;  out : S.filled (p i) = 0
      --> ⊢ ‖(coeff p) (rest 2 (total W) * S.state)‖ ≤ ∑ h, A (update p i (S.momentum h))
      · simpa only [A, κ, ← (mem_filter.1 mem).2, sum_sub_sum_update] using
          S.norm_coeff_rest_le real neutral alive out
    --> inj : ¬Injective p
    · rw [rest_mul_state, phase_mul_state]
      --> ⊢ ‖(coeff p) ((slater fun h => phase W * S.orbital h) - S.state - I • (total W * S.state))‖ ^ 2 ≤ …
      simp [state, total_mul_slater, excite, coeff_slater_eq_zero _ inj, sum_nonneg, sq_nonneg]
  --> u : Finset (ι → K)  ⊢ ∑ p ∈ u, S.crescent (κ - ∑ i, p i) * A p ^ 2 ≤ …
  · have := S.crescent_nonneg k
    --> this : 0 ≤ S.crescent k
    grw [sum_le_sum fun p _ => each p, sum_le_hasSum u (fun _ _ => by positivity)
      (((hasSum_norm_sq _ _).mul_left τ).add ((hasSum_norm_sq _ S.state).mul_left _)),
      S.norm_excited_sq_le real neutral]
    --> ⊢ τ * ‖ket (S.ripple W)‖ ^ 2 + S.crescent k * R k ^ 2 * ‖ket S.state‖ ^ 2 ≤ …
    simp [R]

end FermiSea

end Jellium.Liquid

end Liquid.Spread

/-! # Part 11. A liquid that is kicked and turned

**Start with `Liquid.Turn` and `Liquid.Response`**, which build the trial state, and show that it
screens. The result is a bound on its pair density, for any number of particles, that needs no sum
over more than two momenta.
-/

section Liquid.Kick

/-! # Kicks

In our trial state each pair of opposite spins gets the phase `-f (x - y)`, and we call `f` the
*kick*. If an electron of one spin moves by `r`, then the sea of the other spin feels the pulse
`f (· + r) - f`, which we call a *dipole*. Here we bound all that the last two sections need to know
about that pulse. We then average over `r`, with the moving electron's exchange hole as weight. -/

open MeasureTheory Finset Function ComplexConjugate
open scoped ComplexInnerProductSpace ComplexOrder

namespace Jellium.Liquid

variable {G K ι κ : Type} [Torus G] [AddCommGroup K] [Momenta K G] [Fintype ι] [Fintype κ]

/-! ## Averages over the exchange hole -/

namespace FermiSea

variable (B : FermiSea κ K) (p q : K)

/-- The integral of a function over the exchange hole, whose total weight is `N`. -/
noncomputable def overHole (F : G → ℝ) : ℝ := ∫ r, F r * ‖B.kernel r‖ ^ 2

/-- The hole's weight is nonnegative. -/
theorem overHole_nonneg {F : G → ℝ} (h : ∀ r, 0 ≤ F r) : 0 ≤ B.overHole F :=
  integral_nonneg fun r => mul_nonneg (h r) (sq_nonneg _)

/-- So we may integrate an inequality over it. -/
theorem overHole_mono {E F : G → ℝ} (le : ∀ r, E r ≤ F r) (hE : Continuous E := by fun_prop)
    (hF : Continuous F := by fun_prop) : B.overHole E ≤ B.overHole F :=
  Torus.integral_mono fun r => by grw [le]

/-- The integral of a sum of two functions. -/
theorem overHole_add {E F : G → ℝ} (hE : Continuous E := by fun_prop)
    (hF : Continuous F := by fun_prop) :
    B.overHole (fun r => E r + F r) = B.overHole E + B.overHole F := by
  simpa only [overHole, add_mul] using Torus.integral_add

/-- The integral of any finite sum. -/
theorem overHole_sum {α : Type} {s : Finset α} {F : α → G → ℝ}
    (h : ∀ i, Continuous (F i) := by fun_prop) :
    B.overHole (fun r => ∑ i ∈ s, F i r) = ∑ i ∈ s, B.overHole (F i) := by
  simpa only [overHole, sum_mul] using Torus.integral_sum

/-- The integral of a multiple. -/
theorem overHole_const_mul (c : ℝ) (F : G → ℝ) :
    B.overHole (fun r => c * F r) = c * B.overHole F := by
  simp only [overHole, mul_assoc, integral_const_mul]

/-- The integral of a squared modulus is the squared norm of a vector. -/
theorem overHole_norm_sq (F : C(G, ℂ)) :
    B.overHole (fun r => ‖F r‖ ^ 2) = ‖ket (F * B.kernel)‖ ^ 2 := by
  simp [overHole, norm_ket_sq, mul_pow]

/-- The hole's total weight is the number of particles. -/
theorem overHole_const (c : ℝ) : B.overHole (fun _ => c) = c * Fintype.card κ := by
  rw [overHole, integral_const_mul, ← norm_ket_sq, norm_sq_eq_re_inner (𝕜 := ℂ)]
  --> ⊢ c * RCLike.re ⟪ket B.kernel, ket B.kernel⟫ = c * ↑(Fintype.card κ)
  simpa using congr(c * RCLike.re $(B.inner_kernel 0 0))

/-- A crescent measures how much a wave changes across the hole. -/
theorem overHole_one : B.overHole (fun r => ‖wave p r - 1‖ ^ 2) = 2 * B.crescent p := by
  refine (B.overHole_norm_sq (wave p - 1)).trans ?_
  --> ⊢ ‖ket ((wave p - 1) * B.kernel)‖ ^ 2 = 2 * B.crescent p
  rw [norm_sq_eq_re_inner (𝕜 := ℂ), ← wave_zero (K := K)]
  --> ⊢ RCLike.re ⟪ket ((wave p - wave 0) * B.kernel), ket ((wave p - wave 0) * B.kernel)⟫ = 2 * B.crescent p
  simp only [sub_mul, map_sub, inner_sub_left, inner_sub_right, inner_kernel]
  --> ⊢ RCLike.re ↑(↑(Fintype.card κ) - B.crescent (p - p)) - RCLike.re ↑(↑(Fintype.card κ) - B.crescent (0 - p)) - (RCLike.re ↑(↑(Fintype.card κ) - B.crescent (p - 0)) - RCLike.re ↑(↑(Fintype.card κ) - B.crescent (0 - 0))) = 2 * B.crescent p
  simp [two_mul]

/-- With two waves, the mean has the sides and diagonals of their parallelogram. -/
theorem overHole_two :
    B.overHole (fun r => ‖(wave p r - 1) * (wave q r - 1)‖ ^ 2) = allDetours B.crescent p q := by
  refine (B.overHole_norm_sq ((wave p - 1) * (wave q - 1))).trans ?_
  --> ⊢ ‖ket ((wave p - 1) * (wave q - 1) * B.kernel)‖ ^ 2 = allDetours B.crescent p q
  rw [norm_sq_eq_re_inner (𝕜 := ℂ), ← wave_zero (K := K)]
  --> ⊢ RCLike.re ⟪ket ((wave p - wave 0) * (wave q - wave 0) * B.kernel), ket ((wave p - wave 0) * (wave q - wave 0) * B.kernel)⟫ = allDetours B.crescent p q
  simp only [sub_mul, mul_sub, ← wave_add, map_sub, inner_sub_left, inner_sub_right, inner_kernel]
  simp [allDetours, detour, B.crescent_sub_comm q, -neg_add_rev]
  --> ⊢ B.crescent p - (B.crescent (p + q) - B.crescent q) - (-B.crescent p - (B.crescent q - B.crescent (p - q))) - (B.crescent (p - q) - B.crescent q - B.crescent p - (B.crescent q - B.crescent (p + q) + B.crescent p)) = 2 * (B.crescent p + B.crescent q - B.crescent (p - q) + (B.crescent p + B.crescent q - B.crescent (p + q)))
  ring

/-- Minkowski's inequality. -/
theorem overHole_sum_sq_le {α : Type} [Fintype α] (s : Finset K) (c : K → α → ℝ)
    (F : K → C(G, ℂ)) : ∑ h, B.overHole (fun r => ‖∑ q ∈ s, c q h * F q r‖ ^ 2) ≤
      (∑ q ∈ s, √((∑ h, c q h ^ 2) * B.overHole fun r => ‖F q r‖ ^ 2)) ^ 2 := by
  let v (q) : PiLp 2 fun _ : α => Hilbert G := .toLp 2 fun h => (c q h : ℂ) • ket (F q * B.kernel)
  convert pow_le_pow_left₀ (norm_nonneg _) (norm_sum_le s v) 2 using 3
  --> ⊢ (∑ h, B.overHole fun r => ‖∑ q ∈ s, ↑(c q h) * (F q) r‖ ^ 2) = ‖∑ i ∈ s, v i‖ ^ 2
  · rw [PiLp.norm_sq_eq_of_L2]
    --> ⊢ (∑ h, B.overHole fun r => ‖∑ q ∈ s, ↑(c q h) * (F q) r‖ ^ 2) = ∑ i, ‖(∑ i ∈ s, v i).ofLp i‖ ^ 2
    congr 1 with h
    --> h : α  ⊢ (B.overHole fun r => ‖∑ q ∈ s, ↑(c q h) * (F q) r‖ ^ 2) = ‖(∑ i ∈ s, v i).ofLp h‖ ^ 2
    simpa [v, sum_mul] using B.overHole_norm_sq (∑ q ∈ s, (c q h : ℂ) • F q)
  --> x✝ : K;  a✝ : x✝ ∈ s  ⊢ √((∑ h, c x✝ h ^ 2) * B.overHole fun r => ‖(F x✝) r‖ ^ 2) = ‖v x✝‖
  · simp [PiLp.norm_eq_of_L2, v, overHole_norm_sq, norm_smul, mul_pow, sum_mul]

end FermiSea

/-! ## Dipoles -/

/-- A finite sum of plane waves. Both the sum and its coefficients are nonnegative. -/
structure Kick (K : Type) [AddCommGroup K] [Momenta K G] where
  /-- The coefficients. -/
  spectrum : K →₀ ℝ
  nonneg (q : K) : 0 ≤ spectrum q
  positive (x : G) : 0 ≤ ∑ q ∈ spectrum.support, spectrum q * wave q x

namespace Kick

instance : CoeFun (Kick K) fun _ => K → ℝ := ⟨fun f => f.spectrum⟩

variable (f : Kick K) (A : FermiSea ι K) (B : FermiSea κ K) (a b r : G) (k q : K)

/-- The waves that occur in the kick. -/
def waves : Finset K := f.spectrum.support

/-- A wave occurs if its coefficient isn't zero. -/
@[simp] theorem mem_waves : q ∈ f.waves ↔ f q ≠ 0 := Finsupp.mem_support_iff

/-- The kick as a function of the separation. -/
noncomputable def profile : C(G, ℂ) := ∑ q ∈ f.waves, (f q : ℂ) • wave q

/-- The kick's coefficients are its Fourier transform. -/
@[simp] theorem coeff_profile : coeff q f.profile = f q := by classical simp +contextual [profile]

/-- The kick lies between zero and its peak at the origin. -/
theorem exists_profile_eq : ∃ t ∈ Set.Icc 0 (∑ q ∈ f.waves, f q), f.profile r = t :=
  ⟨‖f.profile r‖, ⟨by simp, by
    --> ⊢ ‖f.profile r‖ ≤ ∑ q ∈ f.waves, f.spectrum q
    simpa [profile, abs_of_nonneg, f.nonneg] using norm_sum_le f.waves fun q => f q * wave q r⟩,
    Complex.eq_coe_norm_of_nonneg (by simpa [profile, waves] using f.positive r)⟩

/-- In particular, it is real. -/
@[simp] theorem star_profile : star f.profile = f.profile :=
  ContinuousMap.ext fun r => (f.exists_profile_eq r).elim (by simp +contextual)

/-- So its coefficients, which are also real, are even. -/
@[simp] theorem even : f (-q) = f q := by simpa using (coeff_star f.profile q).symm

/-- So we may reverse all its waves in a sum. -/
theorem sum_neg {E : Type} [AddCommMonoid E] (F : K → E) :
    ∑ q ∈ f.waves, F (-q) = ∑ q ∈ f.waves, F q :=
  sum_equiv (.neg K) (by simp) (by simp)

/-- The kick is even in space too. -/
theorem profile_neg : f.profile (-r) = f.profile r := by
  nth_rw 2 [← star_profile]
  --> ⊢ f.profile (-r) = (star f.profile) r
  simp [profile, wave_apply_neg]

/-- The pulse of an electron that moves by `r`. -/
noncomputable def dipole : C(G, ℂ) := shift r f.profile - f.profile

/-- A dipole depends continuously on how far the electron moves. -/
@[fun_prop] theorem continuous_dipole : Continuous f.dipole := by unfold dipole; /-> ⊢ Continuous fun r => (shift r) f.profile - f.profile -/ fun_prop

/-- Its Fourier series. -/
theorem dipole_eq : f.dipole r = ∑ q ∈ f.waves, (f q * (wave q r - 1)) • wave q := by
  simp [dipole, profile, mul_sub, sub_smul, mul_smul, -Complex.coe_smul]

/-- Its amplitude in any wave. -/
@[simp] theorem coeff_dipole : coeff q (f.dipole r) = f q * (wave q r - 1) := by
  simp [dipole, mul_sub, mul_comm (wave q r)]

/-- A dipole is real. -/
theorem dipole_real : IsSelfAdjoint (f.dipole r) := by simp [dipole, IsSelfAdjoint, ← map_star]

/-- The two ends of a dipole can only cancel, since the kick is positive. -/
theorem norm_dipole_sq_le : ‖ket (f.dipole r)‖ ^ 2 ≤ 2 * ∑ q ∈ f.waves, f q ^ 2 := calc
  _ ≤ ‖ket (shift r f.profile)‖ ^ 2 + ‖ket f.profile‖ ^ 2 := by
    rw [norm_ket_sq, norm_ket_sq, norm_ket_sq, ← Torus.integral_add]
    --> ⊢ ∫ (x : G), ‖(f.dipole r) x‖ ^ 2 ≤ ∫ (x : G), ‖((shift r) f.profile) x‖ ^ 2 + ‖f.profile x‖ ^ 2
    refine Torus.integral_mono fun x => ?_
    --> x : G  ⊢ ‖(f.dipole r) x‖ ^ 2 ≤ ‖((shift r) f.profile) x‖ ^ 2 + ‖f.profile x‖ ^ 2
    obtain ⟨s, ⟨hs, -⟩, left⟩ := f.exists_profile_eq (x + r)
    --> s : ℝ;  left : f.profile (x + r) = ↑s;  hs : 0 ≤ s
    obtain ⟨t, ⟨ht, -⟩, right⟩ := f.exists_profile_eq x
    --> t : ℝ;  right : f.profile x = ↑t;  ht : 0 ≤ t
    simp [dipole, left, right, ← Complex.ofReal_sub]
    --> ⊢ (s - t) ^ 2 ≤ s ^ 2 + t ^ 2
    nlinarith
  _ = _ := by
    rw [norm_shift, ← (hasSum_norm_sq K _).tsum_eq, tsum_eq_sum (s := f.waves) (by simp)]
    --> ⊢ ∑ b ∈ f.waves, ‖(coeff b) f.profile‖ ^ 2 + ∑ b ∈ f.waves, ‖(coeff b) f.profile‖ ^ 2 = 2 * ∑ q ∈ f.waves, f.spectrum q ^ 2
    simp [two_mul]

/-- A wave changes by at most 2 between two points. -/
theorem norm_wave_sub_one_le : ‖wave q r - 1‖ ≤ 2 := (norm_sub_le ..).trans (by norm_num)

/-- The power spectrum of the phase that the whole sea `A` gives to another particle. -/
noncomputable def power : ℝ := A.crescent q * f q ^ 2

/-- A power spectrum is nonnegative. -/
theorem power_nonneg : 0 ≤ f.power A q := mul_nonneg (A.crescent_nonneg q) (sq_nonneg _)

/-- The variance of the difference of the sea's phase, between two points that are `r` apart. -/
noncomputable def variance : ℝ := ∑ q ∈ f.waves, f.power A q * ‖wave q r - 1‖ ^ 2

/-- That variance is continuous in the separation. -/
@[fun_prop] theorem continuous_variance : Continuous (f.variance A) := by unfold variance; /-> ⊢ Continuous fun r => ∑ q ∈ f.waves, f.power A q * ‖(wave q) r - 1‖ ^ 2 -/ fun_prop

/-- It is at most four times the variance at a single point. -/
theorem variance_le : f.variance A r ≤ 4 * ∑ q ∈ f.waves, f.power A q := by
  rw [mul_sum]
  --> ⊢ f.variance A r ≤ ∑ i ∈ f.waves, 4 * f.power A i
  refine sum_le_sum fun q _ => ?_
  --> q : K;  x✝ : q ∈ f.waves  ⊢ f.power A q * ‖(wave q) r - 1‖ ^ 2 ≤ 4 * f.power A q
  have := f.power_nonneg A q
  --> this : 0 ≤ f.power A q
  grw [norm_wave_sub_one_le]
  --> ⊢ f.power A q * 2 ^ 2 ≤ 4 * f.power A q
  linarith

/-- Schur's test. A hole is spread over a Fermi wavelength, and so feels less than the kick's peak.
The vectors `x h` stand for the particle that goes with the hole `h`. -/
theorem hole_le {c : ℝ} (row : ∀ p, ∑ h, f (p - A.momentum h) ≤ c) (x y : ι → Hilbert G) :
    -(∑ h, ∑ j, ⟪ket (A.orbital j), ket (shift a (f.dipole r) * A.orbital h)⟫ * ⟪x h, y j⟫).re ≤
      c * ∑ h, (‖x h‖ ^ 2 + ‖y h‖ ^ 2) / 2 := by
  -- The sum is an integral over the torus, and Schur's test bounds that for each half of the
  -- dipole.
  let field (x : ι → Hilbert G) (t : G) := ∑ h, conj (A.orbital h t) • x h
  have form (W : C(G, ℂ)) (x y : ι → Hilbert G) :
      (∑ h, ∑ j, ⟪ket (A.orbital j), ket (W * A.orbital h)⟫ * ⟪x h, y j⟫).re =
      ∫ t, (W t * ⟪field x t, field y t⟫).re := by
    rw [Torus.integral_re]
    --> ⊢ … = (∫ (x_1 : G), W x_1 * ⟪field x x_1, field y x_1⟫).re
    congr 1
    --> ⊢ ∑ h, … = ∫ (x_1 : G), W x_1 * ⟪field x x_1, field y x_1⟫
    simp only [inner_ket, ← integral_mul_const]
    --> ⊢ ∑ x_1, ∑ x_2, ∫ (a : G), (starRingEnd ℂ) ((A.orbital x_2) a) * (W * A.orbital x_1) a * ⟪x x_1, y x_2⟫ = …
    rw [sum_comm, ← Fintype.sum_prod_type', ← Torus.integral_sum]
    --> ⊢ ∫ (x_1 : G), ∑ i, (starRingEnd ℂ) ((A.orbital i.1) x_1) * (W * A.orbital i.2) x_1 * ⟪x i.2, y i.1⟫ = …
    simp [field, Fintype.sum_prod_type, mul_sum, mul_assoc, mul_left_comm, mul_comm ⟪x _, _⟫]
  have schur (a x) :
      ∫ t, (shift a f.profile t * ⟪field x t, field x t⟫).re ≤ c * ∑ h, ‖x h‖ ^ 2 := calc
    _ ≤ ∑ h, ∑ j, (f (A.momentum h - A.momentum j) * ‖x h‖ ^ 2 +
        f (A.momentum j - A.momentum h) * ‖x j‖ ^ 2) / 2 := by
      grw [← form, Complex.re_le_norm]
      --> ⊢ ‖∑ h, ∑ j, ⟪ket (A.orbital j), ket ((shift a) f.profile * A.orbital h)⟫ * ⟪x h, x j⟫‖ ≤ …
      refine norm_sum_le_of_le _ fun h _ => norm_sum_le_of_le _ fun j _ => ?_
      --> h : ι;  x✝¹ : h ∈ univ;  j : ι;  x✝ : j ∈ univ
      --> ⊢ ‖⟪ket (A.orbital j), ket ((shift a) f.profile * A.orbital h)⟫ * ⟪x h, x j⟫‖ ≤ (f.spectrum (A.momentum h - A.momentum j) * ‖x h‖ ^ 2 + f.spectrum (A.momentum j - A.momentum h) * ‖x j‖ ^ 2) / 2
      grw [norm_mul, norm_inner_le_norm (x h), ← f.even, neg_sub]
      --> ⊢ ‖…‖ * (‖x h‖ * ‖x j‖) ≤ (… * ‖x h‖ ^ 2 + f.spectrum (A.momentum j - A.momentum h) * ‖x j‖ ^ 2) / 2
      simp [FermiSea.orbital, abs_of_nonneg, f.nonneg]
      --> ⊢ … * (‖x h‖ * ‖x j‖) ≤ (… * ‖x h‖ ^ 2 + f.spectrum (A.momentum j - A.momentum h) * ‖x j‖ ^ 2) / 2
      nlinarith [f.nonneg (A.momentum j - A.momentum h), sq_nonneg (‖x h‖ - ‖x j‖)]
    _ ≤ _ := by
      simp only [← sum_div, sum_add_distrib]
      --> ⊢ (∑ x_1, ∑ x_2, f.spectrum (A.momentum x_1 - A.momentum x_2) * ‖x x_1‖ ^ 2 + ∑ x_1, ∑ x_2, f.spectrum (A.momentum x_2 - A.momentum x_1) * ‖x x_2‖ ^ 2) / 2 ≤ c * ∑ h, ‖x h‖ ^ 2
      rw [sum_comm, add_self_div_two, sum_comm, mul_sum]
      --> ⊢ ∑ y, ∑ x_1, f.spectrum (A.momentum y - A.momentum x_1) * ‖x y‖ ^ 2 ≤ ∑ i, c * ‖x i‖ ^ 2
      exact sum_le_sum fun h _ => by grw [← sum_mul, row]
  -- Both halves are nonnegative, so polarisation gives the mixed term.
  have both := add_le_add (schur (a + r) (x - y)) (schur a (x + y))
  --> both : (∫ (t : G), (((shift (a + r)) f.profile) t * ⟪field (x - y) t, field (x - y) t⟫).re) + ∫ (t : G), (((shift a) f.profile) t * ⟪field (x + y) t, field (x + y) t⟫).re ≤ c * ∑ h, ‖(x - y) h‖ ^ 2 + c * ∑ h, ‖(x + y) h‖ ^ 2
  rw [← Torus.integral_add, ← mul_add, ← sum_add_distrib] at both
  --> both : ∫ (x_1 : G), (((shift (a + r)) f.profile) x_1 * ⟪field (x - y) x_1, field (x - y) x_1⟫).re + (((shift a) f.profile) x_1 * ⟪field (x + y) x_1, field (x + y) x_1⟫).re ≤ c * ∑ x_1, (‖(x - y) x_1‖ ^ 2 + ‖(x + y) x_1‖ ^ 2)
  refine le_trans ?_ ((div_le_div_of_nonneg_right both zero_le_four).trans_eq ?_)
  --> ⊢ … ≤ (∫ (x_1 : G), (((shift (a + r)) f.profile) x_1 * ⟪field (x - y) x_1, field (x - y) x_1⟫).re + (((shift a) f.profile) x_1 * ⟪field (x + y) x_1, field (x + y) x_1⟫).re) / 4
  · rw [form, ← integral_neg, ← integral_div]
    --> ⊢ ∫ (a_1 : G), -(((shift a) (f.dipole r)) a_1 * ⟪field x a_1, field y a_1⟫).re ≤ ∫ (a_1 : G), ((((shift (a + r)) f.profile) a_1 * ⟪field (x - y) a_1, field (x - y) a_1⟫).re + (((shift a) f.profile) a_1 * ⟪field (x + y) a_1, field (x + y) a_1⟫).re) / 4
    refine Torus.integral_mono fun t => ?_
    --> t : G
    --> ⊢ -(((shift a) (f.dipole r)) t * ⟪field x t, field y t⟫).re ≤ ((((shift (a + r)) f.profile) t * ⟪field (x - y) t, field (x - y) t⟫).re + (((shift a) f.profile) t * ⟪field (x + y) t, field (x + y) t⟫).re) / 4
    obtain ⟨u, ⟨hu, -⟩, left⟩ := f.exists_profile_eq (t + (a + r))
    --> u : ℝ;  left : f.profile (t + (a + r)) = ↑u;  hu : 0 ≤ u
    obtain ⟨v, ⟨hv, -⟩, right⟩ := f.exists_profile_eq (t + a)
    --> v : ℝ;  right : f.profile (t + a) = ↑v;  hv : 0 ≤ v
    rw [show field (x - y) t = field x t - field y t by simp [field, smul_sub],
      show field (x + y) t = field x t + field y t by simp [field, sum_add_distrib]]
    --> ⊢ … ≤ ((((shift (a + r)) f.profile) t * ⟪field x t - field y t, field x t - field y t⟫).re + (((shift a) f.profile) t * ⟪field x t + field y t, field x t + field y t⟫).re) / 4
    have := re_inner_eq_norm_add_mul_self_sub_norm_sub_mul_self_div_four (𝕜 := ℂ) (field x t)
      (field y t)
    --> this : RCLike.re ⟪field x t, field y t⟫ = (‖field x t + field y t‖ * ‖field x t + field y t‖ - ‖field x t - field y t‖ * ‖field x t - field y t‖) / 4
    simp only [inner_self_eq_norm_sq_to_K, RCLike.re_to_complex, ← sq] at this ⊢
    --> this : ⟪field x t, field y t⟫.re = (‖field x t + field y t‖ ^ 2 - ‖field x t - field y t‖ ^ 2) / 4
    --> ⊢ … ≤ ((((shift (a + r)) f.profile) t * ↑‖field x t - field y t‖ ^ 2).re + (((shift a) f.profile) t * ↑‖field x t + field y t‖ ^ 2).re) / 4
    simp [dipole, add_assoc, left, right, this, ← Complex.ofReal_pow]
    --> ⊢ -((u - v) * ((‖field x t + field y t‖ ^ 2 - ‖field x t - field y t‖ ^ 2) / 4)) ≤ (u * ‖field x t - field y t‖ ^ 2 + v * ‖field x t + field y t‖ ^ 2) / 4
    nlinarith [sq_nonneg ‖field x t + field y t‖, sq_nonneg ‖field x t - field y t‖]
  --> ⊢ (c * ∑ x_1, (‖(x - y) x_1‖ ^ 2 + ‖(x + y) x_1‖ ^ 2)) / 4 = c * ∑ h, (‖x h‖ ^ 2 + ‖y h‖ ^ 2) / 2
  · rw [mul_div_assoc, sum_div]
    --> ⊢ c * ∑ i, (‖(x - y) i‖ ^ 2 + ‖(x + y) i‖ ^ 2) / 4 = c * ∑ h, (‖x h‖ ^ 2 + ‖y h‖ ^ 2) / 2
    congr 2 with h
    --> h : ι  ⊢ (‖(x - y) h‖ ^ 2 + ‖(x + y) h‖ ^ 2) / 4 = (‖x h‖ ^ 2 + ‖y h‖ ^ 2) / 2
    simp only [Pi.add_apply, Pi.sub_apply]
    --> ⊢ (‖x h - y h‖ ^ 2 + ‖x h + y h‖ ^ 2) / 4 = (‖x h‖ ^ 2 + ‖y h‖ ^ 2) / 2
    linarith [parallelogram_law_with_norm ℂ (x h) (y h)]

variable [DecidableEq ι]

/-- The variance of any pulse whose amplitudes are `c q` times as large as the kick's. -/
theorem norm_ripple_sq {W : C(G, ℂ)} {c : K → ℝ} (h : ∀ q, ‖coeff q W‖ = |f q| * c q) :
    ‖ket (A.ripple W)‖ ^ 2 = ∑ q ∈ f.waves, f.power A q * c q ^ 2 := by
  rw [← (A.hasSum_ripple W).tsum_eq, tsum_eq_sum (s := f.waves) (by simp +contextual [h])]
  --> ⊢ ∑ b ∈ f.waves, A.crescent b * ‖(coeff b) W‖ ^ 2 = ∑ q ∈ f.waves, f.power A q * c q ^ 2
  simp [h, power, mul_pow, mul_assoc]

/-- So `variance` really is that of a dipole's pulse. -/
theorem norm_ripple_dipole_sq : ‖ket (A.ripple (f.dipole r))‖ ^ 2 = f.variance A r :=
  f.norm_ripple_sq A (by simp)

/-- Every dipole is gentle. -/
theorem isGentle {c ε : ℝ} (pos : 0 < c) (row : ∀ p, ∑ h, f (p - A.momentum h) ≤ c) (hε : 0 ≤ ε)
    (le : 12 * ∑ q ∈ f.waves, f.power A q + (∑ q ∈ f.waves, f q + c) ^ 2 ≤ ε ^ 2) :
    A.IsGentle (shift a (f.dipole r)) ε := by
  have real := (f.dipole_real r).map (shift a)
  --> real : IsSelfAdjoint ((shift a) (f.dipole r))
  refine ⟨real, by simp, hε, fun V => le_of_sq_le_sq ?_ (by positivity)⟩
  --> V : C(G, ℂ)  ⊢ ‖ket (total ((shift a) (f.dipole r)) * A.ripple V)‖ ^ 2 ≤ (ε * ‖ket (A.ripple V)‖) ^ 2
  set top := ∑ q ∈ f.waves, f q
  have : 0 ≤ top := sum_nonneg fun q _ => f.nonneg q
  let y (h) := ket (outside A.orbital (V * A.orbital h))
  let z (h) := ket (scatter A.orbital (V * A.orbital ·) (shift a (f.dipole r)) h)
  -- The particle feels at most the kick's peak, and the hole at most `c`.
  have particle (g) : ‖ket (shift a (f.dipole r) * g)‖ ≤ top * ‖ket g‖ :=
    norm_ket_le this fun t => (norm_mul ..).trans_le <| by
      --> g : C(G, ℂ);  t : G  ⊢ ‖((shift a) (f.dipole r)) t‖ * ‖g t‖ ≤ top * ‖g t‖
      obtain ⟨u, hu, left⟩ := f.exists_profile_eq (t + a + r)
      --> u : ℝ;  hu : u ∈ Set.Icc 0 (∑ q ∈ f.waves, f.spectrum q);  left : f.profile (t + a + r) = ↑u
      obtain ⟨v, hv, right⟩ := f.exists_profile_eq (t + a)
      --> v : ℝ;  hv : v ∈ Set.Icc 0 (∑ q ∈ f.waves, f.spectrum q);  right : f.profile (t + a) = ↑v
      gcongr
      --> ⊢ ‖((shift a) (f.dipole r)) t‖ ≤ top
      simpa [dipole, left, right, ← Complex.ofReal_sub] using
        abs_sub_le_of_nonneg_of_le hu.1 hu.2 hv.1 hv.2
  have form (x : ι → Hilbert G) :
      (∑ h, ⟪x h, z h⟫).re ≤ (top + c) * ∑ h, (‖x h‖ ^ 2 + ‖y h‖ ^ 2) / 2 := by
    simp only [z, scatter, map_sub, map_sum, map_smul, inner_sub_right, inner_sum, inner_smul_right]
    --> ⊢ (∑ x_1, (⟪x x_1, ket ((shift a) (f.dipole r) * (outside A.orbital) (V * A.orbital x_1))⟫ - ∑ x_2, ⟪ket (A.orbital x_2), ket ((shift a) (f.dipole r) * A.orbital x_1)⟫ * ⟪x x_1, ket ((outside A.orbital) (V * A.orbital x_2))⟫)).re ≤ …
    grw [sum_sub_distrib, Complex.sub_re, sub_eq_add_neg, f.hole_le A a r row x y, add_mul,
      add_le_add_iff_right, Complex.re_le_norm, mul_sum]
    --> ⊢ ‖∑ x_1, …‖ ≤ ∑ i, top * ((‖x i‖ ^ 2 + ‖y i‖ ^ 2) / 2)
    refine norm_sum_le_of_le _ fun h _ => ?_
    --> h : ι;  x✝ : h ∈ univ
    --> ⊢ ‖⟪x h, ket ((shift a) (f.dipole r) * (outside A.orbital) (V * A.orbital h))⟫‖ ≤ top * ((‖x h‖ ^ 2 + ‖y h‖ ^ 2) / 2)
    grw [norm_inner_le_norm, particle]
    --> ⊢ ‖x h‖ * (top * ‖ket ((outside A.orbital) (V * A.orbital h))‖) ≤ top * ((‖x h‖ ^ 2 + ‖y h‖ ^ 2) / 2)
    nlinarith [sq_nonneg (‖x h‖ - ‖y h‖)]
  have scattered : ∑ h, ‖z h‖ ^ 2 ≤ (top + c) ^ 2 * ‖ket (A.ripple V)‖ ^ 2 := by
    have pos : 0 < top + c := by positivity
    generalize top + c = b at *
    --> b : ℝ;  le : 12 * ∑ q ∈ f.waves, f.power A q + b ^ 2 ≤ ε ^ 2
    --> form : ∀ (x : ι → Hilbert G), (∑ h, ⟪x h, z h⟫).re ≤ b * ∑ h, (‖x h‖ ^ 2 + ‖y h‖ ^ 2) / 2
    --> pos : 0 < b  ⊢ ∑ h, ‖z h‖ ^ 2 ≤ b ^ 2 * ‖ket (A.ripple V)‖ ^ 2
    have := form fun h => (b⁻¹ : ℝ) • z h
    --> this : (∑ h, ⟪b⁻¹ • z h, z h⟫).re ≤ b * ∑ h, (‖b⁻¹ • z h‖ ^ 2 + ‖y h‖ ^ 2) / 2
    simp [norm_smul, mul_pow, ← sum_div, sum_add_distrib, ← mul_sum, y, ← A.norm_ripple_sq,
      ← Complex.ofReal_pow] at this
    --> this : b⁻¹ * ∑ x, ‖z x‖ ^ 2 ≤ b * (((b ^ 2)⁻¹ * ∑ i, ‖z i‖ ^ 2 + ‖ket (A.ripple V)‖ ^ 2) / 2)
    field_simp at this
    --> this : (∑ x, ‖z x‖ ^ 2) * 2 ≤ ∑ x, ‖z x‖ ^ 2 + b ^ 2 * ‖ket (A.ripple V)‖ ^ 2
    linarith
  grw [A.norm_total_mul_ripple_sq_le V (by simp) real]
  --> ⊢ 3 * ‖ket (A.ripple ((shift a) (f.dipole r)))‖ ^ 2 * ‖ket (A.ripple V)‖ ^ 2 + ∑ h, ‖ket (A.scattered V ((shift a) (f.dipole r)) h)‖ ^ 2 ≤ (ε * ‖ket (A.ripple V)‖) ^ 2
  unfold FermiSea.scattered
  --> ⊢ … + ∑ h, ‖ket ((outside A.orbital) (scatter A.orbital (fun x => V * A.orbital x) ((shift a) (f.dipole r)) h))‖ ^ 2 ≤ (ε * ‖ket (A.ripple V)‖) ^ 2
  grw [sum_le_sum fun h _ => pow_le_pow_left₀ (norm_nonneg _) (A.orthonormal.norm_outside_le _) 2,
    scattered, f.norm_ripple_sq A (c := (‖wave · r - 1‖)) (by simp), ← variance, variance_le,
    mul_pow, ← le]
  --> ⊢ 3 * (4 * ∑ q ∈ f.waves, f.power A q) * ‖ket (A.ripple V)‖ ^ 2 + (top + c) ^ 2 * ‖ket (A.ripple V)‖ ^ 2 ≤ (12 * ∑ q ∈ f.waves, f.power A q + (top + c) ^ 2) * ‖ket (A.ripple V)‖ ^ 2
  linarith

end Kick

end Jellium.Liquid

end Liquid.Kick

section Liquid.Remainders

/-! # The two remainders

We can't calculate the terms of high order in the kick, at any one wave vector. They come in two
kinds. The *echo* is the part of the third order and beyond that follows the density wave of the
other spin. The *leak* is all of the second order and beyond, whether it follows that or not. But
we bound the sum of each over all wave vectors, by one explicit fourth moment. -/

open MeasureTheory Finset Function ComplexConjugate
open scoped ComplexInnerProductSpace Pointwise

namespace Jellium.Liquid.Kick

variable {G K ι κ : Type} [Torus G] [AddCommGroup K] [Momenta K G] [Fintype ι] [Fintype κ]
  (f : Kick K) (A : FermiSea ι K) (B : FermiSea κ K) (k : K)

/-! ## The fourth moment -/

/-- What two independent pairs of the total momentum `k` add to the fourth moment, but for a
factor of 3. -/
noncomputable def twoPairs : ℝ :=
  ∑ q ∈ f.waves, f.power A q * f.power A (k - q) * allDetours B.crescent q (k - q)

/-- A bound on the amplitude of one pair that gets the momentum `k` in two steps. -/
noncomputable def onePair : ℝ :=
  ∑ q ∈ f.waves, f q * f (k - q) * √(detour A.crescent q (k - q) * allDetours B.crescent q (k - q))

/-- Our bound on the fourth moment of the phase, summed over the exchange hole. -/
noncomputable def fourth : ℝ := ∑' k, (3 * f.twoPairs A B k + f.onePair A B k ^ 2)

/-- The square of the variance, resolved by total momentum. -/
theorem hasSum_twoPairs : HasSum (f.twoPairs A B) (B.overHole fun r => f.variance A r ^ 2) := by
  simp only [variance, sq (∑ _ ∈ _, _), sum_mul_sum, mul_mul_mul_comm _ (‖_‖ ^ 2), ← mul_pow,
    ← norm_mul]
  --> ⊢ HasSum (f.twoPairs A B) (B.overHole fun r => ∑ x ∈ f.waves, ∑ x_1 ∈ f.waves, f.power A x * f.power A x_1 * ‖((wave x) r - 1) * ((wave x_1) r - 1)‖ ^ 2)
  rw [B.overHole_sum]
  --> ⊢ HasSum (f.twoPairs A B) (∑ i ∈ f.waves, B.overHole fun r => ∑ x ∈ f.waves, f.power A i * f.power A x * ‖((wave i) r - 1) * ((wave x) r - 1)‖ ^ 2)
  refine hasSum_sum fun q _ => (Equiv.addRight q).hasSum_iff.1 ?_
  --> q : K;  x✝ : q ∈ f.waves
  --> ⊢ HasSum ((fun b => f.power A q * f.power A (b - q) * allDetours B.crescent q (b - q)) ∘ ⇑(Equiv.addRight q)) (B.overHole fun r => ∑ x ∈ f.waves, f.power A q * f.power A x * ‖((wave q) r - 1) * ((wave x) r - 1)‖ ^ 2)
  rw [B.overHole_sum]
  --> ⊢ HasSum … (∑ i ∈ f.waves, B.overHole fun r => f.power A q * f.power A i * ‖((wave q) r - 1) * ((wave i) r - 1)‖ ^ 2)
  simp only [B.overHole_const_mul, B.overHole_two, comp_def, Equiv.coe_addRight,
    add_sub_cancel_right]
  --> ⊢ HasSum (fun x => f.power A q * f.power A x * allDetours B.crescent q x) (∑ x ∈ f.waves, f.power A q * f.power A x * allDetours B.crescent q x)
  exact hasSum_sum_of_ne_finset_zero (by simp +contextual [power])

/-- The weight with which a dipole that acts twice leaves one pair of the momentum `k`. -/
noncomputable def scatteredWeight (r : G) : ℝ := ∑ h, ‖∑ q ∈ f.waves,
  (f q * f (k - q) * A.twoSteps q (k - q) h : ℝ) * ((wave q r - 1) * (wave (k - q) r - 1))‖ ^ 2

/-- The inner sum there is the amplitude of the pair with the hole `h`. -/
theorem coeff_scattered (r : G) (h : ι) :
    coeff (A.momentum h + k) (A.scattered (f.dipole r) (f.dipole r) h) = ∑ q ∈ f.waves,
      (f q * f (k - q) * A.twoSteps q (k - q) h : ℝ) * ((wave q r - 1) * (wave (k - q) r - 1)) :=
  (A.coeff_scattered _ _ _ (f.dipole_eq r) h).trans (sum_congr rfl fun q _ => by simp; /-> ⊢ ↑(f.spectrum q) * ((wave q) r - 1) * (↑(f.spectrum (k - q)) * ((wave (k - q)) r - 1)) * ↑(A.twoSteps q (k - q) h) = ↑(f.spectrum q) * ↑(f.spectrum (k - q)) * ↑(A.twoSteps q (k - q) h) * (((wave q) r - 1) * ((wave (k - q)) r - 1)) -/ ring)

/-- Minkowski's inequality, for the sum over the first of two steps. -/
theorem overHole_scatteredWeight_le : B.overHole (f.scatteredWeight A k) +
    B.overHole (f.scatteredWeight A (-k)) ≤ 2 * f.onePair A B k ^ 2 := by
  have := B.overHole_sum_sq_le f.waves
    (fun q => (f q * f (k - q)) • Sum.elim (A.twoSteps q (k - q)) (A.twoSteps (-q) (-(k - q))))
    fun q => (wave q - 1) * (wave (k - q) - 1)
  --> this : (∑ h, B.overHole fun r => ‖∑ q ∈ f.waves, ↑(((f.spectrum q * f.spectrum (k - q)) • Sum.elim (A.twoSteps q (k - q)) (A.twoSteps (-q) (-(k - q)))) h) * ((wave q - 1) * (wave (k - q) - 1)) r‖ ^ 2) ≤ (∑ q ∈ f.waves, √((∑ h, ((f.spectrum q * f.spectrum (k - q)) • Sum.elim (A.twoSteps q (k - q)) (A.twoSteps (-q) (-(k - q)))) h ^ 2) * B.overHole fun r => ‖((wave q - 1) * (wave (k - q) - 1)) r‖ ^ 2)) ^ 2
  refine le_of_eq_of_le ?_ (this.trans ?_)
  --> ⊢ … = ∑ h, B.overHole fun r => ‖∑ q ∈ f.waves, ↑(((f.spectrum q * f.spectrum (k - q)) • Sum.elim (A.twoSteps q (k - q)) (A.twoSteps (-q) (-(k - q)))) h) * ((wave q - 1) * (wave (k - q) - 1)) r‖ ^ 2
  · unfold scatteredWeight
    --> ⊢ ((B.overHole fun r => ∑ h, ‖∑ q ∈ f.waves, ↑(f.spectrum q * f.spectrum (k - q) * A.twoSteps q (k - q) h) * (((wave q) r - 1) * ((wave (k - q)) r - 1))‖ ^ 2) + B.overHole fun r => ∑ h, ‖∑ q ∈ f.waves, ↑(f.spectrum q * f.spectrum (-k - q) * A.twoSteps q (-k - q) h) * (((wave q) r - 1) * ((wave (-k - q)) r - 1))‖ ^ 2) = …
    rw [Fintype.sum_sum_type, B.overHole_sum, B.overHole_sum]
    congr! 5 with h _ r
    --> x✝¹ : ι;  a✝ : x✝¹ ∈ univ;  x✝ : G
    --> ⊢ ‖∑ q ∈ f.waves, ↑(f.spectrum q * f.spectrum (-k - q) * A.twoSteps q (-k - q) x✝¹) * (((wave q) x✝ - 1) * ((wave (-k - q)) x✝ - 1))‖ = ‖∑ q ∈ f.waves, ↑(… (Sum.inr x✝¹)) * ((wave q - 1) * (wave (k - q) - 1)) x✝‖
    rw [← f.sum_neg, ← Complex.norm_conj]
    --> ⊢ ‖(starRingEnd ℂ) (∑ q ∈ f.waves, ↑(f.spectrum (-q) * f.spectrum (-k - -q) * A.twoSteps (-q) (-k - -q) x✝¹) * (((wave (-q)) x✝ - 1) * ((wave (-k - -q)) x✝ - 1)))‖ = …
    simp [← neg_sub', wave_neg, -neg_sub, -sub_neg_eq_add]
  --> ⊢ (∑ q ∈ f.waves, √((∑ h, ((f.spectrum q * f.spectrum (k - q)) • Sum.elim (A.twoSteps q (k - q)) (A.twoSteps (-q) (-(k - q)))) h ^ 2) * B.overHole fun r => ‖((wave q - 1) * (wave (k - q) - 1)) r‖ ^ 2)) ^ 2 ≤ 2 * f.onePair A B k ^ 2
  rw [← Real.sq_sqrt zero_le_two, ← mul_pow, onePair, mul_sum]
  --> ⊢ … ≤ (∑ i ∈ f.waves, √2 * (f.spectrum i * f.spectrum (k - i) * √(detour A.crescent i (k - i) * allDetours B.crescent i (k - i)))) ^ 2
  gcongr with q
  --> q : K;  a✝ : q ∈ f.waves
  --> ⊢ … ≤ √2 * (f.spectrum q * f.spectrum (k - q) * √(detour A.crescent q (k - q) * allDetours B.crescent q (k - q)))
  have pos : 0 ≤ allDetours B.crescent q (k - q) :=
    B.overHole_two .. ▸ B.overHole_nonneg fun _ => sq_nonneg _
  erw [B.overHole_two]
  --> ⊢ √(… * allDetours B.crescent q (k - q)) ≤ …
  simp only [Pi.smul_apply, smul_eq_mul, mul_pow (_ * _), ← mul_sum, Fintype.sum_sum_type,
    Sum.elim_inl, Sum.elim_inr]
  --> ⊢ √((f.spectrum q * f.spectrum (k - q)) ^ 2 * (∑ a₁, A.twoSteps q (k - q) a₁ ^ 2 + ∑ a₂, A.twoSteps (-q) (-(k - q)) a₂ ^ 2) * allDetours B.crescent q (k - q)) ≤ …
  grw [A.sum_twoSteps_sq_le, mul_assoc, Real.sqrt_mul (sq_nonneg _),
    Real.sqrt_sq (mul_nonneg (f.nonneg _) (f.nonneg _)), mul_assoc 2, Real.sqrt_mul zero_le_two,
    mul_left_comm]

variable [DecidableEq ι]

/-- **The fourth moment of the phase**, averaged over the exchange hole. -/
theorem overHole_fourth_le :
    B.overHole (fun r => ‖ket (total (f.dipole r) * A.ripple (f.dipole r))‖ ^ 2) ≤
      f.fourth A B := by
  classical
  have far (k) (out : k ∉ f.waves + f.waves) (q) : f q * f (k - q) = 0 := by
    contrapose! out
    --> out : f.spectrum q * f.spectrum (k - q) ≠ 0  ⊢ k ∈ f.waves + f.waves
    exact mem_add.2 ⟨q, by simp_all, k - q, by simp_all, by simp⟩
  have cont (k) : Continuous (f.scatteredWeight A k) := by unfold scatteredWeight; /-> ⊢ Continuous fun r => ∑ h, ‖∑ q ∈ f.waves, ↑(f.spectrum q * f.spectrum (k - q) * A.twoSteps q (k - q) h) * (((wave q) r - 1) * ((wave (k - q)) r - 1))‖ ^ 2 -/ fun_prop
  have each (r) : ‖ket (total (f.dipole r) * A.ripple (f.dipole r))‖ ^ 2 ≤
      3 * f.variance A r ^ 2 + ∑ k ∈ f.waves + f.waves, f.scatteredWeight A k r := by
    grw [A.norm_total_mul_ripple_sq_le _ (by simp) (f.dipole_real r), norm_ripple_dipole_sq,
      mul_assoc, ← sq, ← (A.hasSum_transfer _).tsum_eq]
    --> ⊢ 3 * f.variance A r ^ 2 + ∑' (b : K), ∑ h, ‖(coeff (A.momentum h + b)) (A.scattered (f.dipole r) (f.dipole r) h)‖ ^ 2 ≤ …
    simp only [f.coeff_scattered, scatteredWeight]
    --> ⊢ 3 * f.variance A r ^ 2 + ∑' (b : K), ∑ x, ‖∑ q ∈ f.waves, ↑(f.spectrum q * f.spectrum (b - q) * A.twoSteps q (b - q) x) * (((wave q) r - 1) * ((wave (b - q)) r - 1))‖ ^ 2 ≤ 3 * f.variance A r ^ 2 + ∑ b ∈ f.waves + f.waves, ∑ x, ‖∑ q ∈ f.waves, ↑(f.spectrum q * f.spectrum (b - q) * A.twoSteps q (b - q) x) * (((wave q) r - 1) * ((wave (b - q)) r - 1))‖ ^ 2
    rw [tsum_eq_sum fun k out => by simp [far k out]]
  have mirror : -(f.waves + f.waves) = f.waves + f.waves := by
    simp [show -f.waves = f.waves by ext; /-> a✝ : K  ⊢ a✝ ∈ -f.waves ↔ a✝ ∈ f.waves -/ simp]
  have both := sum_le_sum (s := f.waves + f.waves) fun k _ => f.overHole_scatteredWeight_le A B k
  --> both : ∑ i ∈ f.waves + f.waves, (B.overHole (f.scatteredWeight A i) + B.overHole (f.scatteredWeight A (-i))) ≤ ∑ i ∈ f.waves + f.waves, 2 * f.onePair A B i ^ 2
  rw [sum_add_distrib, ← sum_neg_index _ fun k => B.overHole (f.scatteredWeight A k), mirror,
    ← mul_sum] at both
  --> both : ∑ x ∈ f.waves + f.waves, B.overHole (f.scatteredWeight A x) + ∑ i ∈ f.waves + f.waves, B.overHole (f.scatteredWeight A i) ≤ 2 * ∑ i ∈ f.waves + f.waves, f.onePair A B i ^ 2
  grw [B.overHole_mono each, B.overHole_add, B.overHole_const_mul, B.overHole_sum, fourth,
    (((f.hasSum_twoPairs A B).mul_left 3).add (hasSum_sum_of_ne_finset_zero
      (f := (f.onePair A B · ^ 2)) fun k out => by simp [onePair, far k out])).tsum_eq]
  --> ⊢ (3 * B.overHole fun r => f.variance A r ^ 2) + ∑ i ∈ f.waves + f.waves, B.overHole (f.scatteredWeight A i) ≤ (3 * B.overHole fun r => f.variance A r ^ 2) + ∑ b ∈ ?m.1058, f.onePair A B b ^ 2
  linarith

/-! ## The echo -/

/-- The weight of the density wave `k` in the remainder of the third order. -/
noncomputable def echo : ℝ := B.overHole fun r => A.share k (rest 3 (total (f.dipole r)))

/-- The echo is nonnegative. -/
theorem echo_nonneg : 0 ≤ f.echo A B k := B.overHole_nonneg fun _ => A.share_nonneg ..

/-- A share is continuous in the observable, so we can integrate it over the hole. -/
@[fun_prop] theorem continuous_share : Continuous (A.share k) := by unfold FermiSea.share; /-> ⊢ Continuous fun F => ‖⟪ket (A.ripple (wave k)), ket (F * A.state)⟫‖ ^ 2 / A.crescent k -/ fun_prop

variable {ε : ℝ} (s : Finset K)

/-- The total echo. -/
theorem sum_echo_le (gentle : ∀ r, A.IsGentle (f.dipole r) ε) :
    ∑ k ∈ s, f.echo A B k ≤ (ε / 6) ^ 2 * f.fourth A B := by
  unfold echo
  --> ⊢ (∑ k ∈ s, B.overHole fun r => A.share k (rest 3 (total (f.dipole r)))) ≤ (ε / 6) ^ 2 * f.fourth A B
  grw [← overHole_fourth_le, ← B.overHole_const_mul, ← B.overHole_sum]
  --> ⊢ (B.overHole fun r => ∑ i ∈ s, A.share i (rest 3 (total (f.dipole r)))) ≤ B.overHole fun r => (ε / 6) ^ 2 * ‖ket (total (f.dipole r) * A.ripple (f.dipole r))‖ ^ 2
  exact B.overHole_mono fun r => ((gentle r).sum_share_le s).trans_eq (mul_pow ..)

/-- Short waves have little echo. For a small shift `a`, this bounds its second moment. -/
theorem sum_mul_echo_le {a : G} (gentle : ∀ r, A.IsGentle (f.dipole r) ε)
    (moved : ∀ r, A.IsGentle (shift a (f.dipole r)) ε) :
    ∑ k ∈ s, f.echo A B k * ‖wave k a - 1‖ ^ 2 ≤
      ∑ q ∈ f.waves, ε ^ 4 / 2 * (f.power A q * B.crescent q) * ‖wave q a - 1‖ ^ 2 := by
  have each (r) : ∑ k ∈ s, ‖wave k a - 1‖ ^ 2 * A.share k (rest 3 (total (f.dipole r))) ≤
      ∑ q ∈ f.waves, ε ^ 4 / 4 * f.power A q * ‖wave q a - 1‖ ^ 2 * ‖wave q r - 1‖ ^ 2 := by
    grw [(gentle r).sum_mul_share_le (moved r), mul_pow, f.norm_ripple_sq A
      (c := fun q => ‖wave q a - 1‖ * ‖wave q r - 1‖) fun q => by simp [← sub_one_mul]; /-> q : K  ⊢ ‖(wave q) a - 1‖ * (|f.spectrum q| * ‖(wave q) r - 1‖) = |f.spectrum q| * (‖(wave q) a - 1‖ * ‖(wave q) r - 1‖) -/ ring,
      mul_sum]
    --> ⊢ ∑ i ∈ f.waves, (ε ^ 2 / 2) ^ 2 * (f.power A i * (‖(wave i) a - 1‖ * ‖(wave i) r - 1‖) ^ 2) ≤ …
    exact sum_le_sum fun _ _ => by linarith
  have := B.overHole_mono each
  --> this : (B.overHole fun r => ∑ k ∈ s, ‖(wave k) a - 1‖ ^ 2 * A.share k (rest 3 (total (f.dipole r)))) ≤ B.overHole fun r => ∑ q ∈ f.waves, ε ^ 4 / 4 * f.power A q * ‖(wave q) a - 1‖ ^ 2 * ‖(wave q) r - 1‖ ^ 2
  rw [B.overHole_sum, B.overHole_sum] at this
  --> this : (∑ i ∈ s, B.overHole fun r => ‖(wave i) a - 1‖ ^ 2 * A.share i (rest 3 (total (f.dipole r)))) ≤ ∑ i ∈ f.waves, B.overHole fun r => ε ^ 4 / 4 * f.power A i * ‖(wave i) a - 1‖ ^ 2 * ‖(wave i) r - 1‖ ^ 2
  simp only [B.overHole_const_mul, B.overHole_one, ← echo.eq_1] at this
  --> this : ∑ x ∈ s, ‖(wave x) a - 1‖ ^ 2 * f.echo A B x ≤ ∑ x ∈ f.waves, ε ^ 4 / 4 * f.power A x * ‖(wave x) a - 1‖ ^ 2 * (2 * B.crescent x)
  convert this using 2 <;> ring

/-! ## The leak -/

/-- The weight of the momentum `k` in the remainder of the second order. -/
noncomputable def leak : ℝ :=
  B.overHole fun r => ‖ket (component k (rest 2 (total (f.dipole r))) * A.state)‖ ^ 2

/-- The leak is nonnegative. -/
theorem leak_nonneg : 0 ≤ f.leak A B k := B.overHole_nonneg fun _ => sq_nonneg _

/-- The total leak. -/
theorem sum_leak_le : ∑ k ∈ s, f.leak A B k ≤ 4⁻¹ * f.fourth A B := by
  unfold leak
  --> ⊢ (∑ k ∈ s, B.overHole fun r => ‖ket ((component k) (rest 2 (total (f.dipole r))) * A.state)‖ ^ 2) ≤ 4⁻¹ * f.fourth A B
  grw [← overHole_fourth_le, ← B.overHole_const_mul, ← B.overHole_sum]
  --> ⊢ (B.overHole fun r => ∑ i ∈ s, ‖ket ((component i) (rest 2 (total (f.dipole r))) * A.state)‖ ^ 2) ≤ B.overHole fun r => 4⁻¹ * ‖ket (total (f.dipole r) * A.ripple (f.dipole r))‖ ^ 2
  refine B.overHole_mono fun r => ?_
  --> r : G
  --> ⊢ ∑ i ∈ s, ‖ket ((component i) (rest 2 (total (f.dipole r))) * A.state)‖ ^ 2 ≤ 4⁻¹ * ‖ket (total (f.dipole r) * A.ripple (f.dipole r))‖ ^ 2
  grw [A.sum_component_le, A.norm_rest_two_le (f.dipole_real r) (by simp)]
  --> ⊢ (2⁻¹ * …) ^ 2 ≤ 4⁻¹ * ‖ket (total (f.dipole r) * A.ripple (f.dipole r))‖ ^ 2
  linarith

/-- The leak into any one wave has a ceiling. -/
theorem leak_le {σ μ τ : ℝ} (ne : k ≠ 0) (hσ : 4 * ∑ q ∈ f.waves, f.power A q ≤ σ) (weak : σ < 1)
    (hμ : 3 * ∑ q ∈ f.waves, f q ^ 2 ≤ μ)
    (top : ∀ q, A.crescent q * (μ + 2 * f q) ^ 2 ≤ τ * (1 - σ)) :
    f.leak A B k ≤ 2 * τ * ∑ q ∈ f.waves, f.power A q * B.crescent q +
      A.crescent k * (μ + σ * f k) ^ 2 * Fintype.card κ := by
  have hτ : 0 ≤ τ := nonneg_of_mul_nonneg_left (by simpa using top 0) (sub_pos.2 weak)
  refine (B.overHole_mono (F := fun r => τ * f.variance A r + A.crescent k * (μ + σ * f k) ^ 2)
    fun r => ?_).trans_eq ?_
  --> r : G  ⊢ ‖ket ((component k) (rest 2 (total (f.dipole r))) * A.state)‖ ^ 2 ≤ τ * f.variance A r + …
  · have wide : ‖ket (A.ripple (f.dipole r))‖ ^ 2 ≤ σ := by
      grw [norm_ripple_dipole_sq, variance_le, hσ]
    have size : 3 / 2 * ‖ket (f.dipole r)‖ ^ 2 ≤ μ := by linarith [f.norm_dipole_sq_le r]
    have each (q) : ‖coeff q (f.dipole r)‖ ≤ 2 * f q := by
      grw [coeff_dipole, norm_mul, norm_wave_sub_one_le, Complex.norm_of_nonneg (f.nonneg q),
        mul_comm]
    grw [A.norm_component_sq_le (τ := τ) k (f.dipole_real r) (by simp) ne (wide.trans_lt weak)
      fun q => le_trans (by gcongr; exacts [A.crescent_nonneg q, each q]) ((top q).trans
        (by gcongr)), ← norm_ripple_dipole_sq]
    --> ⊢ τ * ‖ket (A.ripple (f.dipole r))‖ ^ 2 + A.crescent k * (3 / 2 * ‖ket (f.dipole r)‖ ^ 2 + ‖ket (A.ripple (f.dipole r))‖ ^ 2 / 2 * ‖(coeff k) (f.dipole r)‖) ^ 2 ≤ τ * ‖ket (A.ripple (f.dipole r))‖ ^ 2 + …
    gcongr _ + _ * (?_ + ?_) ^ 2
    --> ⊢ 0 ≤ A.crescent k
    · exact A.crescent_nonneg k
    --> ⊢ ‖ket (A.ripple (f.dipole r))‖ ^ 2 / 2 * ‖(coeff k) (f.dipole r)‖ ≤ σ * f.spectrum k
    · grw [each]
      --> ⊢ ‖ket (A.ripple (f.dipole r))‖ ^ 2 / 2 * (2 * f.spectrum k) ≤ σ * f.spectrum k
      nlinarith [f.nonneg k]
  --> ⊢ (B.overHole fun r => τ * f.variance A r + …) = 2 * τ * ∑ q ∈ f.waves, f.power A q * B.crescent q + A.crescent k * (μ + σ * f.spectrum k) ^ 2 * ↑(Fintype.card κ)
  · rw [B.overHole_add, B.overHole_const, B.overHole_const_mul, funext (variance.eq_1 f A),
      B.overHole_sum]
    --> ⊢ (τ * ∑ i ∈ f.waves, B.overHole fun x => f.power A i * ‖(wave i) x - 1‖ ^ 2) + … = 2 * τ * ∑ q ∈ f.waves, f.power A q * B.crescent q + A.crescent k * (μ + σ * f.spectrum k) ^ 2 * ↑(Fintype.card κ)
    simp only [B.overHole_const_mul, B.overHole_one, mul_left_comm _ (2 : ℝ), ← mul_sum, mul_assoc]

end Jellium.Liquid.Kick

end Liquid.Remainders

section Liquid.Turn

/-! # The turn

A kick changes only phases, and so leaves the density as it was. To make the phases visible we use
Zernike's trick of phase contrast: we *turn* the phase of every wave in the sea by an angle `θ`, and
leave the others alone. That is unitary, and costs no kinetic energy.

After the turn, the density depends linearly on the earlier density matrix at all separations `r`.
We call that linear map the *contrast*. -/

open MeasureTheory Finset Function ComplexConjugate
open Complex (I)
open scoped ComplexInnerProductSpace

namespace Jellium.Liquid

variable {G K κ : Type} [Torus G] [AddCommGroup K] [Momenta K G] [Fintype κ] (φ ψ : C(G, ℂ))
  (k p q : K)

/-- The correlation of two functions, as a function of their separation. -/
noncomputable def cross : C(G, ℂ) := ⟨fun r => ⟪ket (shift (-r) φ), ket ψ⟫, by fun_prop⟩

/-- The correlation, as an integral. -/
theorem cross_apply (r : G) : cross φ ψ r = ∫ y, conj (φ (y - r)) * ψ y := by
  simp [cross, inner_ket, sub_eq_add_neg]

/-- It is continuous in both functions. -/
@[fun_prop]
theorem continuous_cross {X : Type} [TopologicalSpace X] {φ ψ : X → C(G, ℂ)} (hφ : Continuous φ)
    (hψ : Continuous ψ) : Continuous fun t => cross (φ t) (ψ t) :=
  ContinuousMap.continuous_of_continuous_uncurry _ (by dsimp [cross]; /-> ⊢ Continuous (uncurry fun x y => ⟪ket ((shift (-y)) (φ x)), ket (ψ x)⟫) -/ fun_prop)

/-- The convolution theorem. -/
@[simp] theorem coeff_cross : coeff p (cross φ ψ) = conj (coeff p φ) * coeff p ψ := by
  simp only [coeff_eq, cross_apply, ← integral_const_mul]
  --> ⊢ ∫ (x : G) (a : G), (starRingEnd ℂ) ((wave p) x) * ((starRingEnd ℂ) (φ (a - x)) * ψ a) = ∫ (a : G), (starRingEnd ℂ) (∫ (x : G), (starRingEnd ℂ) ((wave p) x) * φ x) * ((starRingEnd ℂ) ((wave p) a) * ψ a)
  rw [Torus.integral_comm]
  --> ⊢ ∫ (x : G) (a : G), (starRingEnd ℂ) ((wave p) a) * ((starRingEnd ℂ) (φ (x - a)) * ψ x) = …
  congr 1 with y
  --> y : G
  --> ⊢ ∫ (a : G), (starRingEnd ℂ) ((wave p) a) * ((starRingEnd ℂ) (φ (y - a)) * ψ y) = … * ((starRingEnd ℂ) ((wave p) y) * ψ y)
  rw [← integral_sub_left_eq_self _ _ y, ← integral_conj, ← integral_mul_const]
  --> ⊢ ∫ (x : G), (starRingEnd ℂ) ((wave p) (y - x)) * ((starRingEnd ℂ) (φ (y - (y - x))) * ψ y) = ∫ (a : G), (starRingEnd ℂ) ((starRingEnd ℂ) ((wave p) a) * φ a) * …
  congr 1 with x
  --> x : G  ⊢ … = (starRingEnd ℂ) ((starRingEnd ℂ) ((wave p) x) * φ x) * …
  simp [sub_eq_add_neg, wave_apply_add, wave_apply_neg]
  --> ⊢ (starRingEnd ℂ) ((wave p) y) * (wave p) x * ((starRingEnd ℂ) (φ x) * ψ y) = (wave p) x * (starRingEnd ℂ) (φ x) * …
  ring

namespace FermiSea

variable (B : FermiSea κ K) (θ : ℝ)

/-- The turn of one orbital. -/
noncomputable def turn : C(G, ℂ) →L[ℂ] C(G, ℂ) := 1 + (.exp (θ * I) - 1 : ℂ) • inside B.orbital

/-- The filled momenta get the phase `θ`, and the others none. -/
theorem coeff_turn : coeff p (B.turn θ φ) = .exp (B.filled p * θ * I) * coeff p φ := by
  rcases B.filled_cases p with eq | eq <;> simp [turn, eq, sub_mul]

/-- So the turn is unitary. -/
@[simp] theorem inner_turn : ⟪ket (B.turn θ φ), ket (B.turn θ ψ)⟫ = ⟪ket φ, ket ψ⟫ :=
  (hasSum_inner K _ _).unique <| (hasSum_inner K φ ψ).congr_fun fun p => by
    --> ⊢ (starRingEnd ℂ) ((coeff p) ((B.turn θ) φ)) * (coeff p) ((B.turn θ) ψ) = (starRingEnd ℂ) ((coeff p) φ) * (coeff p) ψ
    simp [coeff_turn, ← Complex.exp_conj, Complex.exp_neg, field]

/-- It commutes with shifts. -/
theorem shift_turn (a : G) : shift a (B.turn θ φ) = B.turn θ (shift a φ) :=
  ext_coeff fun p : K => by simp [coeff_turn, mul_left_comm]

/-- The turn changes only those terms of the density wave `k` that cross the Fermi surface. They
form two crescents, and this is their Fourier transform. -/
noncomputable def crossings : C(G, ℂ) :=
  ∑ h, (((.exp (θ * I) - 1) * (1 - B.filled (B.momentum h - k)) : ℂ) • wave (B.momentum h) +
    (conj (.exp (θ * I) - 1) * (1 - B.filled (B.momentum h + k)) : ℂ) • wave (B.momentum h + k))

/-- The turn affects only transitions across the Fermi surface. -/
theorem coeff_crossings :
    coeff p (B.crossings k θ) = .exp ((B.filled p - B.filled (p - k)) * θ * I) - 1 := by
  classical
  simp only [crossings, map_sum, map_add, map_smul, coeff_wave, smul_ite, smul_zero,
    sum_add_distrib, ← sub_eq_iff_eq_add]
  --> ⊢ ((∑ x, if p = B.momentum x then ((Complex.exp (↑θ * I) - 1) * (1 - ↑(B.filled (B.momentum x - k)))) • 1 else 0) + ∑ x, if p - k = B.momentum x then ((starRingEnd ℂ) (Complex.exp (↑θ * I) - 1) * (1 - ↑(B.filled (B.momentum x + k)))) • 1 else 0) = …
  rw [B.sum_ite_momentum p fun q => (_ * (1 - B.filled (q - k)) : ℂ) • (1 : ℂ),
    B.sum_ite_momentum _ fun q => (_ * (1 - B.filled (q + k)) : ℂ) • (1 : ℂ)]
  --> ⊢ B.filled p • ((Complex.exp (↑θ * I) - 1) * (1 - ↑(B.filled (p - k)))) • 1 + B.filled (p - k) • (… * (1 - ↑(B.filled (p - k + k)))) • 1 = …
  rcases B.filled_cases p with here | here <;> rcases B.filled_cases (p - k) with there | there <;>
    simp [here, there, ← Complex.exp_conj]

/-- So all that it adds to a density wave comes from those transitions. -/
theorem inner_turn_wave : ⟪ket (B.turn θ φ), ket (wave k * B.turn θ φ)⟫ =
    ⟪ket φ, ket (wave k * φ)⟫ + ⟪ket (B.crossings k θ), ket (cross φ (wave k * φ))⟫ :=
  (hasSum_inner K _ _).unique <| ((hasSum_inner K _ _).add (hasSum_inner K _ _)).congr_fun
    fun p => by
      --> ⊢ (starRingEnd ℂ) ((coeff p) ((B.turn θ) φ)) * (coeff p) (wave k * (B.turn θ) φ) = (starRingEnd ℂ) ((coeff p) φ) * (coeff p) (wave k * φ) + (starRingEnd ℂ) ((coeff p) (crossings k B θ)) * (coeff p) (cross φ (wave k * φ))
      simp [coeff_turn, coeff_crossings, ← Complex.exp_conj, sub_mul, Complex.exp_sub,
        Complex.exp_neg, field]

/-- These fill two crescents. -/
theorem norm_crossings_sq :
    ‖ket (B.crossings k θ)‖ ^ 2 = 4 * (1 - Real.cos θ) * B.crescent k := by
  rw [show 4 * (1 - Real.cos θ) * B.crescent k = 2 * (1 - Real.cos θ) * (2 * B.crescent k) by ring,
    (B.overHole_one k).symm.trans (B.overHole_norm_sq (wave k - 1))]
  --> ⊢ ‖ket (crossings k B θ)‖ ^ 2 = 2 * (1 - Real.cos θ) * ‖ket ((wave k - 1) * B.kernel)‖ ^ 2
  refine (hasSum_norm_sq K _).unique (((hasSum_norm_sq K _).mul_left _).congr_fun fun p => ?_)
  --> p : K
  --> ⊢ ‖(coeff p) (crossings k B θ)‖ ^ 2 = 2 * (1 - Real.cos θ) * ‖(coeff p) ((wave k - 1) * B.kernel)‖ ^ 2
  rcases B.filled_cases p with here | here <;> rcases B.filled_cases (p - k) with there | there <;>
    simp [coeff_crossings, sub_mul, here, there, Complex.sq_norm, Complex.normSq_apply,
      Complex.exp_re, Complex.exp_im] <;> linarith [Real.sin_sq_add_cos_sq θ]

/-! ## The contrast -/

variable {E F : Type} [NormedAddCommGroup E] [NormedSpace ℂ E] [NormedAddCommGroup F]
  [NormedSpace ℂ F] {u v : G → E}

/-- The density wave `k` after the turn, if that wave of the density matrix was `kernel r * u r`. -/
noncomputable def contrast (u : G → E) : E := ∫ r, (conj (B.crossings k θ r) * B.kernel r) • u r

/-- The contrast is additive. -/
theorem contrast_add (hu : Continuous u := by fun_prop) (hv : Continuous v := by fun_prop) :
    B.contrast k θ (fun r => u r + v r) = B.contrast k θ u + B.contrast k θ v := by
  simpa only [contrast, smul_add] using Torus.integral_add

/-- It commutes with any bounded linear map of the values. -/
theorem map_contrast [CompleteSpace E] [CompleteSpace F] (ℓ : E →L[ℂ] F)
    (hu : Continuous u := by fun_prop) : ℓ (B.contrast k θ u) = B.contrast k θ fun r => ℓ (u r) :=
  (ℓ.integral_comp_comm Torus.integrable).symm.trans (by simp [contrast])

/-- Cauchy and Schwarz bound it by an integral over the exchange hole. -/
theorem norm_contrast_sq_le (hu : Continuous u := by fun_prop) : ‖B.contrast k θ u‖ ^ 2 ≤
    4 * (1 - Real.cos θ) * B.crescent k * B.overHole fun r => ‖u r‖ ^ 2 := by
  grw [contrast, norm_integral_le_integral_norm, ← norm_crossings_sq, norm_ket_sq]
  --> ⊢ (∫ (a : G), ‖((starRingEnd ℂ) ((crossings k B θ) a) * B.kernel a) • u a‖) ^ 2 ≤ (∫ (x : G), ‖(crossings k B θ) x‖ ^ 2) * B.overHole fun r => ‖u r‖ ^ 2
  simp only [overHole, ← mul_pow]
  --> ⊢ … ≤ … * ∫ (r : G), (‖u r‖ * ‖B.kernel r‖) ^ 2
  grw [← Torus.integral_mul_sq_le]
  --> ⊢ … ≤ (∫ (x : G), ‖(crossings k B θ) x‖ * (‖u x‖ * ‖B.kernel x‖)) ^ 2
  simp [norm_smul, mul_assoc, mul_comm ‖u _‖]

/-- In momentum space, it is a sum over the two crescents. -/
theorem contrast_eq : B.contrast k θ φ = ∑ h,
    (conj (.exp (θ * I) - 1) * (1 - B.filled (B.momentum h - k)) *
        coeff (B.momentum h) (φ * B.kernel) +
      (.exp (θ * I) - 1) * (1 - B.filled (B.momentum h + k)) *
        coeff (B.momentum h + k) (φ * B.kernel) : ℂ) := by
  trans ⟪ket (B.crossings k θ), ket (φ * B.kernel)⟫
  --> ⊢ contrast k B θ ⇑φ = ⟪ket (crossings k B θ), ket (φ * B.kernel)⟫
  · simp [contrast, inner_ket, mul_assoc, mul_comm (φ _)]
  --> ⊢ ⟪ket (crossings k B θ), ket (φ * B.kernel)⟫ = …
  · simp [crossings, mul_comm (coeff _ (φ * _))]

/-- The first order. -/
theorem contrast_one : B.contrast k θ ⇑(wave k - 1) = 2 * I * Real.sin θ * B.crescent k := by
  trans (.exp (θ * I) - 1 : ℂ) * B.crescent k - conj (.exp (θ * I) - 1 : ℂ) * B.crescent (-k)
  --> ⊢ contrast k B θ ⇑(wave k - 1) = (Complex.exp (↑θ * I) - 1) * ↑(B.crescent k) - (starRingEnd ℂ) (Complex.exp (↑θ * I) - 1) * ↑(B.crescent (-k))
  · simp only [contrast_eq, crescent, Complex.ofReal_sum, mul_sum, ← sub_eq_add_neg]
    --> ⊢ ∑ h, (… * (1 - ↑(B.filled (B.momentum h - k))) * (coeff (B.momentum h)) ((wave k - 1) * B.kernel) + (Complex.exp (↑θ * I) - 1) * (1 - ↑(B.filled (B.momentum h + k))) * (coeff (B.momentum h + k)) ((wave k - 1) * B.kernel)) = ∑ i, (Complex.exp (↑θ * I) - 1) * ↑(1 - B.filled (B.momentum i + k)) - ∑ i, (starRingEnd ℂ) (Complex.exp (↑θ * I) - 1) * ↑(1 - B.filled (B.momentum i - k))
    rw [← sum_sub_distrib]
    --> ⊢ … = ∑ x, ((Complex.exp (↑θ * I) - 1) * ↑(1 - B.filled (B.momentum x + k)) - … * ↑(1 - B.filled (B.momentum x - k)))
    congr 1 with h
    --> h : κ
    --> ⊢ … + … = (Complex.exp (↑θ * I) - 1) * ↑(1 - B.filled (B.momentum h + k)) - … * ↑(1 - B.filled (B.momentum h - k))
    rcases B.filled_cases (B.momentum h + k) with up | up <;>
      rcases B.filled_cases (B.momentum h - k) with down | down <;> simp [sub_mul, up, down]
  --> ⊢ (Complex.exp (↑θ * I) - 1) * ↑(B.crescent k) - (starRingEnd ℂ) (Complex.exp (↑θ * I) - 1) * ↑(B.crescent (-k)) = …
  · rw [crescent_neg, ← sub_mul, Complex.sub_conj]
    --> ⊢ ↑(2 * (Complex.exp (↑θ * I) - 1).im) * I * ↑(B.crescent k) = 2 * I * ↑(Real.sin θ) * ↑(B.crescent k)
    simp [mul_right_comm _ I]

/-- The second order. -/
theorem re_contrast_two : (B.contrast (p + q) θ ⇑((wave p - 1) * (wave q - 1))).re =
    (Real.cos θ - 1) * (B.skew p q + B.skew (-p) (-q)) := by
  simp only [contrast_eq, Complex.re_sum, skew, ← sum_add_distrib, mul_sum, twoSteps, ← neg_add]
  simp only [← sub_eq_add_neg]
  congr 1 with h
  --> h : κ  ⊢ (long)
  rcases B.filled_cases (B.momentum h + (p + q)) with up | up <;>
    rcases B.filled_cases (B.momentum h - (p + q)) with down | down <;>
    simp [sub_mul, mul_sub, ← wave_add, up, down, add_sub_assoc] <;> ring

end FermiSea

end Jellium.Liquid

end Liquid.Turn

section Liquid.Response

/-! # How one spin screens the other

The electrons of one spin, the *sources*, stay a free Fermi sea. Those of the other, the *screen*,
form a determinant whose orbitals depend on where the sources are: each plane wave is kicked by all
sources, and then turned. To the first order, the screen's density then cancels a part of every
density wave of the sources. Here we bound what is left of that wave, to all orders. -/

open MeasureTheory Finset Function ComplexConjugate
open Complex (I)
open scoped ComplexInnerProductSpace

namespace Jellium.Liquid

variable {G K ι κ : Type} [Torus G] [AddCommGroup K] [Momenta K G] [Fintype ι] [Fintype κ]

/-- Our trial state. The sources are numbered by `ι`, and the screen's electrons by `κ`. -/
structure Trial (ι κ K : Type) [AddCommGroup K] [Momenta K G] where
  /-- The sea of the sources. -/
  source : FermiSea ι K
  /-- The sea of the other spin, before it is kicked. -/
  screen : FermiSea κ K
  /-- The phase of each pair. -/
  kick : Kick K
  /-- The angle of the turn. -/
  angle : ℝ

namespace Trial

variable (T : Trial ι κ K) (x : ι → G) (k : K) (r y : G)

/-- The phase that the sources at `x` give to an electron of the screen. -/
noncomputable def field : C(G, ℂ) := -∑ j, shift (-x j) T.kick.profile

/-- The screen's orbitals, after the kick. -/
noncomputable def kicked (h : κ) : C(G, ℂ) := phase (T.field x) * T.screen.orbital h

/-- The screen's orbitals, after the turn. -/
noncomputable def orbital (h : κ) : C(G, ℂ) := T.screen.turn T.angle (T.kicked x h)

/-- They follow the sources continuously. -/
@[fun_prop] theorem continuous_orbital (h : κ) : Continuous (T.orbital · h) := by
  unfold orbital kicked field
  --> ⊢ Continuous fun x => (T.screen.turn T.angle) (phase (-∑ j, (shift (-x j)) T.kick.profile) * T.screen.orbital h)
  fun_prop

omit [Fintype κ] in
/-- The phase that the sources give is real. -/
theorem field_real : IsSelfAdjoint (T.field x) := by simp [field, IsSelfAdjoint, ← map_star]

/-- The kick and the turn are both unitary, so the orbitals stay orthonormal. -/
theorem orthonormal [DecidableEq κ] : IsOrthonormal (T.orbital x) := fun i j => by
  --> ⊢ ⟪ket (T.orbital x i), ket (T.orbital x j)⟫ = if i = j then 1 else 0
  rw [orbital, orbital, FermiSea.inner_turn, kicked, kicked, inner_phase_mul (T.field_real x),
    T.screen.orthonormal]

/-- The kick multiplies the density matrix by the phase of a dipole. -/
theorem sum_cross_kicked : ∑ h, cross (T.kicked x h) (wave k * T.kicked x h) r =
    T.screen.kernel r * component k (phase (total (T.kick.dipole r))) x := by
  rw [component_apply, FermiSea.kernel, ContinuousMap.sum_apply, sum_mul]
  --> ⊢ … = ∑ i, (T.screen.orbital i) r * ∫ (y : G), (wave k) y * (phase (total (T.kick.dipole r))) (x + fun x => -y)
  congr 1 with h
  --> h : κ  ⊢ … = (T.screen.orbital h) r * …
  rw [cross_apply, ← integral_const_mul]
  --> ⊢ ∫ (y : G), (starRingEnd ℂ) ((T.kicked x h) (y - r)) * (wave k * T.kicked x h) y = ∫ (a : G), (T.screen.orbital h) r * ((wave k) a * (phase (total (T.kick.dipole r))) (x + fun x => -a))
  congr 1 with y
  --> y : G
  --> ⊢ … = (T.screen.orbital h) r * ((wave k) y * (phase (total (T.kick.dipole r))) (x + fun x => -y))
  have real : conj (T.field x (y - r)) = T.field x (y - r) := congr($(T.field_real x) (y - r))
  have : total (T.kick.dipole r) (x + fun _ => -y) = T.field x y - T.field x (y - r) := by
    have move (j) : x j + -y + r = x j + (r - y) := by abel
    simp [total_apply, Kick.dipole, field, ← T.kick.profile_neg (_ + -x _), neg_add_eq_sub, move]
  --> this : (total (T.kick.dipole r)) (x + fun x => -y) = (T.field x) y - (T.field x) (y - r)
  simp only [kicked, ContinuousMap.mul_apply, phase_apply, map_mul, ← Complex.exp_conj, real, this]
  --> ⊢ Complex.exp ((starRingEnd ℂ) I * (T.field x) (y - r)) * (starRingEnd ℂ) ((T.screen.orbital h) (y - r)) * ((wave k) y * (Complex.exp (I * (T.field x) y) * (T.screen.orbital h) y)) = (T.screen.orbital h) r * ((wave k) y * Complex.exp (I * ((T.field x) y - (T.field x) (y - r))))
  simp [FermiSea.orbital, sub_eq_add_neg, wave_apply_add, wave_apply_neg, conj_wave, mul_add,
    Complex.exp_add]
  --> ⊢ Complex.exp (-(I * (T.field x) (y + -r))) * (((wave (T.screen.momentum h)) y)⁻¹ * (wave (T.screen.momentum h)) r) * ((wave k) y * (Complex.exp (I * (T.field x) y) * (wave (T.screen.momentum h)) y)) = (wave (T.screen.momentum h)) r * ((wave k) y * (Complex.exp (I * (T.field x) y) * Complex.exp (-(I * (T.field x) (y + -r)))))
  field [wave_ne_zero]

/-- The density wave `k` of the screen, as a function of the sources' positions. -/
noncomputable def induced : C(ι → G, ℂ) :=
  ⟨fun x => ∑ h, ⟪ket (T.orbital x h), ket (wave k * T.orbital x h)⟫, by fun_prop⟩

/-- The screen's density is the contrast of the phase between two points. -/
theorem induced_eq_contrast (ne : k ≠ 0) : T.induced k =
    T.screen.contrast k T.angle fun r => component k (phase (total (T.kick.dipole r))) := by
  classical
  ext x
  --> x : ι → G  ⊢ (T.induced k) x = (FermiSea.contrast k T.screen T.angle …) x
  have flat (h) : ⟪ket (T.kicked x h), ket (wave k * T.kicked x h)⟫ = 0 := by
    rw [kicked, mul_left_comm, inner_phase_mul (T.field_real x)]
    --> ⊢ ⟪ket (T.screen.orbital h), ket (wave k * T.screen.orbital h)⟫ = 0
    simp [FermiSea.orbital, ne.symm]
  conv_rhs => rw [← ContinuousMap.evalCLM_apply ℂ, T.screen.map_contrast _ _ _]
  --> ⊢ (T.induced k) x = FermiSea.contrast k T.screen T.angle fun r => (ContinuousMap.evalCLM ℂ x) ((component k) (phase (total (T.kick.dipole r))))
  simp only [induced, orbital, ContinuousMap.coe_mk, FermiSea.inner_turn_wave, flat, zero_add]
  --> ⊢ ∑ x_1, ⟪ket (FermiSea.crossings k T.screen T.angle), ket (cross (T.kicked x x_1) (wave k * T.kicked x x_1))⟫ = …
  rw [← inner_sum, ← map_sum, inner_ket]
  --> ⊢ ∫ (x_1 : G), (starRingEnd ℂ) (… x_1) * (∑ x_2, cross (T.kicked x x_2) (wave k * T.kicked x x_2)) x_1 = …
  simp [sum_cross_kicked, FermiSea.contrast, mul_assoc]

/-- The part of a density wave that is not screened, to the first order. -/
noncomputable def left : ℝ := 1 - 2 * Real.sin T.angle * (T.screen.crescent k * T.kick k)

/-- All higher orders of the screen's density. -/
noncomputable def nonlinear : C(ι → G, ℂ) :=
  T.screen.contrast k T.angle fun r => component k (rest 2 (total (T.kick.dipole r)))

/-- **Linear response**, and what it leaves out. -/
theorem total_add_induced (ne : k ≠ 0) :
    total (wave k) + T.induced k = (T.left k : ℂ) • total (wave k) + T.nonlinear k := by
  let ℓ := ContinuousLinearMap.toSpanSingleton ℂ ((I * T.kick k) • total (ι := ι) (wave k))
  have each (r : G) : component k (phase (total (T.kick.dipole r))) =
      ℓ ((wave k - 1 : C(G, ℂ)) r) + component k (rest 2 (total (T.kick.dipole r))) := by
    simp [phase_eq, component_one k ne, component_total, ℓ, smul_smul, ← mul_rotate' _ I]
  rw [T.induced_eq_contrast k ne, funext each, T.screen.contrast_add _ _, ← nonlinear,
    ← T.screen.map_contrast _ _ _, FermiSea.contrast_one, ← add_assoc,
    ContinuousLinearMap.toSpanSingleton_apply, left]
  --> ⊢ total (wave k) + (2 * I * ↑(Real.sin T.angle) * ↑(T.screen.crescent k)) • (I * ↑(T.kick.spectrum k)) • total (wave k) + T.nonlinear k = ↑(1 - 2 * Real.sin T.angle * (T.screen.crescent k * T.kick.spectrum k)) • total (wave k) + T.nonlinear k
  match_scalars <;> grind [Complex.I_sq]

/-- The squared norm of the contrast. -/
noncomputable def strength : ℝ := 4 * (1 - Real.cos T.angle) * T.screen.crescent k

omit [Fintype ι] in
/-- The strength is nonnegative. -/
theorem strength_nonneg : 0 ≤ T.strength k := (sq_nonneg _).trans_eq (T.screen.norm_crossings_sq ..)

/-- A bound on the second order, in which a source scatters the same pair twice. -/
noncomputable def skewness : ℝ := ∑ q ∈ T.kick.waves, T.kick q * T.kick (k - q) *
  (leastDetour T.source.crescent q (k - q) * leastDetour T.screen.crescent q (k - q))

variable [DecidableEq ι]

/-- The leak bounds the mean square of all the nonlinear response. -/
theorem norm_nonlinear_sq_le :
    ‖T.source.act (T.nonlinear k)‖ ^ 2 ≤ T.strength k * T.kick.leak T.source T.screen k := by
  rw [nonlinear, T.screen.map_contrast _ _ _]
  --> ⊢ ‖FermiSea.contrast k T.screen T.angle fun r => T.source.act ((component k) (rest 2 (total (T.kick.dipole r))))‖ ^ 2 ≤ …
  exact T.screen.norm_contrast_sq_le k _

/-- The term of second order is the product of the two seas' third moments. -/
theorem abs_re_second_le : |(T.screen.contrast k T.angle fun r => -2⁻¹ *
    ⟪ket (T.source.ripple (wave k)),
      ket (total (T.kick.dipole r) * T.source.ripple (T.kick.dipole r))⟫).re| ≤
    (1 - Real.cos T.angle) * T.skewness k := by
  let F (q : K) := (wave q - 1) * (wave (k - q) - 1)
  let c (q : K) : ℝ := -2⁻¹ * (T.kick q * T.kick (k - q)) * T.source.skew q (k - q)
  have each (r) : -2⁻¹ * ⟪ket (T.source.ripple (wave k)),
      ket (total (T.kick.dipole r) * T.source.ripple (T.kick.dipole r))⟫ =
      ∑ q ∈ T.kick.waves, c q * F q r := by
    rw [T.source.ripple_inner_total_mul _ _ (by simp)]
    --> ⊢ -2⁻¹ * ∑ h, (coeff (T.source.momentum h + k)) (T.source.scattered (T.kick.dipole r) (T.kick.dipole r) h) = …
    simp only [Kick.coeff_scattered]
    --> ⊢ -2⁻¹ * ∑ x, ∑ q ∈ T.kick.waves, ↑(T.kick.spectrum q * T.kick.spectrum (k - q) * T.source.twoSteps q (k - q) x) * (((wave q) r - 1) * ((wave (k - q)) r - 1)) = …
    rw [sum_comm]
    --> ⊢ -2⁻¹ * ∑ y ∈ T.kick.waves, ∑ x, ↑(T.kick.spectrum y * T.kick.spectrum (k - y) * T.source.twoSteps y (k - y) x) * (((wave y) r - 1) * ((wave (k - y)) r - 1)) = …
    simp [c, F, FermiSea.skew, mul_sum, sum_mul, mul_assoc]
  simp only [each, FermiSea.contrast, smul_sum, ← mul_smul_comm]
  --> ⊢ |(∫ (r : G), ∑ x ∈ T.kick.waves, ↑(c x) * ((starRingEnd ℂ) ((FermiSea.crossings k T.screen T.angle) r) * T.screen.kernel r) • (F x) r).re| ≤ …
  grw [Torus.integral_sum, Complex.re_sum, abs_sum_le_sum_abs, skewness, mul_sum]
  --> ⊢ ∑ i ∈ T.kick.waves, |(∫ (x : G), ↑(c i) * ((starRingEnd ℂ) (… x) * T.screen.kernel x) • (F i) x).re| ≤ ∑ i ∈ T.kick.waves, (1 - Real.cos T.angle) * (T.kick.spectrum i * T.kick.spectrum (k - i) * (leastDetour T.source.crescent i (k - i) * leastDetour T.screen.crescent i (k - i)))
  gcongr with q
  --> q : K;  a✝ : q ∈ T.kick.waves
  --> ⊢ |(∫ (x : G), ↑(c q) * … • (F q) x).re| ≤ (1 - Real.cos T.angle) * (T.kick.spectrum q * T.kick.spectrum (k - q) * (leastDetour T.source.crescent q (k - q) * leastDetour T.screen.crescent q (k - q)))
  have two := T.screen.re_contrast_two q (k - q) T.angle
  --> two : (FermiSea.contrast (q + (k - q)) T.screen T.angle ⇑((wave q - 1) * (wave (k - q) - 1))).re = (Real.cos T.angle - 1) * (T.screen.skew q (k - q) + T.screen.skew (-q) (-(k - q)))
  have mirror : leastDetour T.screen.crescent (-q) (-(k - q)) =
      leastDetour T.screen.crescent q (k - q) := by
    simp only [leastDetour, ← neg_add, FermiSea.crescent_neg]
  have := (abs_nonneg _).trans (T.source.abs_skew_le q (k - q))
  --> this : 0 ≤ leastDetour T.source.crescent q (k - q)
  rw [add_sub_cancel] at two
  --> two : (FermiSea.contrast k T.screen T.angle …).re = …
  rw [integral_const_mul, ← FermiSea.contrast, Complex.re_ofReal_mul, two]
  --> ⊢ |c q * ((Real.cos T.angle - 1) * (T.screen.skew q (k - q) + T.screen.skew (-q) (-(k - q))))| ≤ …
  simp only [c, abs_mul]
  --> ⊢ |(-2⁻¹)| * (|T.kick.spectrum q| * |T.kick.spectrum (k - q)|) * |T.source.skew q (k - q)| * (|Real.cos T.angle - 1| * |T.screen.skew q (k - q) + T.screen.skew (-q) (-(k - q))|) ≤ …
  grw [abs_add_le, T.source.abs_skew_le, T.screen.abs_skew_le, T.screen.abs_skew_le, mirror]
  --> ⊢ … * … * (|Real.cos T.angle - 1| * (… + leastDetour T.screen.crescent q (k - q))) ≤ (1 - Real.cos T.angle) * (T.kick.spectrum q * T.kick.spectrum (k - q) * (leastDetour T.source.crescent q (k - q) * leastDetour T.screen.crescent q (k - q)))
  simp [abs_of_nonneg, T.kick.nonneg, abs_of_nonpos, Real.cos_le_one]
  --> ⊢ 2⁻¹ * (T.kick.spectrum q * T.kick.spectrum (k - q)) * … * ((1 - Real.cos T.angle) * …) ≤ …
  linarith

/-- The part of the nonlinear response that follows the sources' wave. -/
theorem abs_re_inner_nonlinear_le :
    |⟪ket (T.source.ripple (wave k)), T.source.act (T.nonlinear k)⟫.re| ≤
      (1 - Real.cos T.angle) * T.skewness k +
        √(T.strength k * T.source.crescent k * T.kick.echo T.source T.screen k) := by
  rw [← innerSL_apply_apply, nonlinear, T.screen.map_contrast _ _ _, T.screen.map_contrast _ _ _]
  --> ⊢ |(FermiSea.contrast k T.screen T.angle fun r => ((innerSL ℂ) (ket (T.source.ripple (wave k)))) (T.source.act ((component k) (rest 2 (total (T.kick.dipole r)))))).re| ≤ …
  simp only [innerSL_apply_apply, FermiSea.act_apply, FermiSea.ripple_inner_component]
  --> ⊢ |(FermiSea.contrast k T.screen T.angle fun r => ⟪ket (T.source.ripple (wave k)), ket (rest 2 (total (T.kick.dipole r)) * T.source.state)⟫).re| ≤ …
  simp only [rest_two, add_mul, smul_mul_assoc, mul_assoc, map_add, map_smul, inner_add_right,
    inner_smul_right, ← fun r => T.source.ripple_of_neutral (W := T.kick.dipole r) (by simp)]
  --> ⊢ |(FermiSea.contrast k T.screen T.angle fun r => -2⁻¹ * ⟪ket (T.source.ripple (wave k)), ket (total (T.kick.dipole r) * T.source.ripple (T.kick.dipole r))⟫ + ⟪ket (T.source.ripple (wave k)), ket (rest 3 (total (T.kick.dipole r)) * T.source.state)⟫).re| ≤ … + √(T.strength k * (T.source.crescent k * T.kick.echo T.source T.screen k))
  grw [T.screen.contrast_add _ _, Complex.add_re, abs_add_le, abs_re_second_le,
    Complex.abs_re_le_norm, add_le_add_iff_left]
  --> ⊢ ‖FermiSea.contrast k T.screen T.angle fun r => …‖ ≤ …
  refine Real.le_sqrt_of_sq_le ?_
  --> ⊢ … ^ 2 ≤ T.strength k * …
  grw [T.screen.norm_contrast_sq_le _ _]
  --> ⊢ (4 * (1 - Real.cos T.angle) * T.screen.crescent k * T.screen.overHole fun r => ‖…‖ ^ 2) ≤ …
  simp only [← FermiSea.crescent_mul_share, FermiSea.overHole_const_mul]
  --> ⊢ … * (T.source.crescent k * T.screen.overHole fun r => T.source.share k (rest 3 (total (T.kick.dipole r)))) ≤ …
  rfl

/-- The variance of the density wave `k`, if we replace the screen by its mean density. -/
noncomputable def screened : ℝ :=
  ‖(T.left k : ℂ) • ket (T.source.ripple (wave k)) + T.source.act (T.nonlinear k)‖ ^ 2

/-- Only the uniform wave has a mean. -/
theorem norm_act_sq [DecidableEq K] : ‖T.source.act (total (wave k) + T.induced k)‖ ^ 2 =
    T.screened k + if k = 0 then (Fintype.card ι + Fintype.card κ : ℝ) ^ 2 else 0 := by
  classical
  rcases eq_or_ne k 0 with rfl | ne
  --> ⊢ ‖T.source.act (total (wave 0) + T.induced 0)‖ ^ 2 = T.screened 0 + if 0 = 0 then … else 0
  · have all : total 1 + T.induced 0 = ((Fintype.card ι + Fintype.card κ : ℝ) : ℂ) • 1 := by
      ext x
      --> x : ι → G  ⊢ (total 1 + T.induced 0) x = (↑(↑(Fintype.card ι) + ↑(Fintype.card κ)) • 1) x
      simp [total_apply, induced, (T.orthonormal x).norm_orbital]
    have linear := T.source.norm_ripple_wave_sq 0
    --> linear : ‖ket (T.source.ripple (wave 0))‖ ^ 2 = T.source.crescent 0
    have higher := T.norm_nonlinear_sq_le 0
    --> higher : ‖T.source.act (T.nonlinear 0)‖ ^ 2 ≤ T.strength 0 * T.kick.leak T.source T.screen 0
    simp_all [strength, screened, norm_smul, -Complex.ofReal_add]
  --> ne : k ≠ 0
  · simp [screened, T.total_add_induced k ne, add_mul, FermiSea.total_mul_state, ne, ne.symm]

/-- **What is left of a density wave**: the linear theory, the skewness, the echo and the leak. -/
theorem screened_le : T.screened k ≤ T.left k ^ 2 * T.source.crescent k +
    2 * |T.left k| * ((1 - Real.cos T.angle) * T.skewness k +
      √(T.strength k * T.source.crescent k * T.kick.echo T.source T.screen k)) +
    T.strength k * T.kick.leak T.source T.screen k := by
  grw [screened, norm_add_sq (𝕜 := ℂ), norm_nonlinear_sq_le, ← abs_re_inner_nonlinear_le,
    mul_assoc 2, ← abs_mul, ← le_abs_self, inner_smul_left, norm_smul, mul_pow,
    FermiSea.norm_ripple_wave_sq]
  --> ⊢ ‖↑(T.left k)‖ ^ 2 * T.source.crescent k + 2 * RCLike.re ((starRingEnd ℂ) ↑(T.left k) * ⟪ket (T.source.ripple (wave k)), T.source.act (T.nonlinear k)⟫) + … ≤ T.left k ^ 2 * T.source.crescent k + 2 * (T.left k * ⟪ket (T.source.ripple (wave k)), T.source.act (T.nonlinear k)⟫.re) + T.strength k * T.kick.leak T.source T.screen k
  simp

/-- A cruder bound, which has no echo and so holds for each wave by itself. -/
theorem screened_le_two_mul : T.screened k ≤
    2 * (T.left k ^ 2 * T.source.crescent k + T.strength k * T.kick.leak T.source T.screen k) := by
  grw [screened, norm_add_le, add_sq_le, norm_nonlinear_sq_le, norm_smul, mul_pow,
    FermiSea.norm_ripple_wave_sq]
  --> ⊢ 2 * (‖↑(T.left k)‖ ^ 2 * T.source.crescent k + …) ≤ 2 * (T.left k ^ 2 * T.source.crescent k + T.strength k * T.kick.leak T.source T.screen k)
  simp

end Trial

end Jellium.Liquid

end Liquid.Response

section Liquid.Homogeneous

/-! # Homogeneous states

If a state on a torus has a definite total momentum, then its density is uniform, and its pair
density depends only on a separation. We shall unroll such a state into space. So we allow each
particle to live in a larger space `Ω`, with a map `π` that covers the torus evenly. -/

open MeasureTheory Finset Function ComplexConjugate
open scoped ComplexInnerProductSpace

namespace Jellium.Liquid

variable {G α Ω E : Type} [Torus G] [Fintype α] [DecidableEq α] [MeasurableSpace Ω]
  [NormedAddCommGroup E] [NormedSpace ℝ E] {ν : Measure Ω} [IsProbabilityMeasure ν] {i j : α}

/-! ## Marginals -/

/-- We may throw one of several independent variables away, and draw it again. -/
theorem measurePreserving_update (i : α) : MeasurePreserving (fun p => update p.2 i p.1)
    (ν.prod (.pi fun _ : α => ν)) (.pi fun _ : α => ν) := by
  refine ⟨by fun_prop, (Measure.pi_eq fun s hs => ?_).symm⟩
  --> s : α → Set Ω;  hs : ∀ (i : α), MeasurableSet (s i)
  --> ⊢ (Measure.map (fun p => update p.2 i p.1) (ν.prod (Measure.pi fun x => ν))) (Set.univ.pi s) = ∏ i, ν (s i)
  rw [Measure.map_apply (by fun_prop) (.univ_pi hs),
    show _ ⁻¹' Set.univ.pi s = s i ×ˢ Set.univ.pi (update s i .univ) by ext; simp; /-> x✝ : Ω × (α → Ω)  ⊢ (∀ (i_1 : α), update x✝.2 i x✝.1 i_1 ∈ s i_1) ↔ x✝.1 ∈ s i ∧ ∀ (i_1 : α), x✝.2 i_1 ∈ update s i Set.univ i_1 -/ grind]
  --> ⊢ (ν.prod (Measure.pi fun x => ν)) (s i ×ˢ Set.univ.pi (update s i Set.univ)) = ∏ i, ν (s i)
  simpa [Fintype.prod_eq_mul_prod_compl i] using
    congrArg (ν (s i) * ·) (prod_congr rfl (by simp +contextual))

omit [DecidableEq α] in
/-- Any two of the variables are independent. -/
theorem measurePreserving_pair (ne : j ≠ i) :
    MeasurePreserving (fun x : α → Ω => (x i, x j)) (.pi fun _ => ν) (ν.prod ν) := by
  classical
  refine ⟨by fun_prop, ?_⟩
  --> ⊢ Measure.map (fun x => (x i, x j)) (Measure.pi fun x => ν) = ν.prod ν
  rw [← (measurePreserving_update i).map_eq, Measure.map_map (by fun_prop) (by fun_prop)]
  --> ⊢ Measure.map ((fun x => (x i, x j)) ∘ fun p => update p.2 i p.1) (ν.prod (Measure.pi fun x => ν)) = ν.prod ν
  simpa [comp_def, ne] using!
    ((MeasurePreserving.id ν).prod (measurePreserving_eval (fun _ => ν) j)).map_eq

/-- We may integrate over any one of them last. -/
theorem integral_update (i : α) {F : (α → Ω) → E} (int : Integrable F (.pi fun _ => ν)) :
    ∫ x, F x ∂(.pi fun _ => ν) = ∫ y, ∫ x, F (update x i y) ∂(.pi fun _ => ν) ∂ν := by
  have h := measurePreserving_update (ν := ν) i
  --> h : MeasurePreserving (fun p => update p.2 i p.1) (ν.prod (Measure.pi fun x => ν)) (Measure.pi fun x => ν)
  nth_rw 1 [← h.map_eq, integral_map h.aemeasurable (h.map_eq.symm ▸ int.1)]
  --> ⊢ ∫ (x : Ω × (α → Ω)), F (update x.2 i x.1) ∂ν.prod (Measure.pi fun x => ν) = …
  exact integral_prod _ (h.integrable_comp_of_integrable int)

variable {H : (α → G) → ℝ} {π : Ω → G}

/-- A continuous function that depends only on relative positions. -/
structure IsRelative (H : (α → G) → ℝ) : Prop where
  continuous : Continuous H
  eq (x : α → G) (a : G) : H (x + fun _ => a) = H x

/-- We may hold one particle still. -/
theorem IsRelative.integral_update (h : IsRelative H) (i : α) (a : G) :
    ∫ x, H (update x i a) = ∫ x, H x := by
  have same (b : G) : ∫ x, H (update x i b) = ∫ x, H (update x i a) := by
    rw [← integral_add_right_eq_self _ fun _ => b - a]
    --> ⊢ ∫ (x : α → G), H (update (x + fun x => b - a) i b) ∂volume = ∫ (x : α → G), H (update x i a)
    congr 1 with x
    --> x : α → G  ⊢ H (update (x + fun x => b - a) i b) = H (update x i a)
    rw [← h.eq (update x i a) (b - a)]
    --> ⊢ H (update (x + fun x => b - a) i b) = H (update x i a + fun x => b - a)
    exact congrArg H (funext fun l => by by_cases eq : l = i <;> simp [eq])
  simpa [← volume_pi, same] using (Liquid.integral_update i (Torus.integrable h.continuous)).symm

variable (even : MeasurePreserving π ν)
include even

omit [DecidableEq α] [IsProbabilityMeasure ν] in
/-- A function on the torus has the same mean in the larger space. -/
theorem integral_cover (cont : Continuous H) : ∫ x, H (π ∘ x) ∂(.pi fun _ => ν) = ∫ x, H x := by
  have h := measurePreserving_pi _ _ fun _ : α => even
  --> h : MeasurePreserving (fun a i => π (a i)) (Measure.pi fun x => ν) (Measure.pi fun x => volume)
  rw [volume_pi, ← h.map_eq, integral_map h.aemeasurable cont.aestronglyMeasurable]
  --> ⊢ (∫ (x : α → Ω), H (π ∘ x) ∂Measure.pi fun x => ν) = ∫ (x : α → Ω), H fun i => π (x i) ∂Measure.pi fun x => ν
  rfl

omit [DecidableEq α] [IsProbabilityMeasure ν] in
/-- It is bounded, so its product with an integrable function is integrable. -/
theorem integrable_mul_cover (cont : Continuous H) {F : (α → Ω) → ℝ}
    (int : Integrable F (.pi fun _ => ν)) :
    Integrable (fun x => F x * H (π ∘ x)) (.pi fun _ => ν) :=
  int.mul_bdd (cont.aestronglyMeasurable.comp_measurePreserving <| measurePreserving_pi _ _
    fun _ => even) (.of_forall fun _ => (⟨H, cont⟩ : C(_, ℝ)).norm_coe_le_norm _)

/-- For a function of one particle, we may integrate over all the others on the torus. -/
theorem integral_mul_cover (cont : Continuous H) (i : α) {F : Ω → ℝ} (int : Integrable F ν) :
    ∫ x, F (x i) * H (π ∘ x) ∂(.pi fun _ => ν) = ∫ y, F y * (∫ x, H (update x i (π y))) ∂ν := by
  rw [integral_update i (integrable_mul_cover even cont (integrable_comp_eval int))]
  --> ⊢ ∫ (y : Ω), ∫ (x : α → Ω), F (update x i y i) * H (π ∘ update x i y) ∂Measure.pi fun x => ν ∂ν = …
  congr 1 with y
  --> y : Ω  ⊢ (∫ (x : α → Ω), … ∂Measure.pi fun x => ν) = …
  simp [integral_const_mul, comp_update,
    integral_cover even (H := fun x => H (update x i (π y))) (by fun_prop)]

omit [DecidableEq α] in
/-- The position of one particle is independent of the relative positions. -/
theorem IsRelative.one_body (h : IsRelative H) (i : α) {F : Ω → ℝ} (int : Integrable F ν) :
    ∫ x, F (x i) * H (π ∘ x) ∂(.pi fun _ => ν) = (∫ y, F y ∂ν) * ∫ x, H x := by
  classical
  simp [integral_mul_cover even h.continuous i int, h.integral_update, integral_mul_const]

/-- The mean of a function of two particles needs only the law of their separation. -/
theorem IsRelative.two_body (h : IsRelative H) (ne : j ≠ i) {F : Ω × Ω → ℝ}
    (int : Integrable F (ν.prod ν)) : ∫ x, F (x i, x j) * H (π ∘ x) ∂(.pi fun _ => ν) =
      ∫ y, ∫ z, F (y, z) * (∫ x : α → G, H (update x i (x j + (π y - π z)))) ∂ν ∂ν := by
  have cont := h.continuous
  --> cont : Continuous H
  have pinned (r : G) : IsRelative fun x : α → G => H (update x i (x j + r)) :=
    ⟨by fun_prop, fun x a => .trans (congrArg H <| funext fun l => by
      --> r : G;  x : α → G;  a : G;  l : α
      --> ⊢ update (x + fun x => a) i ((x + fun x => a) j + r) l = (update x i (x j + r) + fun x => a) l
      by_cases eq : l = i <;> simp [eq, add_right_comm]) (h.eq _ a)⟩
  refine (Liquid.integral_update i (integrable_mul_cover even cont <|
    (measurePreserving_pair ne).integrable_comp_of_integrable int)).trans
    (integral_congr_ae (int.prod_right_ae.mono fun y int => ?_))
  --> y : Ω;  int : Integrable (fun y_1 => F (y, y_1)) ν
  --> ⊢ (fun y => ∫ (x : α → Ω), (F ∘ fun x => (x i, x j)) (update x i y) * H (π ∘ update x i y) ∂Measure.pi fun x => ν) y = (fun y => …) y
  simp only [comp_apply, update_self, update_of_ne ne, comp_update]
  --> ⊢ (∫ (x : α → Ω), F (y, x j) * H (update (π ∘ x) i (π y)) ∂Measure.pi fun x => ν) = …
  rw [integral_mul_cover even (H := fun x => H (update x i (π y))) (by fun_prop) j int]
  --> ⊢ ∫ (y_1 : Ω), F (y, y_1) * ∫ (x : α → G), H (update (update x j (π y_1)) i (π y)) ∂ν = …
  congr 2 with z
  --> z : Ω  ⊢ F (y, z) * ∫ (x : α → G), H (update (update x j (π z)) i (π y)) = …
  simp [← (pinned (π y - π z)).integral_update j (π z)]

omit even

/-! ## The pair density -/

/-- A state whose phase alone changes, if all particles move together. -/
def IsHomogeneous (Ψ : C(α → G, ℂ)) : Prop :=
  ∀ a : G, ∃ c : ℂ, ‖c‖ = 1 ∧ ∀ x, Ψ (x + fun _ => a) = c * Ψ x

variable {Ψ : C(α → G, ℂ)}

omit [Fintype α] [DecidableEq α] in
/-- That phase cancels in its density matrix. -/
theorem IsHomogeneous.overlap (h : IsHomogeneous Ψ) (r : α → G) :
    IsRelative fun x => (conj (Ψ x) * Ψ (x + r)).re := ⟨by fun_prop, fun x a => by
  --> ⊢ ((starRingEnd ℂ) (Ψ (x + fun x => a)) * Ψ ((x + fun x => a) + r)).re = ((starRingEnd ℂ) (Ψ x) * Ψ (x + r)).re
  obtain ⟨c, unit, eq⟩ := h a
  --> c : ℂ;  unit : ‖c‖ = 1;  eq : ∀ (x : α → G), Ψ (x + fun x => a) = c * Ψ x
  rw [add_right_comm, eq, eq, map_mul, mul_mul_mul_comm, Complex.conj_mul', unit]
  --> ⊢ (↑1 ^ 2 * ((starRingEnd ℂ) (Ψ x) * Ψ (x + r))).re = ((starRingEnd ℂ) (Ψ x) * Ψ (x + r)).re
  simp⟩

omit [Fintype α] [DecidableEq α] in
/-- In particular, its probability depends only on relative positions. -/
theorem IsHomogeneous.density (h : IsHomogeneous Ψ) : IsRelative fun x => ‖Ψ x‖ ^ 2 := by
  simpa [Complex.conj_mul', ← Complex.ofReal_pow] using h.overlap 0

variable (Ψ)

/-- The density of ordered pairs at the separation `r`. Its mean is `N (N - 1)`. -/
noncomputable def pairDensity (r : G) : ℝ :=
  ∑ i, ∑ j ∈ {i}ᶜ, ∫ x : α → G, ‖Ψ (update x i (x j + r))‖ ^ 2

/-- The pair density is continuous. -/
@[fun_prop] theorem continuous_pairDensity : Continuous (pairDensity Ψ) := by
  unfold pairDensity
  --> ⊢ Continuous fun r => ∑ i, ∑ j ∈ {i}ᶜ, ∫ (x : α → G), ‖Ψ (update x i (x j + r))‖ ^ 2
  fun_prop

/-- Its Fourier transform is the structure factor, less the pairs of a particle with itself. -/
theorem integral_pairDensity {K : Type} [AddCommGroup K] [Momenta K G] (k : K) :
    ∫ r, conj (wave k r) * pairDensity Ψ r =
      (‖ket (total (wave k) * Ψ)‖ ^ 2 - Fintype.card α * ‖ket Ψ‖ ^ 2 : ℝ) := by
  let ξ (i : α) := ket ((wave k).comp (.eval i) * Ψ)
  have each (i j) (ne : j ≠ i) : ∫ r, conj (wave k r) *
      (∫ x : α → G, ‖Ψ (update x i (x j + r))‖ ^ 2 : ℝ) = ⟪ξ i, ξ j⟫ := by
    rw [inner_ket]
    --> ⊢ … = ∫ (x : α → G), (starRingEnd ℂ) (((wave k).comp (ContinuousMap.eval i) * Ψ) x) * ((wave k).comp (ContinuousMap.eval j) * Ψ) x
    conv_rhs => rw [volume_pi, integral_update i (by exact Torus.integrable), ← volume_pi,
      Torus.integral_comm]
    --> ⊢ … = ∫ (x : α → G) (a : G), (starRingEnd ℂ) (… (update x i a)) * … (update x i a)
    simp only [← integral_complex_ofReal, ← integral_const_mul]
    --> ⊢ ∫ (r : G) (a : α → G), (starRingEnd ℂ) ((wave k) r) * ↑(‖Ψ (update a i (a j + r))‖ ^ 2) = …
    rw [Torus.integral_comm]
    --> ⊢ ∫ (x : α → G) (a : G), (starRingEnd ℂ) ((wave k) a) * ↑(‖Ψ (update x i (x j + a))‖ ^ 2) = …
    congr 1 with x
    --> x : α → G  ⊢ ∫ (a : G), … = ∫ (a : G), …
    conv_rhs => rw [← integral_add_left_eq_self _ (x j)]
    --> ⊢ … = ∫ (x_1 : G), (starRingEnd ℂ) (… (update x i (x j + x_1))) * … (update x i (x j + x_1))
    congr 1 with r
    --> r : G
    --> ⊢ (starRingEnd ℂ) ((wave k) r) * ↑(‖Ψ (update x i (x j + r))‖ ^ 2) = (starRingEnd ℂ) (… (update x i (x j + r))) * … (update x i (x j + r))
    simp [ne, wave_apply_add, conj_wave, ← Complex.conj_mul', field]
  have same (i) : ‖ξ i‖ ^ 2 = ‖ket Ψ‖ ^ 2 := by simp [ξ, norm_ket_sq]
  trans ∑ i, ∑ j ∈ {i}ᶜ, ⟪ξ i, ξ j⟫
  --> ⊢ ∫ (r : G), (starRingEnd ℂ) ((wave k) r) * ↑(pairDensity Ψ r) = ∑ i, ∑ j ∈ {i}ᶜ, ⟪ξ i, ξ j⟫
  · simp only [pairDensity, Complex.ofReal_sum, mul_sum]
    --> ⊢ ∫ (r : G), ∑ x, ∑ i ∈ {x}ᶜ, (starRingEnd ℂ) ((wave k) r) * ↑(∫ (x_1 : α → G), ‖Ψ (update x_1 x (x_1 i + r))‖ ^ 2) = ∑ i, ∑ j ∈ {i}ᶜ, ⟪ξ i, ξ j⟫
    rw [Torus.integral_sum]
    --> ⊢ ∑ i, ∫ (x : G), ∑ i_1 ∈ {i}ᶜ, (starRingEnd ℂ) ((wave k) x) * ↑(∫ (x_1 : α → G), ‖Ψ (update x_1 i (x_1 i_1 + x))‖ ^ 2) = ∑ i, ∑ j ∈ {i}ᶜ, ⟪ξ i, ξ j⟫
    congr 1 with i
    --> i : α  ⊢ … = ∑ j ∈ {i}ᶜ, ⟪ξ i, ξ j⟫
    rw [Torus.integral_sum]
    --> ⊢ ∑ i_1 ∈ {i}ᶜ, ∫ (x : G), … = ∑ j ∈ {i}ᶜ, ⟪ξ i, ξ j⟫
    exact sum_congr rfl fun j mem => each i j (by simpa using mem)
  --> ⊢ ∑ i, ∑ j ∈ {i}ᶜ, ⟪ξ i, ξ j⟫ = ↑(‖ket (total (wave k) * Ψ)‖ ^ 2 - ↑(Fintype.card α) * ‖ket Ψ‖ ^ 2)
  rw [show ket (total (wave k) * Ψ) = ∑ i, ξ i by simp [ξ, total, sum_mul]]
  --> ⊢ ∑ i, ∑ j ∈ {i}ᶜ, ⟪ξ i, ξ j⟫ = ↑(‖∑ i, ξ i‖ ^ 2 - ↑(Fintype.card α) * ‖ket Ψ‖ ^ 2)
  simp only [compl_singleton, sum_erase_eq_sub (mem_univ _), sum_sub_distrib]
  --> ⊢ ∑ x, ∑ x_1, ⟪ξ x, ξ x_1⟫ - ∑ x, ⟪ξ x, ξ x⟫ = ↑(‖∑ i, ξ i‖ ^ 2 - ↑(Fintype.card α) * ‖ket Ψ‖ ^ 2)
  simp only [← inner_sum, ← sum_inner, inner_self_eq_norm_sq_to_K]
  --> ⊢ ↑‖∑ i, ξ i‖ ^ 2 - ∑ x, ↑‖ξ x‖ ^ 2 = ↑(‖∑ i, ξ i‖ ^ 2 - ↑(Fintype.card α) * ‖ket Ψ‖ ^ 2)
  simp [← Complex.ofReal_pow, same]

end Jellium.Liquid

end Liquid.Homogeneous

section Liquid.State

/-! # The trial state of all electrons

The state is the sea of the sources, times the screen's determinant. That has the norm 1 wherever
the sources are, so they are distributed exactly as in the free gas. We bound its kinetic energy
through its overlaps with shifted copies of itself, which make sense on a lattice too. -/

open MeasureTheory Finset Function ComplexConjugate
open scoped ComplexInnerProductSpace

namespace Jellium.Liquid

variable {G K ι κ α : Type} [Torus G] [AddCommGroup K] [Momenta K G] [Fintype ι] [Fintype κ]
  (σ : ι ⊕ κ ≃ α) (x : ι → G) (r : G)

/-- A function of all electrons, while the sources are held at `x`. The map `σ` numbers them. -/
noncomputable def slice : C(α → G, ℂ) →⋆ₐ[ℂ] C(κ → G, ℂ) :=
  ContinuousMap.compStarAlgHom' ℂ ℂ ⟨fun y l => Sum.elim x y (σ.symm l),
    continuous_pi fun l => by cases σ.symm l <;> dsimp <;> fun_prop⟩

/-- We integrate over the screen first. -/
theorem inner_eq_integral_slice [Fintype α] (E F : C(α → G, ℂ)) :
    ⟪ket E, ket F⟫ = ∫ x, ⟪ket (slice σ x E), ket (slice σ x F)⟫ := by
  have h := (volume_measurePreserving_sumPiEquivProdPi_symm fun _ : ι ⊕ κ => G).trans
    (volume_preserving_arrowCongr' σ (.refl G) (.id _))
  --> h : MeasurePreserving (⇑((MeasurableEquiv.sumPiEquivProdPi fun x => G).symm.trans (MeasurableEquiv.arrowCongr' σ (MeasurableEquiv.refl G)))) volume volume
  simp only [inner_ket]
  --> ⊢ ∫ (x : α → G), (starRingEnd ℂ) (E x) * F x = ∫ (x : ι → G) (x_1 : κ → G), (starRingEnd ℂ) (((slice σ x) E) x_1) * ((slice σ x) F) x_1
  rw [← h.integral_comp']
  --> ⊢ ∫ (x : (ι → G) × (κ → G)), (starRingEnd ℂ) (E (((MeasurableEquiv.sumPiEquivProdPi fun x => G).symm.trans (MeasurableEquiv.arrowCongr' σ (MeasurableEquiv.refl G))) x)) * F (((MeasurableEquiv.sumPiEquivProdPi fun x => G).symm.trans (MeasurableEquiv.arrowCongr' σ (MeasurableEquiv.refl G))) x) = …
  exact integral_prod _ (h.integrable_comp_of_integrable (g := fun x => conj (E x) * F x)
    Torus.integrable)

namespace Trial

variable [DecidableEq ι] (T : Trial ι κ K)

/-- The mean over the sources' positions. -/
noncomputable def mean {E : Type} [NormedAddCommGroup E] [NormedSpace ℝ E] (F : (ι → G) → E) : E :=
  ∫ x, ‖T.source.state x‖ ^ 2 • F x

omit [Fintype κ] in
/-- The sources' distribution is normalised. -/
@[simp] theorem mean_const (c : ℝ) : T.mean (fun _ => c) = c := by
  simp [mean, integral_mul_const, ← norm_ket_sq]

/-- The screen's mean density matrix is the free one, times the survival of the sources. -/
theorem mean_cross : T.mean (fun x => ∑ h, cross (T.orbital x h) (T.orbital x h) r) =
    T.screen.kernel r * T.source.survival (T.kick.dipole r) := by
  classical
  have turn (x h) : cross (T.orbital x h) (T.orbital x h) r =
      cross (T.kicked x h) (wave (0 : K) * T.kicked x h) r := by
    simp [cross, orbital, FermiSea.shift_turn]
  have even := apply_component_of_shift (0 : K) (phase (total (T.kick.dipole r)))
    (innerSL ℂ (ket T.source.state) ∘L T.source.act) (q := 0) fun a => by
      --> a : G
      --> ⊢ ((innerSL ℂ) (ket T.source.state) ∘SL T.source.act) ((shift fun x => a) (phase (total (T.kick.dipole r)))) = (wave 0) a * ((innerSL ℂ) (ket T.source.state) ∘SL T.source.act) (phase (total (T.kick.dipole r)))
      simpa using T.source.inner_shift_mul 1 _ a
  --> even : ((innerSL ℂ) (ket T.source.state) ∘SL T.source.act) ((component 0) (phase (total (T.kick.dipole r)))) = if 0 = 0 then ((innerSL ℂ) (ket T.source.state) ∘SL T.source.act) (phase (total (T.kick.dipole r))) else 0
  simp only [turn, sum_cross_kicked, mean, ← mul_smul_comm, integral_const_mul]
  --> ⊢ T.screen.kernel r * ∫ (a : ι → G), ‖T.source.state a‖ ^ 2 • ((component 0) (phase (total (T.kick.dipole r)))) a = …
  refine congrArg _ (.trans ?_ (even.trans (ite_eq_left rfl)))
  --> ⊢ … = ((innerSL ℂ) (ket T.source.state) ∘SL T.source.act) ((component 0) (phase (total (T.kick.dipole r))))
  simp [inner_ket, ← Complex.conj_mul', mul_assoc, mul_comm (T.source.state _)]

variable [DecidableEq κ]

/-- The wave function. -/
noncomputable def state : C(α → G, ℂ) :=
  ⟨fun x => T.source.state (fun i => x (σ (.inl i))) *
    slater (T.orbital fun i => x (σ (.inl i))) fun j => x (σ (.inr j)),
    .mul (by fun_prop) (.eval (continuous_slater.comp <| continuous_pi fun h =>
      (T.continuous_orbital h).comp (by fun_prop)) (by fun_prop))⟩

/-- For given sources, the state is a multiple of one determinant. -/
theorem slice_state : slice σ x (T.state σ) = T.source.state x • slater (T.orbital x) := by
  ext
  --> a✝ : κ → G  ⊢ ((slice σ x) (state σ T)) a✝ = (T.source.state x • slater (T.orbital x)) a✝
  simp [slice, state]

/-- The state is antisymmetric in each spin. -/
theorem state_swap [DecidableEq α] {i j : ι ⊕ κ} (ne : i ≠ j) (same : i.isLeft = j.isLeft)
    (x : α → G) : T.state σ (x ∘ Equiv.swap (σ i) (σ j)) = -T.state σ x := by
  simp only [state, ContinuousMap.coe_mk, comp_apply, σ.injective.swap_apply]
  --> ⊢ ((T.source.state fun i_1 => x (σ ((Equiv.swap i j) (Sum.inl i_1)))) * (slater (T.orbital fun i_1 => x (σ ((Equiv.swap i j) (Sum.inl i_1))))) fun j_1 => x (σ ((Equiv.swap i j) (Sum.inr j_1)))) = -((T.source.state fun i => x (σ (Sum.inl i))) * (slater (T.orbital fun i => x (σ (Sum.inl i)))) fun j => x (σ (Sum.inr j)))
  rcases i with i | i <;> rcases j with j | j <;> cases same <;> replace ne := ne_of_apply_ne _ ne
  --> i j : ι
  --> ⊢ ((T.source.state fun i_1 => x (σ ((Equiv.swap (Sum.inl i) (Sum.inl j)) (Sum.inl i_1)))) * (slater (T.orbital fun i_1 => x (σ ((Equiv.swap (Sum.inl i) (Sum.inl j)) (Sum.inl i_1))))) fun j_1 => x (σ ((Equiv.swap (Sum.inl i) (Sum.inl j)) (Sum.inr j_1)))) = …
  · have even (x : ι → G) : T.orbital (x ∘ Equiv.swap i j) = T.orbital x := by
      unfold orbital kicked field
      --> ⊢ (fun h => (T.screen.turn T.angle) (phase (-∑ j_1, (shift (-(x ∘ ⇑(Equiv.swap i j)) j_1)) T.kick.profile) * T.screen.orbital h)) = fun h => (T.screen.turn T.angle) (phase (-∑ j, (shift (-x j)) T.kick.profile) * T.screen.orbital h)
      rw [← (Equiv.swap i j).bijective.sum_comp fun j => shift (-x j) _]
      --> ⊢ … = fun h => (T.screen.turn T.angle) (phase (-∑ i_1, (shift (-x ((Equiv.swap i j) i_1))) T.kick.profile) * T.screen.orbital h)
      rfl
    rw [← neg_mul, FermiSea.state, ← slater_comp_swap _ _ ne, ← even fun i => x (σ (.inl i))]
    --> ⊢ (((slater T.source.orbital) …) * …) = (slater T.source.orbital) ((fun i => x (σ (Sum.inl i))) ∘ ⇑(Equiv.swap i j)) * (slater (T.orbital ((fun i => x (σ (Sum.inl i))) ∘ ⇑(Equiv.swap i j)))) fun j => x (σ (Sum.inr j))
    simp [Sum.inl_injective.swap_apply, Equiv.swap_apply_of_ne_of_ne, comp_def]
  --> i j : κ
  --> ⊢ ((T.source.state fun i_1 => x (σ ((Equiv.swap (Sum.inr i) (Sum.inr j)) (Sum.inl i_1)))) * (slater (T.orbital fun i_1 => x (σ ((Equiv.swap (Sum.inr i) (Sum.inr j)) (Sum.inl i_1))))) fun j_1 => x (σ ((Equiv.swap (Sum.inr i) (Sum.inr j)) (Sum.inr j_1)))) = …
  · rw [← mul_neg, ← slater_comp_swap _ _ ne]
    --> ⊢ … = … * … ((fun j => x (σ (Sum.inr j))) ∘ ⇑(Equiv.swap i j))
    simp [Sum.inr_injective.swap_apply, Equiv.swap_apply_of_ne_of_ne, comp_def]

/-- The screen moves with the sources. -/
theorem isHomogeneous : IsHomogeneous (T.state σ) := fun a => by
  --> ⊢ ∃ c, ‖c‖ = 1 ∧ ∀ (x : α → G), (state σ T) (x + fun x => a) = c * (state σ T) x
  refine ⟨wave (∑ h, T.source.momentum h) a * ∏ h, wave (T.screen.momentum h) a, by simp,
    fun x => ?_⟩
  --> x : α → G
  --> ⊢ (state σ T) (x + fun x => a) = ((wave (∑ h, T.source.momentum h)) a * ∏ h, (wave (T.screen.momentum h)) a) * (state σ T) x
  have field (x : ι → G) : shift a (T.field (x + fun _ => a)) = T.field x := by
    ext
    --> ⊢ ((shift a) (T.field (x + fun x => a))) a✝ = (T.field x) a✝
    simp [field, add_assoc]
  --> field : ∀ (x : ι → G), (shift a) (T.field (x + fun x => a)) = T.field x
  have screen (x : ι → G) : shift (fun _ => a) (slater (T.orbital (x + fun _ => a))) =
      (∏ h, wave (T.screen.momentum h) a) • slater (T.orbital x) := by
    rw [← slater.map_smul_univ]
    --> ⊢ … = slater fun i => (wave (T.screen.momentum i)) a • T.orbital x i
    simp [shift_slater, orbital, FermiSea.shift_turn, kicked, shift_phase, field, FermiSea.orbital]
  --> screen : ∀ (x : ι → G), (shift fun x => a) (slater (T.orbital (x + fun x => a))) = (∏ h, (wave (T.screen.momentum h)) a) • slater (T.orbital x)
  exact congr($(T.source.shift_state a) _ * $(screen _) _).trans (mul_mul_mul_comm ..)

variable [Fintype α]

/-- The state is normalised, since the screen's orbitals are orthonormal for all sources. -/
theorem norm_state : ‖ket (T.state σ)‖ = 1 := by
  rw [← T.source.norm_state, norm_eq_sqrt_re_inner (𝕜 := ℂ), norm_eq_sqrt_re_inner (𝕜 := ℂ),
    inner_eq_integral_slice σ, inner_ket]
  --> ⊢ √(RCLike.re (∫ (x : ι → G), ⟪ket ((slice σ x) (state σ T)), ket ((slice σ x) (state σ T))⟫)) = √(RCLike.re (∫ (x : ι → G), (starRingEnd ℂ) (T.source.state x) * T.source.state x))
  simp [slice_state, norm_smul, (T.orthonormal _).norm_slater, Complex.conj_mul']

/-! ## The kinetic energy -/

variable [DecidableEq α]

/-- The density matrix of the sources. When one of them moves, it shakes the screen. -/
theorem sum_inner_shift_source :
    ∑ i, ⟪ket (T.state σ), ket (shift (Pi.single (σ (.inl i)) r) (T.state σ))⟫ =
      T.source.kernel r * T.screen.survival (T.kick.dipole r) := by
  have move (x i) : slice σ x (shift (Pi.single (σ (.inl i)) r) (T.state σ)) =
      slice σ (x + Pi.single i r) (T.state σ) := by
    ext
    --> a✝ : κ → G  ⊢ ((slice σ x) …) a✝ = ((slice σ (x + Pi.single i r)) (state σ T)) a✝
    simp [slice, state, Pi.single_apply]
  have field (x i) :
      T.field (x + Pi.single i r) - T.field x = shift (-(x i + r)) (T.kick.dipole r) := by
    rw [field, field, neg_sub_neg, ← sum_sub_distrib, Fintype.sum_eq_single i (by simp +contextual)]
    --> ⊢ (shift (-x i)) T.kick.profile - (shift (-(x + Pi.single i r) i)) T.kick.profile = …
    ext
    --> ⊢ ((shift (-x i)) T.kick.profile - …) a✝ = ((shift (-(x i + r))) (T.kick.dipole r)) a✝
    simp [Kick.dipole, add_assoc]
  have overlap (x i) : ⟪ket (slater (T.orbital x)), ket (slater (T.orbital (x + Pi.single i r)))⟫ =
      T.screen.survival (T.kick.dipole r) := by
    rw [← T.screen.survival_shift _ (-(x i + r)), ← field, FermiSea.survival,
      FermiSea.phase_mul_state, ← star_phase_mul (T.field_real x)]
    --> ⊢ … = ⟪ket T.screen.state, ket (slater fun h => star (phase (T.field x)) * phase (T.field (x + Pi.single i r)) * T.screen.orbital h)⟫
    simp [FermiSea.state, inner_slater, orbital, kicked, inner_ket_mul, mul_assoc]
  have free := T.source.orthonormal.inner_excite fun h => shift r (T.source.orbital h)
  --> free : ⟪ket (slater T.source.orbital), ket (excite T.source.orbital fun h => (shift r) (T.source.orbital h))⟫ = ∑ h, ⟪ket (T.source.orbital h), ket ((shift r) (T.source.orbital h))⟫
  rw [← sum_shift_slater, map_sum, inner_sum, ← FermiSea.state] at free
  --> free : ∑ i, ⟪ket T.source.state, ket ((shift (Pi.single i r)) T.source.state)⟫ = …
  simp only [inner_eq_integral_slice σ, move, slice_state, map_smul, inner_smul_left,
    inner_smul_right, overlap, ← mul_assoc, integral_mul_const, ← sum_mul]
  --> ⊢ (∑ i, ∫ (a : ι → G), T.source.state (a + Pi.single i r) * (starRingEnd ℂ) (T.source.state a)) * T.screen.survival (T.kick.dipole r) = …
  exact congrArg (· * _) (.trans (by simp [inner_ket, mul_comm])
    (free.trans (by simp [FermiSea.kernel, FermiSea.orbital])))

/-- The density matrix of the screen, which the turn doesn't change. -/
theorem sum_inner_shift_screen :
    ∑ j, ⟪ket (T.state σ), ket (shift (Pi.single (σ (.inr j)) r) (T.state σ))⟫ =
      T.screen.kernel r * T.source.survival (T.kick.dipole r) := by
  have move (x j) : slice σ x (shift (Pi.single (σ (.inr j)) r) (T.state σ)) =
      shift (Pi.single j r) (slice σ x (T.state σ)) := by
    ext
    --> a✝ : κ → G  ⊢ ((slice σ x) …) a✝ = ((shift (Pi.single j r)) ((slice σ x) (state σ T))) a✝
    simp [slice, state, Pi.single_apply]
  have back (φ : C(G, ℂ)) : cross φ φ r = ⟪ket φ, ket (shift r φ)⟫ := by
    rw [cross_apply, inner_ket, ← integral_add_right_eq_self _ r]
    --> ⊢ ∫ (x : G), (starRingEnd ℂ) (φ (x + r - r)) * φ (x + r) = ∫ (x : G), (starRingEnd ℂ) (φ x) * ((shift r) φ) x
    simp
  rw [← inner_sum, ← map_sum, inner_eq_integral_slice σ, ← mean_cross]
  --> ⊢ ∫ (x : ι → G), ⟪ket ((slice σ x) (state σ T)), ket ((slice σ x) (∑ x, (shift (Pi.single (σ (Sum.inr x)) r)) (state σ T)))⟫ = T.mean fun x => ∑ h, (cross (T.orbital x h) (T.orbital x h)) r
  simp only [map_sum (slice σ _), move, slice_state, map_smul, ← smul_sum, sum_shift_slater,
    inner_smul_left, inner_smul_right, (T.orthonormal _).inner_excite]
  --> ⊢ ∫ (x : ι → G), T.source.state x * ((starRingEnd ℂ) (T.source.state x) * ∑ h, ⟪ket (T.orbital x h), ket ((shift r) (T.orbital x h))⟫) = …
  simp [mean, back, ← mul_assoc, Complex.mul_conj']

/-- **The kinetic energy** is that of the free seas, plus a term of the second order. -/
theorem sum_norm_shift_sub_sq_le :
    ∑ i, ‖ket (shift (Pi.single i r) (T.state σ)) - ket (T.state σ)‖ ^ 2 ≤
      ∑ h, (‖wave (T.source.momentum h) r - 1‖ ^ 2 + T.kick.variance T.screen r) +
        ∑ h, (‖wave (T.screen.momentum h) r - 1‖ ^ 2 + T.kick.variance T.source r) := by
  have spin {ι κ : Type} [Fintype ι] [Fintype κ] [DecidableEq κ] (A : FermiSea ι K)
      (B : FermiSea κ K) {z : ι → ℂ} (eq : ∑ i, z i = A.kernel r * B.survival (T.kick.dipole r)) :
      ∑ i, (1 - 2 * (z i).re + 1) ≤
        ∑ h, (‖wave (A.momentum h) r - 1‖ ^ 2 + T.kick.variance B r) := by
    trans ∑ h, (1 - 2 * (wave (A.momentum h) r * B.survival (T.kick.dipole r)).re + 1)
    --> ⊢ ∑ i, (1 - 2 * (z i).re + 1) ≤ ∑ h, (1 - 2 * ((wave (A.momentum h)) r * B.survival (T.kick.dipole r)).re + 1)
    · simp only [sum_add_distrib, sum_sub_distrib, ← mul_sum, ← Complex.re_sum, eq, ← sum_mul]
      --> ⊢ ∑ x, 1 - 2 * (A.kernel r * B.survival (T.kick.dipole r)).re + ∑ x, 1 ≤ ∑ x, 1 - 2 * ((∑ i, (wave (A.momentum i)) r) * B.survival (T.kick.dipole r)).re + ∑ x, 1
      simp [FermiSea.kernel, FermiSea.orbital]
    --> ⊢ ∑ h, (1 - 2 * ((wave (A.momentum h)) r * B.survival (T.kick.dipole r)).re + 1) ≤ …
    refine sum_le_sum fun h _ => ?_
    --> h : ι;  x✝ : h ∈ univ  ⊢ … + 1 ≤ ‖(wave (A.momentum h)) r - 1‖ ^ 2 + T.kick.variance B r
    have := Complex.re_le_norm (wave (A.momentum h) r * (1 - B.survival (T.kick.dipole r)))
    --> this : ((wave (A.momentum h)) r * (1 - B.survival (T.kick.dipole r))).re ≤ ‖(wave (A.momentum h)) r * (1 - B.survival (T.kick.dipole r))‖
    grw [norm_mul, norm_wave, norm_sub_rev, B.norm_survival_sub_one_le (T.kick.dipole_real r)
      (by simp), Kick.norm_ripple_dipole_sq, mul_one_sub, Complex.sub_re] at this
    --> this : ((wave (A.momentum h)) r).re - ((wave (A.momentum h)) r * B.survival (T.kick.dipole r)).re ≤ 1 * (T.kick.variance B r / 2)
    rw [Complex.norm_sub_one_sq_eq_of_norm_eq_one (by simp)]
    --> ⊢ … ≤ 2 * (1 - ((wave (A.momentum h)) r).re) + T.kick.variance B r
    linarith
  simp only [norm_sub_rev (ket _) (ket (T.state σ)), norm_sub_sq (𝕜 := ℂ) (ket _), norm_shift,
    norm_state, one_pow]
  --> ⊢ ∑ x, (1 - 2 * RCLike.re ⟪ket (state σ T), ket ((shift (Pi.single x r)) (state σ T))⟫ + 1) ≤ …
  rw [← σ.sum_comp, Fintype.sum_sum_type]
  --> ⊢ ∑ a₁, (1 - 2 * RCLike.re ⟪ket (state σ T), ket ((shift (Pi.single (σ (Sum.inl a₁)) r)) (state σ T))⟫ + 1) + ∑ a₂, (1 - 2 * RCLike.re ⟪ket (state σ T), ket ((shift (Pi.single (σ (Sum.inr a₂)) r)) (state σ T))⟫ + 1) ≤ …
  exact add_le_add (spin _ _ (T.sum_inner_shift_source σ r))
    (spin _ _ (T.sum_inner_shift_screen σ r))

end Trial

end Jellium.Liquid

end Liquid.State

section Liquid.Pairs

/-! # The pair density of the trial state

For given sources, the screen repels like a classical cloud of charge, less its exchange hole. That
hole is the square of a density matrix, so on average it is at least as deep as the hole of the
*mean* density matrix, which we know. This gives a function above the pair density, whose Fourier
transform has only one unknown: the variance `Trial.screened`. -/

open MeasureTheory Finset Function ComplexConjugate
open scoped ComplexInnerProductSpace

namespace Jellium.Liquid

variable {G K ι κ α : Type} [Torus G] [AddCommGroup K] [Momenta K G] [Fintype ι] [Fintype κ]

namespace FermiSea

variable (S : FermiSea ι K)

/-- The exchange hole of a free sea. -/
noncomputable def hole : C(G, ℂ) := star S.kernel * S.kernel

/-- It is the squared modulus of the density matrix. -/
theorem hole_apply (r : G) : S.hole r = (‖S.kernel r‖ ^ 2 : ℝ) := by simp [hole, Complex.conj_mul']

/-- Its spectrum counts the momenta that two copies of the sea share. -/
@[simp] theorem coeff_hole (k : K) : coeff k S.hole = (Fintype.card ι - S.crescent k : ℝ) := by
  simpa [mul_comm (wave k), inner_ket_mul, hole] using S.inner_kernel k 0

/-- It is deepest on contact, where it removes all `N ^ 2` pairs. -/
theorem norm_hole_le : ‖S.hole‖ ≤ Fintype.card ι ^ 2 :=
  (ContinuousMap.norm_le _ (by simp)).2 fun r => by
    --> ⊢ ‖S.hole r‖ ≤ ↑(Fintype.card ι) ^ 2
    grw [hole_apply, Complex.norm_of_nonneg (by simp), kernel, ContinuousMap.sum_apply, norm_sum_le]
    --> ⊢ (∑ i, ‖(S.orbital i) r‖) ^ 2 ≤ ↑(Fintype.card ι) ^ 2
    simp [orbital]

end FermiSea

namespace Trial

variable (T : Trial ι κ K) (σ : ι ⊕ κ ≃ α) (x : ι → G) (k : K) (r : G)

/-- The screen's density. -/
noncomputable def density : C(G, ℂ) := ∑ h, star (T.orbital x h) * T.orbital x h

/-- Its Fourier components are the induced density waves. -/
theorem coeff_density : coeff k (T.density x) = conj (T.induced k x) := by
  simp [density, induced, mul_comm (wave k), inner_ket_mul]

/-- By Pauli's principle, the turn can't focus the screen very much. -/
theorem norm_density_le : ‖T.density x r‖ ≤ 10 * Fintype.card κ := by
  classical
  have each (h) : ‖T.orbital x h r‖ ^ 2 ≤
      2 + 8 * ‖⟪ket (T.kicked x h), ket (shift (-r) T.screen.kernel)⟫‖ ^ 2 := by
    obtain ⟨t, real⟩ := exists_eq_real (T.field_real x) r
    --> t : ℝ;  real : (T.field x) r = ↑t
    have : T.orbital x h r = T.kicked x h r + (.exp (T.angle * .I) - 1) *
        ⟪ket (shift (-r) T.screen.kernel), ket (T.kicked x h)⟫ := by
      simp [orbital, FermiSea.turn, inside_apply, FermiSea.kernel, FermiSea.orbital, wave_apply_neg]
    grw [this, norm_add_le, add_sq_le, norm_mul, norm_sub_le, norm_inner_symm]
    --> ⊢ 2 * (‖(T.kicked x h) r‖ ^ 2 + ((‖Complex.exp (↑T.angle * Complex.I)‖ + ‖1‖) * …) ^ 2) ≤ 2 + 8 * ‖⟪ket (T.kicked x h), ket ((shift (-r)) T.screen.kernel)⟫‖ ^ 2
    simp [kicked, phase_apply, real, FermiSea.orbital]
    --> ⊢ 2 * (1 + ((1 + 1) * ‖⟪ket (phase (T.field x) * wave (T.screen.momentum h)), ket ((shift (-r)) T.screen.kernel)⟫‖) ^ 2) ≤ 2 + 8 * ‖⟪ket (phase (T.field x) * wave (T.screen.momentum h)), ket ((shift (-r)) T.screen.kernel)⟫‖ ^ 2
    linarith
  have bessel := (orthonormal_iff_ite (v := fun h => ket (T.kicked x h)).2 fun i j =>
    (T.screen.inner_turn ..).symm.trans (T.orthonormal x i j)).sum_inner_products_le (s := univ)
  --> bessel : ∀ (x_1 : Hilbert G), ∑ i, ‖⟪ket (T.kicked x i), x_1⟫‖ ^ 2 ≤ ‖x_1‖ ^ 2
  grw [density, ContinuousMap.sum_apply, norm_sum_le_of_le _ fun h _ =>
    le_trans (by simp [sq]) (each h), sum_add_distrib, ← mul_sum, bessel, norm_shift,
    ← one_mul T.screen.kernel, ← FermiSea.overHole_norm_sq]
  --> ⊢ (∑ x, 2 + 8 * T.screen.overHole fun r => ‖1 r‖ ^ 2) ≤ 10 * ↑(Fintype.card κ)
  simp [FermiSea.overHole_const]
  --> ⊢ ↑(Fintype.card κ) * 2 + 8 * ↑(Fintype.card κ) ≤ 10 * ↑(Fintype.card κ)
  linarith

/-- The density of the pairs that involve the screen, if that is a classical cloud. -/
noncomputable def direct : C(G, ℂ) := cross (T.density x) (T.density x) +
  ∑ j, (shift (x j) (T.density x) + (star (shift (x j) (T.density x))).comp (-.id G))

/-- The screen's exchange hole. -/
noncomputable def exchange : C(G, ℂ) :=
  ∑ h, ∑ j, cross (star (T.orbital x h) * T.orbital x j) (star (T.orbital x h) * T.orbital x j)

/-- The direct term is continuous in the sources' positions. -/
@[fun_prop] theorem continuous_direct : Continuous T.direct := by unfold direct density; /-> ⊢ Continuous fun x => cross (∑ h, star (T.orbital x h) * T.orbital x h) (∑ h, star (T.orbital x h) * T.orbital x h) + ∑ j, ((shift (x j)) (∑ h, star (T.orbital x h) * T.orbital x h) + (star ((shift (x j)) (∑ h, star (T.orbital x h) * T.orbital x h))).comp (-ContinuousMap.id G)) -/ fun_prop

/-- So is the exchange hole. -/
@[fun_prop] theorem continuous_exchange : Continuous T.exchange := by unfold exchange; /-> ⊢ Continuous fun x => ∑ h, ∑ j, cross (star (T.orbital x h) * T.orbital x j) (star (T.orbital x h) * T.orbital x j) -/ fun_prop

/-- The screen changes each wave of the classical charge. -/
theorem coeff_direct : coeff k (T.direct x) =
    (‖total (wave k) x + T.induced k x‖ ^ 2 - ‖total (wave k) x‖ ^ 2 : ℝ) := by
  have mirror (φ : C(G, ℂ)) : coeff k ((star φ).comp (-.id G)) = conj (coeff k φ) := by
    rw [coeff_eq, coeff_eq, ← integral_neg_eq_self, ← integral_conj]
    --> ⊢ ∫ (x : G), (starRingEnd ℂ) ((wave k) (-x)) * … (-x) = ∫ (x : G), (starRingEnd ℂ) ((starRingEnd ℂ) ((wave k) x) * φ x)
    simp [wave_apply_neg]
  simp [direct, mirror, coeff_density, sum_add_distrib, ← sum_mul, ← Complex.conj_mul', total_apply]
  --> ⊢ (T.induced k) x * (starRingEnd ℂ) ((T.induced k) x) + ((∑ i, (wave k) (x i)) * (starRingEnd ℂ) ((T.induced k) x) + (∑ i, (starRingEnd ℂ) ((wave k) (x i))) * (T.induced k) x) = (∑ i, (starRingEnd ℂ) ((wave k) (x i)) + (starRingEnd ℂ) ((T.induced k) x)) * (∑ i, (wave k) (x i) + (T.induced k) x) - (∑ i, (starRingEnd ℂ) ((wave k) (x i))) * ∑ i, (wave k) (x i)
  ring

/-- The direct term is bounded, since the screen's density is. -/
theorem norm_direct_le :
    ‖T.direct x‖ ≤ (10 * Fintype.card κ) ^ 2 + Fintype.card ι * (20 * Fintype.card κ) := by
  refine (ContinuousMap.norm_le _ (by positivity)).2 fun r => norm_add_le_of_le ?_ ?_
  --> r : G  ⊢ ‖(cross (T.density x) (T.density x)) r‖ ≤ (10 * ↑(Fintype.card κ)) ^ 2
  · grw [cross_apply, norm_integral_le_of_norm_le_const (.of_forall fun y => norm_mul_le_of_le
      ((RCLike.norm_conj _).trans_le (T.norm_density_le ..)) (T.norm_density_le ..))]
    --> ⊢ 10 * ↑(Fintype.card κ) * (10 * ↑(Fintype.card κ)) * volume.real Set.univ ≤ (10 * ↑(Fintype.card κ)) ^ 2
    simp [sq]
  --> r : G
  --> ⊢ ‖(∑ j, ((shift (x j)) (T.density x) + (star ((shift (x j)) (T.density x))).comp (-ContinuousMap.id G))) r‖ ≤ …
  · rw [ContinuousMap.sum_apply]
    --> ⊢ ‖∑ i, ((shift (x i)) (T.density x) + (star ((shift (x i)) (T.density x))).comp (-ContinuousMap.id G)) r‖ ≤ …
    refine (norm_sum_le_of_le _ fun j _ => norm_add_le_of_le (T.norm_density_le ..)
      ((norm_star _).trans_le (T.norm_density_le ..))).trans (by simp; /-> ⊢ ↑(Fintype.card ι) * (10 * ↑(Fintype.card κ)) + ↑(Fintype.card ι) * (10 * ↑(Fintype.card κ)) ≤ … -/ linarith)

/-- The square of the density matrix lies above its tangent at any number `c`. -/
theorem le_exchange (c : ℂ) :
    2 * (conj c * ∑ h, cross (T.orbital x h) (T.orbital x h) r).re - ‖c‖ ^ 2 ≤
      (T.exchange x r).re := by
  let γ := ∑ h, star (shift (-r) (T.orbital x h)) * T.orbital x h
  have square : T.exchange x r = ⟪ket γ, ket γ⟫ := by
    rw [map_sum, sum_inner]
    --> ⊢ (T.exchange x) r = ∑ i, ⟪ket (star ((shift (-r)) (T.orbital x i)) * T.orbital x i), ∑ x_1, ket (star ((shift (-r)) (T.orbital x x_1)) * T.orbital x x_1)⟫
    simp only [inner_sum, exchange, ContinuousMap.sum_apply, cross_apply, inner_ket]
    --> ⊢ ∑ x_1, ∑ x_2, ∫ (y : G), (starRingEnd ℂ) ((star (T.orbital x x_1) * T.orbital x x_2) (y - r)) * (star (T.orbital x x_1) * T.orbital x x_2) y = ∑ x_1, ∑ x_2, ∫ (x_3 : G), (starRingEnd ℂ) (… x_3) * (star ((shift (-r)) (T.orbital x x_2)) * T.orbital x x_2) x_3
    congr! 4
    --> x✝² : κ;  a✝¹ : x✝² ∈ univ;  x✝¹ : κ;  a✝ : x✝¹ ∈ univ
    --> ⊢ (starRingEnd ℂ) ((star (T.orbital x x✝²) * T.orbital x x✝¹) (x✝ - r)) * (star (T.orbital x x✝²) * T.orbital x x✝¹) x✝ = (starRingEnd ℂ) ((star ((shift (-r)) (T.orbital x x✝²)) * T.orbital x x✝²) x✝) * (star ((shift (-r)) (T.orbital x x✝¹)) * T.orbital x x✝¹) x✝
    simpa [← sub_eq_add_neg] using mul_mul_mul_comm ..
  have mean : ∑ h, cross (T.orbital x h) (T.orbital x h) r = ⟪ket (wave (0 : K)), ket γ⟫ := by
    simp [γ, cross, ← inner_ket_mul]
  have := norm_sub_sq (𝕜 := ℂ) (c • ket (wave (0 : K))) (ket γ) ▸ sq_nonneg _
  --> this : 0 ≤ ‖c • ket (wave 0)‖ ^ 2 - 2 * RCLike.re ⟪c • ket (wave 0), ket γ⟫ + ‖ket γ‖ ^ 2
  rw [inner_smul_left, norm_smul, norm_ket_wave, norm_sq_eq_re_inner (𝕜 := ℂ) (ket γ)] at this
  --> this : 0 ≤ (‖c‖ * 1) ^ 2 - 2 * RCLike.re ((starRingEnd ℂ) c * ⟪ket (wave 0), ket γ⟫) + RCLike.re ⟪ket γ, ket γ⟫
  simp only [square, mean, ← RCLike.re_to_complex]
  --> ⊢ 2 * RCLike.re ((starRingEnd ℂ) c * ⟪ket (wave 0), ket γ⟫) - ‖c‖ ^ 2 ≤ RCLike.re ⟪ket γ, ket γ⟫
  linarith

variable [DecidableEq ι]

omit [Fintype κ] in
/-- The mean over the sources commutes with any bounded linear map. -/
theorem map_mean {E F : Type} [NormedAddCommGroup E] [NormedSpace ℝ E] [CompleteSpace E]
    [NormedAddCommGroup F] [NormedSpace ℝ F] [CompleteSpace F] (ℓ : E →L[ℝ] F) {u : (ι → G) → E}
    (hu : Continuous u) : ℓ (T.mean u) = T.mean fun x => ℓ (u x) :=
  (ℓ.integral_comp_comm Torus.integrable).symm.trans (by simp [mean])

/-- The exchange hole fades by at most the variance of the phase across it. -/
theorem le_mean_exchange :
    ‖T.screen.kernel r‖ ^ 2 * (1 - T.kick.variance T.source r) ≤ (T.mean T.exchange r).re := by
  have near := (Complex.re_le_norm _).trans <| (norm_sub_rev ..).trans_le <|
    T.source.norm_survival_sub_one_le (T.kick.dipole_real r) (by simp)
  --> near : (1 - T.source.survival (T.kick.dipole r)).re ≤ ‖ket (T.source.ripple (T.kick.dipole r))‖ ^ 2 / 2
  have tangent := T.map_mean (Complex.reCLM ∘L .mul ℝ ℂ (conj (T.screen.kernel r)))
    (u := fun x => ∑ h, cross (T.orbital x h) (T.orbital x h) r) (by fun_prop)
  --> tangent : (Complex.reCLM ∘SL (ContinuousLinearMap.mul ℝ ℂ) ((starRingEnd ℂ) (T.screen.kernel r))) (T.mean fun x => ∑ h, (cross (T.orbital x h) (T.orbital x h)) r) = T.mean fun x => (Complex.reCLM ∘SL (ContinuousLinearMap.mul ℝ ℂ) ((starRingEnd ℂ) (T.screen.kernel r))) (∑ h, (cross (T.orbital x h) (T.orbital x h)) r)
  refine le_trans ?_ (T.map_mean (Complex.reCLM ∘L ContinuousMap.evalCLM ℝ r)
    T.continuous_exchange).ge
  --> ⊢ … ≤ T.mean fun x => (Complex.reCLM ∘SL ContinuousMap.evalCLM ℝ r) (T.exchange x)
  simp only [ContinuousLinearMap.comp_apply, ContinuousLinearMap.mul_apply', Complex.reCLM_apply,
    mean_cross, ← mul_assoc, Complex.conj_mul', ← Complex.ofReal_pow, Complex.re_ofReal_mul]
    at tangent
  --> tangent : ‖T.screen.kernel r‖ ^ 2 * (T.source.survival (T.kick.dipole r)).re = T.mean fun x => ((starRingEnd ℂ) (T.screen.kernel r) * …).re
  refine le_trans ?_ (Torus.integral_mono fun x =>
    smul_le_smul_of_nonneg_left (T.le_exchange x r (T.screen.kernel r)) (sq_nonneg _))
  --> ⊢ … ≤ ∫ (x : ι → G), ‖T.source.state x‖ ^ 2 • (2 * ((starRingEnd ℂ) (T.screen.kernel r) * ∑ h, (cross (T.orbital x h) (T.orbital x h)) r).re - ‖T.screen.kernel r‖ ^ 2)
  simp only [smul_sub, ← mul_smul_comm]
  --> ⊢ … ≤ ∫ (x : ι → G), 2 * ‖T.source.state x‖ ^ 2 • … - ‖T.source.state x‖ ^ 2 • ‖T.screen.kernel r‖ ^ 2
  rw [integral_sub Torus.integrable Torus.integrable, integral_const_mul, ← mean, ← mean, ← tangent,
    mean_const, ← Kick.norm_ripple_dipole_sq]
  --> ⊢ ‖T.screen.kernel r‖ ^ 2 * (1 - ‖ket (T.source.ripple (T.kick.dipole r))‖ ^ 2) ≤ 2 * (‖T.screen.kernel r‖ ^ 2 * (T.source.survival (T.kick.dipole r)).re) - ‖T.screen.kernel r‖ ^ 2
  rw [Complex.sub_re, Complex.one_re] at near
  --> near : 1 - (T.source.survival (T.kick.dipole r)).re ≤ ‖ket (T.source.ripple (T.kick.dipole r))‖ ^ 2 / 2
  nlinarith [sq_nonneg ‖T.screen.kernel r‖]

/-- The pair density, before we subtract the screen's exchange hole. -/
noncomputable def classical : C(G, ℂ) :=
  (Fintype.card ι ^ 2 : ℂ) • wave (0 : K) - T.source.hole + T.mean T.direct

/-- The structure factor of the sources and the cloud. -/
theorem coeff_classical : coeff k T.classical =
    (‖T.source.act (total (wave k) + T.induced k)‖ ^ 2 - Fintype.card ι : ℝ) := by
  classical
  have direct : coeff k (T.mean T.direct) = (‖T.source.act (total (wave k) + T.induced k)‖ ^ 2 -
      ‖ket (total (wave k) * T.source.state)‖ ^ 2 : ℝ) := by
    refine (T.map_mean ((coeff k).restrictScalars ℝ) T.continuous_direct).trans ?_
    --> ⊢ (T.mean fun x => (ContinuousLinearMap.restrictScalars ℝ (coeff k)) (T.direct x)) = …
    rw [FermiSea.act_apply, norm_ket_sq, norm_ket_sq,
      ← integral_sub Torus.integrable Torus.integrable, ← integral_complex_ofReal]
    --> ⊢ … = ∫ (x : ι → G), ↑(‖((total (wave k) + T.induced k) * T.source.state) x‖ ^ 2 - ‖(total (wave k) * T.source.state) x‖ ^ 2)
    simp [mean, coeff_direct, mul_pow, mul_sub, mul_comm]
  rw [classical, map_add, direct, FermiSea.total_mul_state, map_add ket,
    norm_add_sq (𝕜 := ℂ) (ket _), FermiSea.norm_ripple_wave_sq, map_smul ket, inner_smul_left]
  --> ⊢ (coeff k) (↑(Fintype.card ι) ^ 2 • wave 0 - T.source.hole) + ↑(… - (‖(↑(Fintype.card ι) * (coeff 0) (wave k)) • ket T.source.state‖ ^ 2 + 2 * RCLike.re ((starRingEnd ℂ) (↑(Fintype.card ι) * (coeff 0) (wave k)) * ⟪ket T.source.state, ket (T.source.ripple (wave k))⟫) + T.source.crescent k)) = ↑(‖T.source.act (total (wave k) + T.induced k)‖ ^ 2 - ↑(Fintype.card ι))
  by_cases zero : k = 0 <;> simp [zero, eq_comm (b := k), norm_smul, -wave_zero]

variable [DecidableEq κ] [Fintype α]

/-- Slater and Condon's rule, for given sources. -/
theorem norm_slice_sq : ‖ket (slice σ x (total (wave k) * T.state σ))‖ ^ 2 =
    ‖(total (wave k) x + T.induced k x) * T.source.state x‖ ^ 2 +
      ‖T.source.state x‖ ^ 2 • (Fintype.card κ - coeff k (T.exchange x)) := by
  have hφ := T.orthonormal x
  --> hφ : IsOrthonormal (T.orbital x)
  have split : slice σ x (total (wave k)) = total (wave k) x • 1 + total (wave k) := by
    ext
    --> a✝ : κ → G  ⊢ ((slice σ x) (total (wave k))) a✝ = ((total (wave k)) x • 1 + total (wave k)) a✝
    simp [slice, total_apply, ← σ.sum_comp]
  have unit (h) : ‖ket (wave k * T.orbital x h)‖ ^ 2 = 1 := by
    rw [← one_pow 2, ← hφ.norm_orbital h]
    --> ⊢ ‖ket (wave k * T.orbital x h)‖ ^ 2 = ‖ket (T.orbital x h)‖ ^ 2
    simp [norm_ket_sq]
  have exchange (h j) : ‖coeff k (star (T.orbital x h) * T.orbital x j)‖ =
      ‖⟪ket (T.orbital x j), ket (wave k * T.orbital x h)⟫‖ := by
    rw [norm_inner_symm, mul_comm (wave k), inner_ket_mul, inner_wave]
  rw [← Complex.ofReal_pow, map_mul, split, slice_state, mul_smul_comm, add_mul, smul_one_mul,
    total_mul_slater, excite_eq, ← add_assoc, ← add_smul, map_smul, norm_smul, mul_pow, map_add,
    norm_add_sq (𝕜 := ℂ), hφ.norm_excite_sq, map_smul, inner_smul_left, hφ.inner_excite]
  simp only [hφ.outside_outside, hφ.inner_outside]
  --> ⊢ ↑(‖T.source.state x‖ ^ 2 * (‖((total (wave k)) x + ∑ h, ⟪ket (T.orbital x h), ket (wave k * T.orbital x h)⟫) • ket (slater (T.orbital x))‖ ^ 2 + 2 * RCLike.re ((starRingEnd ℂ) ((total (wave k)) x + ∑ h, ⟪ket (T.orbital x h), ket (wave k * T.orbital x h)⟫) * ∑ x, 0) + (‖∑ x, 0‖ ^ 2 + ∑ x_1, ‖ket ((outside (T.orbital x)) (wave k * T.orbital x x_1))‖ ^ 2))) = …
  simp [hφ.norm_outside_sq, unit, norm_smul, hφ.norm_slater, Trial.exchange, induced,
    Complex.conj_mul', exchange]
  --> ⊢ ↑‖T.source.state x‖ ^ 2 * (↑‖(total (wave k)) x + …‖ ^ 2 + (↑(Fintype.card κ) - ∑ x_1, ∑ x_2, ↑‖⟪ket (T.orbital x x_2), ket (wave k * T.orbital x x_1)⟫‖ ^ 2)) = (↑‖(total (wave k)) x + …‖ * ↑‖T.source.state x‖) ^ 2 + ↑‖T.source.state x‖ ^ 2 * (↑(Fintype.card κ) - ∑ x_1, ∑ x_2, ↑‖⟪ket (T.orbital x x_2), ket (wave k * T.orbital x x_1)⟫‖ ^ 2)
  ring

variable [DecidableEq α]

/-- The rule of Slater and Condon, averaged over the sources. -/
theorem pairDensity_eq : pairDensity (T.state σ) r = T.classical r - T.mean T.exchange r := by
  suffices ⟨fun r => pairDensity (T.state σ) r, by fun_prop⟩ = T.classical - T.mean T.exchange from
    congr($this r)
  refine ext_coeff fun k : K => (coeff_eq ..).trans ((integral_pairDensity _ k).trans ?_)
  --> k : K
  --> ⊢ ↑(‖ket (total (wave k) * state σ T)‖ ^ 2 - ↑(Fintype.card α) * ‖ket (state σ T)‖ ^ 2) = (coeff k) (T.classical - T.mean T.exchange)
  have all := inner_eq_integral_slice σ (total (wave k) * T.state σ) (total (wave k) * T.state σ)
  --> all : ⟪ket (total (wave k) * state σ T), ket (total (wave k) * state σ T)⟫ = ∫ (x : ι → G), ⟪ket ((slice σ x) (total (wave k) * state σ T)), ket ((slice σ x) (total (wave k) * state σ T))⟫
  simp only [inner_self_eq_norm_sq_to_K, Complex.coe_algebraMap, norm_slice_sq, smul_sub] at all
  --> all : ↑‖ket (total (wave k) * state σ T)‖ ^ 2 = ∫ (x : ι → G), ↑‖((total (wave k)) x + (T.induced k) x) * T.source.state x‖ ^ 2 + (‖T.source.state x‖ ^ 2 • ↑(Fintype.card κ) - ‖T.source.state x‖ ^ 2 • (coeff k) (T.exchange x))
  rw [Torus.integral_add, integral_sub Torus.integrable Torus.integrable, integral_smul_const,
    ← norm_ket_sq] at all
  --> all : … = (∫ (x : ι → G), …) + (‖ket T.source.state‖ ^ 2 • ↑(Fintype.card κ) - ∫ (a : ι → G), ‖T.source.state a‖ ^ 2 • (coeff k) (T.exchange a))
  rw [map_sub, coeff_classical, FermiSea.act_apply, norm_ket_sq (_ * T.source.state),
    show coeff k (T.mean _) = _ from T.map_mean ((coeff k).restrictScalars ℝ) T.continuous_exchange]
  --> ⊢ … = ↑((∫ (x : ι → G), ‖((total (wave k) + T.induced k) * T.source.state) x‖ ^ 2) - ↑(Fintype.card ι)) - T.mean fun x => (ContinuousLinearMap.restrictScalars ℝ (coeff k)) (T.exchange x)
  simp [all, norm_state, mean, ← integral_complex_ofReal, ← Fintype.card_congr σ]
  --> ⊢ (∫ (x : ι → G), (↑‖(total (wave k)) x + (T.induced k) x‖ * ↑‖T.source.state x‖) ^ 2) + (↑(Fintype.card κ) - ∫ (a : ι → G), ↑‖T.source.state a‖ ^ 2 * (coeff k) (T.exchange a)) - (↑(Fintype.card ι) + ↑(Fintype.card κ)) = (∫ (x : ι → G), (↑‖(total (wave k)) x + (T.induced k) x‖ * ↑‖T.source.state x‖) ^ 2) - ↑(Fintype.card ι) - ∫ (a : ι → G), ↑‖T.source.state a‖ ^ 2 * (coeff k) (T.exchange a)
  ring

/-- At least this part of the screen's exchange hole survives the kicks. -/
noncomputable def fading : C(G, ℂ) := ⟨fun r => (1 - T.kick.variance T.source r : ℝ), by fun_prop⟩

/-- A function above the pair density, less its value `N ^ 2` at large distances. -/
noncomputable def correlation : C(G, ℂ) :=
  T.classical - ((Fintype.card ι + Fintype.card κ) ^ 2 : ℂ) • wave (0 : K) -
    T.fading * T.screen.hole

/-- It does lie above the pair density, at every separation. -/
theorem pairDensity_le :
    pairDensity (T.state σ) r - Fintype.card α ^ 2 ≤ (T.correlation r).re := by
  have := congrArg Complex.re (T.pairDensity_eq σ r)
  --> this : (↑(pairDensity (state σ T) r)).re = (T.classical r - (T.mean T.exchange) r).re
  simp [correlation, fading, FermiSea.hole_apply, ← Fintype.card_congr σ, sq] at this ⊢
  --> this : pairDensity (state σ T) r = (T.classical r).re - ((T.mean T.exchange) r).re
  --> ⊢ pairDensity (state σ T) r ≤ (T.classical r).re - (↑(Fintype.card ι) + ↑(Fintype.card κ)) * (↑(Fintype.card ι) + ↑(Fintype.card κ)) - (1 - T.kick.variance T.source r) * (‖T.screen.kernel r‖ * ‖T.screen.kernel r‖) + (↑(Fintype.card ι) + ↑(Fintype.card κ)) * (↑(Fintype.card ι) + ↑(Fintype.card κ))
  linarith [T.le_mean_exchange r]

omit [DecidableEq κ]

/-- The pair distribution is bounded, so that the core of `1 / r` does no harm. -/
theorem norm_correlation_le (weak : 4 * ∑ q ∈ T.kick.waves, T.kick.power T.source q ≤ 1) :
    ‖T.correlation‖ ≤ 102 * (Fintype.card ι + Fintype.card κ) ^ 2 := by
  have mean {c} (le : ∀ x, ‖T.direct x‖ ≤ c) : ‖T.mean T.direct‖ ≤ c := by
    grw [← T.mean_const c, Trial.mean, norm_integral_le_integral_norm]
    --> ⊢ ∫ (a : ι → G), ‖‖T.source.state a‖ ^ 2 • T.direct a‖ ≤ T.mean fun x => c
    exact Torus.integral_mono fun x => by grw [norm_smul, le]; /-> x : ι → G  ⊢ ‖‖T.source.state x‖ ^ 2‖ * c ≤ ‖T.source.state x‖ ^ 2 • (fun x => c) x -/ simp
  have fading : ‖T.fading‖ ≤ 1 := (ContinuousMap.norm_le _ zero_le_one).2 fun r =>
    (Complex.norm_real _).trans_le <| abs_sub_le_of_nonneg_of_le zero_le_one le_rfl
      (T.kick.norm_ripple_dipole_sq T.source r ▸ sq_nonneg _) ((T.kick.variance_le ..).trans weak)
  grw [correlation, classical, norm_sub_le, norm_sub_le, norm_add_le, norm_sub_le,
    mean T.norm_direct_le, norm_mul_le, fading, FermiSea.norm_hole_le, FermiSea.norm_hole_le]
  --> ⊢ ‖↑(Fintype.card ι) ^ 2 • wave 0‖ + ↑(Fintype.card ι) ^ 2 + ((10 * ↑(Fintype.card κ)) ^ 2 + ↑(Fintype.card ι) * (20 * ↑(Fintype.card κ))) + ‖… • wave 0‖ + 1 * ↑(Fintype.card κ) ^ 2 ≤ 102 * (↑(Fintype.card ι) + ↑(Fintype.card κ)) ^ 2
  simp only [norm_smul, wave_zero, norm_one]
  --> ⊢ ‖↑(Fintype.card ι) ^ 2‖ * 1 + ↑(Fintype.card ι) ^ 2 + … + ‖…‖ * 1 + 1 * ↑(Fintype.card κ) ^ 2 ≤ …
  norm_cast
  --> ⊢ Fintype.card ι ^ 2 * 1 + Fintype.card ι ^ 2 + ((10 * Fintype.card κ) ^ 2 + Fintype.card ι * (20 * Fintype.card κ)) + (Fintype.card ι + Fintype.card κ) ^ 2 * 1 + 1 * Fintype.card κ ^ 2 ≤ 102 * (Fintype.card ι + Fintype.card κ) ^ 2
  nlinarith [Nat.zero_le (Fintype.card ι * Fintype.card κ), Nat.zero_le (Fintype.card ι ^ 2)]

/-- By how much the screen's exchange hole fills, since the kicks blur its Fermi surface. -/
noncomputable def blur : ℝ :=
  ∑ q ∈ T.kick.waves, T.kick.power T.source q * (T.screen.crescent (k - q) - T.screen.crescent k)

/-- **The structure factor** that goes with our bound on the pair density. -/
theorem re_coeff_correlation : (coeff k T.correlation).re =
    T.screened k - Fintype.card ι + (T.screen.crescent k - Fintype.card κ) + 2 * T.blur k := by
  classical
  have variance : T.fading =
      1 + (2 : ℝ) • ∑ q ∈ T.kick.waves, T.kick.power T.source q • (wave q - 1) := by
    ext r
    --> r : G  ⊢ T.fading r = (1 + 2 • ∑ q ∈ T.kick.waves, T.kick.power T.source q • (wave q - 1)) r
    nth_rw 1 [two_smul, ← T.kick.sum_neg, ← sum_add_distrib]
    --> ⊢ T.fading r = (1 + ∑ x ∈ T.kick.waves, (T.kick.power T.source (-x) • (wave (-x) - 1) + T.kick.power T.source x • (wave x - 1))) r
    have each (q : K) : (‖wave q r - 1‖ : ℂ) ^ 2 = -(wave (-q) r - 1 + (wave q r - 1)) := by
      simp [← Complex.conj_mul', wave_neg, conj_wave]
      --> ⊢ (((wave q) r)⁻¹ - 1) * ((wave q) r - 1) = 1 - (wave q) r + (1 - ((wave q) r)⁻¹)
      field [wave_ne_zero]
    simp [Kick.variance, Kick.power, fading, each, ← mul_add, -neg_add_rev]
  rw [correlation, variance, map_sub, map_sub, coeff_classical, norm_act_sq]
  --> ⊢ (↑((T.screened k + if k = 0 then (↑(Fintype.card ι) + ↑(Fintype.card κ)) ^ 2 else 0) - ↑(Fintype.card ι)) - (coeff k) ((↑(Fintype.card ι) + ↑(Fintype.card κ)) ^ 2 • wave 0) - (coeff k) ((1 + 2 • ∑ q ∈ T.kick.waves, T.kick.power T.source q • (wave q - 1)) * T.screen.hole)).re = …
  simp [add_mul, sum_mul, sub_mul, blur, mul_sub, apply_ite Complex.re, sq, -wave_zero]
  ring

end Trial

end Jellium.Liquid

end Liquid.Pairs

/-! # Part 12. From the torus to the electron gas

The first three sections hold for any homogeneous state in a periodic box, and put it in the
container. The others let the box grow. `Liquid.Bound` has the main theorem.
-/

section Liquid.Cover

/-! # A periodic box in space

So far nothing had a derivative. Now we roll space up into the torus, so that each momentum gets a
wave vector. What we proved about shifts then says something about gradients, if the shifts are
small. -/

open MeasureTheory Finset Function Filter Topology
open scoped ContDiff RealInnerProductSpace

namespace Jellium.Liquid

variable {G K : Type} [Torus G] [AddCommGroup K] [Momenta K G] {d : ℕ}

/-! ## Gradients from small shifts -/

/-- Near 0, the function `D` is like a quadratic form with the trace `t`. -/
def HasCurvature (D : Point d → ℝ) (t : ℝ) : Prop :=
  Tendsto (fun s : ℝ => ∑ a, D (s • .single a 1) / s ^ 2) (𝓝[>] 0) (𝓝 t)

namespace HasCurvature

variable {D E : Point d → ℝ} {s t : ℝ}

/-- The curvature of a sum of two functions. -/
theorem add (hD : HasCurvature D s) (hE : HasCurvature E t) :
    HasCurvature (fun y => D y + E y) (s + t) := by
  simpa only [HasCurvature, add_div, sum_add_distrib] using Tendsto.add hD hE

/-- The curvature of a multiple. -/
theorem const_mul (hD : HasCurvature D s) (c : ℝ) : HasCurvature (fun y => c * D y) (c * s) := by
  simpa only [HasCurvature, mul_sum, mul_div] using Tendsto.const_mul c hD

/-- The curvature of any finite sum. -/
theorem sum {α : Type} {D : α → Point d → ℝ} {t : α → ℝ} (s : Finset α)
    (h : ∀ i, HasCurvature (D i) (t i)) :
    HasCurvature (fun y => ∑ i ∈ s, D i y) (∑ i ∈ s, t i) := by
  simpa only [HasCurvature, sum_div, sum_comm (s := s)] using tendsto_finsetSum s fun i _ => h i

/-- The lower of two functions has the smaller curvature. -/
theorem le (hD : HasCurvature D s) (hE : HasCurvature E t) (le : ∀ y, D y ≤ E y) : s ≤ t :=
  le_of_tendsto_of_tendsto' hD hE fun _ => sum_le_sum fun _ _ => by grw [le]

end HasCurvature

section

variable {X Y : Type} [NormedAddCommGroup X] [NormedSpace ℝ X] [NormedAddCommGroup Y]
  [InnerProductSpace ℝ Y] {F : X → Y}

/-- The square of a difference quotient tends to that of the derivative. -/
theorem tendsto_shift {x : X} {F' : X →L[ℝ] Y} (h : HasFDerivAt F F' x) (v : X) :
    Tendsto (fun s : ℝ => ‖F (x + s • v) - F x‖ ^ 2 / s ^ 2) (𝓝[>] 0) (𝓝 (‖F' v‖ ^ 2)) := by
  simpa [norm_smul, inv_mul_eq_div, div_pow] using
    (h.hasLineDerivAt v).tendsto_slope_zero_right.norm.pow 2

variable [FiniteDimensional ℝ X] [MeasureSpace X] [BorelSpace X]
  [(volume : Measure X).IsAddHaarMeasure] (smooth : ContDiff ℝ ∞ F) (compact : HasCompactSupport F)
include smooth compact

omit [FiniteDimensional ℝ X] in
/-- What a function loses of its overlap with itself, when it is shifted. -/
theorem two_mul_overlap (v : X) :
    2 * ((∫ x, ‖F x‖ ^ 2) - ∫ x, ⟪F x, F (x + v)⟫) = ∫ x, ‖F (x + v) - F x‖ ^ 2 := by
  have cont := smooth.continuous
  --> cont : Continuous[PseudoMetricSpace.toUniformSpace.toTopologicalSpace, PseudoMetricSpace.toUniformSpace.toTopologicalSpace] F
  have int (v : X) : Integrable fun x => ⟪F x, F (x + v)⟫ :=
    Continuous.integrable_of_hasCompactSupport (by fun_prop) (compact.mono <| by
      --> ⊢ (support fun x => ⟪F x, F (x + v)⟫) ⊆ support F
      simp +contextual [not_imp_not])
  have square : Integrable fun x => ‖F x‖ ^ 2 := by simpa using int 0
  simp only [norm_sub_rev (F (_ + v)), norm_sub_sq_real]
  --> ⊢ … = ∫ (x : X), ‖F x‖ ^ 2 - 2 * ⟪F x, F (x + v)⟫ + ‖F (x + v)‖ ^ 2
  rw [integral_add (square.sub' ((int v).const_mul 2)) (square.comp_add_right v),
    integral_sub square ((int v).const_mul 2), integral_add_right_eq_self (‖F ·‖ ^ 2),
    integral_const_mul]
  --> ⊢ … = ((∫ (a : X), ‖F a‖ ^ 2) - 2 * ∫ (a : X), ⟪F a, F (a + v)⟫) + ∫ (x : X), ‖F x‖ ^ 2
  ring

/-- The kinetic energy says how fast a state loses its overlap with a shifted copy. -/
theorem hasCurvature_overlap (L : Point d →ₗ[ℝ] X) :
    HasCurvature (fun y => 2 * ((∫ x, ‖F x‖ ^ 2) - ∫ x, ⟪F x, F (x + L y)⟫))
      (∑ a, ∫ x, ‖fderiv ℝ F x (L (.single a 1))‖ ^ 2) := by
  have cont := smooth.continuous
  --> cont : Continuous[PseudoMetricSpace.toUniformSpace.toTopologicalSpace, PseudoMetricSpace.toUniformSpace.toTopologicalSpace] F
  obtain ⟨C, lipschitz⟩ := smooth.lipschitzWith_of_hasCompactSupport compact (by simp)
  --> C : NNReal;  lipschitz : LipschitzWith C F
  obtain ⟨R, -, far⟩ := compact.exists_pos_le_norm
  --> R : ℝ;  far : ∀ (x : X), R ≤ ‖x‖ → F x = 0
  refine tendsto_finsetSum _ fun a _ => ?_
  --> a : Fin d;  x✝ : a ∈ univ
  --> ⊢ Tendsto (fun s => … (s • EuclideanSpace.single a 1) / s ^ 2) (𝓝[>] 0) (𝓝 (∫ (x : X), …))
  simp only [two_mul_overlap smooth compact, ← integral_div, map_smul]
  --> ⊢ Tendsto (fun s => ∫ (a_1 : X), ‖F (a_1 + s • L (EuclideanSpace.single a 1)) - F a_1‖ ^ 2 / s ^ 2) (𝓝[>] 0) …
  generalize L (.single a 1) = v
  --> v : X
  --> ⊢ Tendsto (fun s => ∫ (a : X), ‖F (a + s • v) - F a‖ ^ 2 / s ^ 2) (𝓝[>] 0) (𝓝 (∫ (x : X), ‖(fderiv ℝ F x) v‖ ^ 2))
  refine tendsto_integral_filter_of_dominated_convergence
    ((Metric.ball 0 (R + ‖v‖)).indicator fun _ => (C * ‖v‖) ^ 2)
    (.of_forall fun _ => Continuous.aestronglyMeasurable (by fun_prop)) ?_
    ((integrableOn_const measure_ball_lt_top.ne).integrable_indicator measurableSet_ball)
    (.of_forall fun x => tendsto_shift (smooth.differentiable (by simp) x).hasFDerivAt v)
  --> ⊢ ∀ᶠ (n : ℝ) in 𝓝[>] 0, ∀ᵐ (a : X), ‖‖F (a + n • v) - F a‖ ^ 2 / n ^ 2‖ ≤ (Metric.ball 0 (R + ‖v‖)).indicator (fun x => (↑C * ‖v‖) ^ 2) a
  filter_upwards [Ioo_mem_nhdsGT one_pos] with s ⟨pos, small⟩
  --> s : ℝ;  pos : 0 < s;  small : s < 1  ⊢ ∀ᵐ (a : X), ‖‖F (a + s • v) - F a‖ ^ 2 / s ^ 2‖ ≤ …
  refine .of_forall fun x => ?_
  --> x : X
  --> ⊢ ‖‖F (x + s • v) - F x‖ ^ 2 / s ^ 2‖ ≤ (Metric.ball 0 (R + ‖v‖)).indicator (fun x => (↑C * ‖v‖) ^ 2) x
  rcases lt_or_ge ‖x‖ (R + ‖v‖) with near | out
  --> near : ‖x‖ < R + ‖v‖
  · grw [Real.norm_of_nonneg (by positivity), lipschitz.norm_sub_le]
    --> ⊢ (↑C * ‖x + s • v - x‖) ^ 2 / s ^ 2 ≤ (Metric.ball 0 (R + ‖v‖)).indicator (fun x => (↑C * ‖v‖) ^ 2) x
    simp [near, norm_smul, mul_pow, field]
  --> out : R + ‖v‖ ≤ ‖x‖
  · have := norm_le_add_norm_add x (s • v)
    --> this : ‖x‖ ≤ ‖x + s • v‖ + ‖s • v‖
    grw [norm_smul_of_nonneg pos.le, mul_le_of_le_one_left (norm_nonneg v) small.le] at this
    --> this : ‖x‖ ≤ ‖x + s • v‖ + ‖v‖
    simp [far x (by linarith [norm_nonneg v]), far (x + s • v) (by linarith), out]

end

/-! ## Covering a torus -/

/-- A way to roll space up into the torus. -/
structure Cover (d : ℕ) (K : Type) [AddCommGroup K] [Momenta K G] where
  /-- The place of a point on the torus. -/
  roll : Point d →ₜ+ G
  /-- The wave vector of a momentum. -/
  vector : K →+ Point d
  wave_roll (k : K) (y : Point d) : wave k (roll y) = .exp (⟪vector k, y⟫ * .I)

variable (c : Cover d K)

/-- The curvature of a wave is twice its kinetic energy. -/
theorem Cover.hasCurvature (k : K) :
    HasCurvature (fun y => ‖wave k (c.roll y) - 1‖ ^ 2) (‖c.vector k‖ ^ 2) := by
  rw [EuclideanSpace.norm_sq_eq]
  --> ⊢ HasCurvature (fun y => ‖(wave k) (c.roll y) - 1‖ ^ 2) (∑ i, ‖(c.vector k).ofLp i‖ ^ 2)
  refine tendsto_finsetSum _ fun a _ => ?_
  --> a : Fin d;  x✝ : a ∈ univ
  --> ⊢ Tendsto (fun s => … (s • EuclideanSpace.single a 1) / s ^ 2) (𝓝[>] 0) (𝓝 (‖(c.vector k).ofLp a‖ ^ 2))
  simpa [c.wave_roll, inner_smul_right, EuclideanSpace.inner_single_right] using tendsto_shift
    (((Complex.ofRealCLM ∘L innerSL ℝ (c.vector k)).hasFDerivAt (x := 0)).mul_const .I).cexp
    (.single a 1)

/-- In space, a wave is smooth. -/
@[fun_prop] theorem Cover.contDiff_wave (k : K) : ContDiff ℝ ∞ fun y => wave k (c.roll y) := by
  simp only [c.wave_roll]
  --> ⊢ ContDiff ℝ ∞ fun y => Complex.exp (↑⟪c.vector k, y⟫ * Complex.I)
  exact ((Complex.ofRealCLM ∘L innerSL ℝ (c.vector k)).contDiff.mul contDiff_const).cexp

variable {Ω : Type} [MeasurableSpace Ω] {μ : Measure Ω} {a : Ω → ℂ} {π : Ω → G}

/-- An integral over space is a continuous functional of the periodic factor. -/
theorem exists_functional (int : Integrable a μ) (meas : Measurable π) :
    ∃ ℓ : C(G, ℂ) →L[ℂ] ℂ, ∀ h, ℓ h = ∫ y, a y * h (π y) ∂μ := by
  have each (h : C(G, ℂ)) : Integrable (fun y => a y * h (π y)) μ :=
    int.mul_bdd (by fun_prop) (.of_forall fun _ => h.norm_coe_le_norm _)
  refine ⟨LinearMap.mkContinuous ⟨⟨fun h => ∫ y, a y * h (π y) ∂μ, ?_⟩, ?_⟩ (∫ y, ‖a y‖ ∂μ)
    fun h => ?_, fun _ => rfl⟩
  --> ⊢ ∀ (x y : C(G, ℂ)), ∫ (y_1 : Ω), a y_1 * (x + y) (π y_1) ∂μ = ∫ (y : Ω), a y * x (π y) ∂μ + ∫ (y_1 : Ω), a y_1 * y (π y_1) ∂μ
  · simp [mul_add, integral_add, each]
  --> ⊢ ∀ (m : ℂ) (x : C(G, ℂ)), { toFun := fun h => ∫ (y : Ω), a y * h (π y) ∂μ, map_add' := ⋯ }.toFun (m • x) = (RingHom.id ℂ) m • { toFun := fun h => ∫ (y : Ω), a y * h (π y) ∂μ, map_add' := ⋯ }.toFun x
  · simp [mul_left_comm (a _), integral_const_mul]
  --> h : C(G, ℂ)
  --> ⊢ ‖{ toFun := fun h => ∫ (y : Ω), a y * h (π y) ∂μ, map_add' := ⋯, map_smul' := ⋯ } h‖ ≤ (∫ (y : Ω), ‖a y‖ ∂μ) * ‖h‖
  · rw [← integral_mul_const]
    --> ⊢ … ≤ ∫ (a_1 : Ω), ‖a a_1‖ * ‖h‖ ∂μ
    exact norm_integral_le_of_norm_le (int.norm.mul_const _)
      (.of_forall fun _ => norm_mul_le_of_le le_rfl (h.norm_coe_le_norm _))

/-- We may integrate a Fourier series term by term, if the integrals of the waves are summable. -/
theorem hasSum_integral (int : Integrable a μ) (meas : Measurable π) {m : K → ℝ} (sum : Summable m)
    (each : ∀ k, ∫ y, a y * wave k (π y) ∂μ = m k) (h : C(G, ℂ)) :
    HasSum (fun k => m k * (coeff k h).re) (∫ y, a y * h (π y) ∂μ).re := by
  classical
  obtain ⟨ℓ, eq⟩ := exists_functional int meas
  --> ℓ : C(G, ℂ) →L[ℂ] ℂ;  eq : ∀ (h : C(G, ℂ)), ℓ h = ∫ (y : Ω), a y * h (π y) ∂μ
  obtain ⟨L, series⟩ : Summable fun k => m k • coeff k :=
    (sum.norm.mul_right ‖ket (G := G)‖).of_norm_bounded fun k => by
      --> k : K  ⊢ ‖m k • coeff k‖ ≤ ‖m k‖ * ‖ket‖
      grw [ContinuousLinearMap.opNorm_smul_le, coeff, ContinuousLinearMap.opNorm_comp_le]
      --> ⊢ ‖m k‖ * (‖(innerSL ℂ) (ket (wave k))‖ * ‖ket‖) ≤ ‖m k‖ * ‖ket‖
      simp
  obtain rfl : ℓ = L := ContinuousLinearMap.ext_on (dense_waves K) <| Set.forall_mem_range.2
    fun k => by simpa [eq, each] using (series.mapL (.apply ℂ ℂ (wave k))).tsum_eq
  simpa [eq] using Complex.hasSum_re (series.mapL (.apply ℂ ℂ h))

end Jellium.Liquid

end Liquid.Cover

section Liquid.Unroll

/-! # From a periodic box to the container

Any homogeneous state in a periodic box gives a state in the container. We repeat it through all of
space, and multiply it by the window of `Sea.Window` for each particle. The square of that window
covers the box exactly once. So the norm stays 1, and the surface costs what it did for free
electrons. -/

open MeasureTheory Finset Function ComplexConjugate Filter Topology Jellium.Sea
open scoped ContDiff RealInnerProductSpace

namespace Jellium.Liquid

variable {G K : Type} [Torus G] [AddCommGroup K] [Momenta K G] {d n N : ℕ}

/-! ## The window -/

variable (c : Cover d K) {e : Fin d → Point d} {ε C : ℝ} {w : Point d → ℝ}

/-- The torus is a box of `n` cells a side. -/
def Cover.Fits (e : Fin d → Point d) (n : ℕ) : Prop :=
  Injective c.vector ∧ ∀ k, Sea.Fits e n (c.vector k)

/-- A continuous periodic factor is bounded, so it keeps a function of two points integrable. -/
theorem integrable_mul_roll {μ : Measure (Point d × Point d)} {F : Point d × Point d → ℝ}
    (int : Integrable F μ) {H : G → ℝ} (cont : Continuous H := by fun_prop) :
    Integrable (fun y => F y * H (c.roll (y.1 - y.2))) μ :=
  int.mul_bdd (Continuous.aestronglyMeasurable (by fun_prop))
    (.of_forall fun _ => (⟨H, cont⟩ : C(G, ℝ)).norm_coe_le_norm _)

/-- The distribution of one particle in the window. -/
noncomputable def windowLaw (e : Fin d → Point d) (n : ℕ) (w : Point d → ℝ) : Measure (Point d) :=
  volume.withDensity fun y => .ofReal (w y ^ 2 / (cellVolume e * n ^ d))

/-- A window on a box that is not empty. -/
structure IsPane (e : Fin d → Point d) (n : ℕ) (ε C : ℝ) (w : Point d → ℝ) : Prop
    extends IsWindow e n ε C w where
  cell : 0 < cellVolume e
  size : 0 < n

/-- To integrate against a measure with a density is to multiply by that density. -/
theorem integral_density {X E : Type} [MeasurableSpace X] [NormedAddCommGroup E] [NormedSpace ℝ E]
    {μ : Measure X} {ρ : X → ℝ} (meas : Measurable ρ) (nonneg : ∀ x, 0 ≤ ρ x) (F : X → E) :
    (Integrable F (μ.withDensity (.ofReal <| ρ ·)) ↔ Integrable (fun x => ρ x • F x) μ) ∧
      ∫ x, F x ∂μ.withDensity (.ofReal <| ρ ·) = ∫ x, ρ x • F x ∂μ := by
  simp [integrable_withDensity_iff_integrable_smul' meas.ennreal_ofReal,
    integral_withDensity_eq_integral_toReal_smul meas.ennreal_ofReal, nonneg]

namespace IsPane

variable (h : IsPane e n ε C w)
include h

/-- The box has a positive volume. -/
theorem volume_pos : 0 < cellVolume e * n ^ d := mul_pos h.cell (pow_pos (mod_cast h.size) d)

/-- So the density of `windowLaw` is nonnegative. -/
theorem nonneg (y : Point d) : 0 ≤ w y ^ 2 / (cellVolume e * n ^ d) :=
  div_nonneg (sq_nonneg _) h.volume_pos.le

/-- A mean over one point of the window. -/
theorem one {E : Type} [NormedAddCommGroup E] [NormedSpace ℝ E] (F : Point d → E) :
    (Integrable F (windowLaw e n w) ↔ Integrable fun y => w y ^ 2 • F y) ∧
      ∫ y, F y ∂windowLaw e n w = (cellVolume e * n ^ d)⁻¹ • ∫ y, w y ^ 2 • F y := by
  have := h.smooth.continuous
  --> this : Continuous w
  simpa only [windowLaw, div_eq_inv_mul, mul_smul, integral_smul,
    integrable_fun_smul_iff (inv_ne_zero h.volume_pos.ne')] using
    integral_density (μ := volume) (by fun_prop) h.nonneg F

/-- The particle is certain to be somewhere. -/
theorem probability : IsProbabilityMeasure (windowLaw e n w) :=
  isProbabilityMeasure_iff_real.2 <| by
    --> ⊢ (windowLaw e n w).real Set.univ = 1
    simpa [h.integral_sq, h.volume_pos.ne', -mul_inv_rev] using (h.one fun _ => (1 : ℝ)).2

/-- A mean over two independent points. -/
theorem two (F : Point d × Point d → ℝ) :
    (Integrable F ((windowLaw e n w).prod (windowLaw e n w)) ↔
      Integrable fun y => F y * (w y.1 ^ 2 * w y.2 ^ 2)) ∧
    ∫ y, F y ∂(windowLaw e n w).prod (windowLaw e n w) =
      (∫ y, F y * (w y.1 ^ 2 * w y.2 ^ 2)) / (cellVolume e * n ^ d) ^ 2 := by
  have := h.smooth.continuous
  --> this : Continuous w
  rw [windowLaw, prod_withDensity (by fun_prop) (by fun_prop), ← integral_div,
    ← integrable_mul_const_iff (pow_pos h.volume_pos 2).ne'.isUnit.inv (fun y => F y * _)]
  simp only [← ENNReal.ofReal_mul (h.nonneg _)]
  convert integral_density (μ := volume.prod volume) (by fun_prop)
    (fun y : _ × _ => mul_nonneg (h.nonneg y.1) (h.nonneg y.2)) F using 3
  --> ⊢ (fun x => F x * (w x.1 ^ 2 * w x.2 ^ 2) * ((cellVolume e * ↑n ^ d) ^ 2)⁻¹) = fun x => (w x.1 ^ 2 / (cellVolume e * ↑n ^ d) * (w x.2 ^ 2 / (cellVolume e * ↑n ^ d))) • F x
  all_goals ext; rw [smul_eq_mul]; ring

/-- A mean over `N` independent points. -/
theorem all (F : Config d N → ℝ) : ∫ x, F x ∂(.pi fun _ => windowLaw e n w) =
    ∫ x, (∏ l, w (x l) ^ 2 / (cellVolume e * n ^ d)) * F x := by
  have := h.smooth.continuous
  --> this : Continuous w
  have := h.probability
  --> this : IsProbabilityMeasure (windowLaw e n w)
  have nonneg (x : Config d N) := prod_nonneg (s := univ) fun l _ => h.nonneg (x l)
  --> nonneg : ∀ (x : Config d N), 0 ≤ ∏ i, w (x i) ^ 2 / (cellVolume e * ↑n ^ d)
  have int := h.integrable_sq.div_const (cellVolume e * n ^ d)
  --> int : Integrable (fun x => w x ^ 2 / (cellVolume e * ↑n ^ d)) volume
  refine .trans (congrArg (∫ x, F x ∂·) (Measure.pi_eq fun s hs => ?_))
    (integral_density (by fun_prop) nonneg F).2
  --> s : Fin N → Set (Point d);  hs : ∀ (i : Fin N), MeasurableSet (s i)
  --> ⊢ (volume.withDensity fun x => ENNReal.ofReal (∏ i, w (x i) ^ 2 / (cellVolume e * ↑n ^ d))) (Set.univ.pi s) = ∏ i, (windowLaw e n w) (s i)
  rw [withDensity_apply _ (.univ_pi hs), volume_pi, Measure.restrict_pi_pi,
    ← ofReal_integral_eq_lintegral_ofReal (.fintype_prod fun _ => int.restrict) (.of_forall nonneg),
    integral_fintype_prod_eq_prod fun _ y => w y ^ 2 / _,
    ENNReal.ofReal_prod_of_nonneg fun _ _ => integral_nonneg h.nonneg]
  --> ⊢ ∏ i, ENNReal.ofReal (∫ (x : Point d) in s i, w x ^ 2 / (cellVolume e * ↑n ^ d) ∂volume) = ∏ i, (windowLaw e n w) (s i)
  simp only [windowLaw, withDensity_apply _ (hs _),
    ofReal_integral_eq_lintegral_ofReal int.restrict (.of_forall h.nonneg)]

variable {c} in
/-- The window covers the torus evenly. -/
theorem measurePreserving (fits : c.Fits e n) : MeasurePreserving c.roll (windowLaw e n w) := by
  classical
  have := h.probability
  --> this : IsProbabilityMeasure (windowLaw e n w)
  have meas := (map_continuous c.roll).measurable
  --> meas : Measurable ⇑c.roll
  have each (k : K) : ∫ y, wave k (c.roll y) ∂windowLaw e n w = if k = 0 then 1 else 0 := by
    simp only [(h.one _).2, c.wave_roll, h.orthogonal _ (fits.2 k), map_eq_zero_iff _ fits.1]
    --> ⊢ ((cellVolume e * ↑n ^ d)⁻¹ • if k = 0 then ↑(cellVolume e) * ↑n ^ d else 0) = if k = 0 then 1 else 0
    split_ifs <;> simp [mul_assoc, h.cell.ne', h.size.ne']
  refine ⟨meas, ext_of_forall_integral_eq_of_IsFiniteMeasure fun f => ?_⟩
  --> f : BoundedContinuousFunction G ℝ
  --> ⊢ ∫ (x : G), f x ∂Measure.map (⇑c.roll) (windowLaw e n w) = ∫ (x : G), f x
  rw [integral_map meas.aemeasurable f.continuous.aestronglyMeasurable]
  --> ⊢ ∫ (x : Point d), f (c.roll x) ∂windowLaw e n w = ∫ (x : G), f x
  have := hasSum_integral (μ := windowLaw e n w) (integrable_const 1) meas
    (hasSum_ite_eq (0 : K) 1).summable (by simp [each, apply_ite]) ⟨fun x => f x, by fun_prop⟩
  --> this : HasSum (fun k => (if k = 0 then 1 else 0) * ((coeff k) { toFun := fun x => ↑(f x), continuous_toFun := ⋯ }).re) (∫ (y : Point d), 1 * { toFun := fun x => ↑(f x), continuous_toFun := ⋯ } (c.roll y) ∂windowLaw e n w).re
  simpa [coeff_eq, integral_complex_ofReal] using this.tsum_eq.symm

/-- Two independent particles have a finite mean repulsion. -/
theorem integrable_coulomb (hd : 2 ≤ d) :
    Integrable (fun y => coulombKernel (y.1 - y.2)) ((windowLaw e n w).prod (windowLaw e n w)) :=
  (h.two _).1.2 (clouds_le hd h.integrable_sq (by simp [h.abs_le]) h.integrable_sq).1

/-- The mean charge cancels the background, except in the window's layer. -/
theorem hartree (hd : 2 ≤ d) :
    (n ^ d) ^ 2 * (∫ y, coulombKernel (y.1 - y.2) ∂(windowLaw e n w).prod (windowLaw e n w)) / 2 -
      n ^ d * (∫ y, chargePotential coulombKernel (backgroundCharge e n) y ∂windowLaw e n w) +
      mutualEnergy coulombKernel (backgroundCharge e n) (backgroundCharge e n) / 2 =
    (∫ y, clouds (excess e n w) (excess e n w) y) / (2 * cellVolume e ^ 2) := by
  have ⟨_, _, _⟩ := h
  --> toIsWindow✝ : IsWindow e n ε C w;  cell✝ : 0 < cellVolume e;  size✝ : 0 < n
  let ρ (y) := w y ^ 2
  let χ := (container e n).indicator (1 : Point d → ℝ)
  have hρ : Integrable ρ := h.integrable_sq
  have hχ : Integrable χ := IsWindow.integrable_container
  have left {g : Point d → ℝ} (int : Integrable g) :=
    (clouds_le hd hρ (by simp [ρ, h.abs_le]) int).1
  --> left : ∀ {g : Point d → ℝ}, Integrable g volume → Integrable (clouds ρ g) volume
  have right {g : Point d → ℝ} (int : Integrable g) :=
    (clouds_le hd hχ (fun y => by by_cases mem : y ∈ container e n <;> simp [χ, mem]) int).1
  --> right : ∀ {g : Point d → ℝ}, Integrable g volume → Integrable (clouds χ g) volume
  have background (f : Point d → ℝ) :
      ∫ y, f y ∂backgroundCharge e n = (cellVolume e)⁻¹ * ∫ y, χ y * f y := by
    rw [integral_uniformCharge (by positivity),
      ← integral_indicator (isCompact_container e n).measurableSet]
    --> ⊢ (cellVolume e)⁻¹ * ∫ (x : Point d), (container e n).indicator f x ∂volume = …
    simp [χ, Set.indicator]
  -- All three terms are energies between two clouds, and together they make a square.
  have potential {f} (int : Integrable (clouds f χ)) :
      ∫ y, f y * chargePotential coulombKernel (backgroundCharge e n) y =
        (cellVolume e)⁻¹ * ∫ y, clouds f χ y := by
    simp only [Measure.volume_eq_prod, integral_prod _ int, chargePotential, background]
    --> ⊢ ∫ (y : Point d), f y * ((cellVolume e)⁻¹ * ∫ (y_1 : Point d), χ y_1 * coulombKernel (y - y_1)) = (cellVolume e)⁻¹ * ∫ (x : Point d) (y : Point d), clouds f χ (x, y)
    simp only [clouds, ← integral_const_mul, mul_comm, mul_left_comm]
  have symm : ∫ y, clouds χ ρ y = ∫ y, clouds ρ χ y :=
    (integral_prod_swap _).symm.trans (by simp [clouds, coulombKernel, norm_sub_rev, mul_comm]; /-> ⊢ ∫ (z : Point d × Point d), ‖z.1 - z.2‖⁻¹ * (ρ z.1 * χ z.2) ∂volume.prod volume = ∫ (y : Point d × Point d), ‖y.1 - y.2‖⁻¹ * (ρ y.1 * χ y.2) -/ rfl)
  have expand : clouds (excess e n w) (excess e n w) =
      clouds ρ ρ - clouds ρ χ - (clouds χ ρ - clouds χ χ) := by
    ext
    --> x✝ : Point d × Point d
    --> ⊢ clouds (excess e n w) (excess e n w) x✝ = (clouds ρ ρ - clouds ρ χ - (clouds χ ρ - clouds χ χ)) x✝
    simp [clouds, excess, ρ, χ]
    ring
  rw [expand, integral_sub' ((left hρ).sub (left hχ)) ((right hρ).sub (right hχ)),
    integral_sub' (left hρ) (left hχ), integral_sub' (right hρ) (right hχ), symm, (h.two _).2,
    (h.one _).2, mutualEnergy, background, potential (right hχ)]
  simp only [smul_eq_mul]
  rw [potential (left hχ), show ∫ y : _ × _, coulombKernel (y.1 - y.2) * (w y.1 ^ 2 * w y.2 ^ 2) =
    ∫ y, clouds ρ ρ y from rfl]
  field

end IsPane

/-! ## The state in the container -/

/-- `Ψ` is a homogeneous state of electrons in the box, with a kinetic energy of at most `t`. -/
structure IsPeriodicState (up : ℕ) (Ψ : C(Fin N → G, ℂ)) (t : ℝ) : Prop where
  smooth : ContDiff ℝ ∞ fun x : Config d N => Ψ (c.roll ∘ x)
  odd (i j : Fin N) : i ≠ j → (i.val < up ↔ j.val < up) → ∀ x, Ψ (x ∘ Equiv.swap i j) = -Ψ x
  norm : ‖ket Ψ‖ = 1
  homogeneous : IsHomogeneous Ψ
  kinetic : ∃ D, HasCurvature D (2 * t) ∧
    ∀ y, ∑ i, ‖ket (shift (Pi.single i (c.roll y)) Ψ) - ket Ψ‖ ^ 2 ≤ D y

/-- The periodic state, seen through the window. -/
noncomputable def unroll (e : Fin d → Point d) (n : ℕ) (w : Point d → ℝ) (Ψ : C(Fin N → G, ℂ))
    (x : Config d N) : ℂ :=
  (∏ l, w (x l) / √(cellVolume e * n ^ d)) • Ψ (c.roll ∘ x)

namespace IsPane

variable {c} (h : IsPane e n ε C w) (fits : c.Fits e n) {Ψ : C(Fin N → G, ℂ)} {up : ℕ} {t : ℝ}
include h

/-- For a mean in that state, draw the particles independently, and weight them by `‖Ψ‖ ^ 2`. -/
theorem integral_mul_unroll (V : Config d N → ℝ) : ∫ x, V x * ‖unroll c e n w Ψ x‖ ^ 2 =
    ∫ x, V x * ‖Ψ (c.roll ∘ x)‖ ^ 2 ∂(.pi fun _ => windowLaw e n w) := by
  simp only [h.all, unroll, norm_smul, mul_pow, Real.norm_eq_abs, sq_abs, ← prod_pow, div_pow,
    Real.sq_sqrt h.volume_pos.le, mul_left_comm]

/-- The unrolled state has compact support, since the window has. -/
theorem hasCompactSupport_unroll : HasCompactSupport (unroll c e n w Ψ) :=
  (hasCompactSupport_prod fun _ => h.compact.comp_left Complex.ofReal_zero).mono <| by
    --> ⊢ support (unroll c e n w Ψ) ⊆ support fun x => ∏ l, (Complex.ofReal ∘ w) (x l)
    simp +contextual [unroll]

variable (state : IsPeriodicState c up Ψ t)
include state

/-- It is smooth. -/
theorem contDiff_unroll : ContDiff ℝ ∞ (unroll c e n w Ψ) :=
  have := h.smooth
  .smul (f := fun x : Config d N => ∏ l, w (x l) / _) (by fun_prop) state.smooth

/-- So any locally integrable potential has a finite mean in it. -/
theorem integrable_mul_unroll {V : Config d N → ℝ} (hV : LocallyIntegrable V) :
    Integrable fun x => V x * ‖unroll c e n w Ψ x‖ ^ 2 :=
  integrable_potential_mul_sq hV (h.contDiff_unroll state).continuous.norm
    h.hasCompactSupport_unroll.norm

include fits

/-- It is normalised. -/
theorem integral_unroll : ∫ x, ‖unroll c e n w Ψ x‖ ^ 2 = 1 := by
  simpa [integral_cover (h.measurePreserving fits) state.homogeneous.density.1, ← norm_ket_sq,
    state.norm] using h.integral_mul_unroll (c := c) (Ψ := Ψ) 1

/-- If one particle moves, then the overlaps of the window and of the state multiply. -/
theorem overlap_unroll (i : Fin N) (y : Point d) :
    ∫ x, ⟪unroll c e n w Ψ x, unroll c e n w Ψ (x + Pi.single i y)⟫ =
      (cellVolume e * n ^ d)⁻¹ * (∫ z, w z * w (z + y)) *
        (1 - ‖ket (shift (Pi.single i (c.roll y)) Ψ) - ket Ψ‖ ^ 2 / 2) := by
  have := h.probability
  --> this : IsProbabilityMeasure (windowLaw e n w)
  have cont := h.smooth.continuous
  --> cont : Continuous w
  have cancel (z) : w z ^ 2 • (w (z + y) / w z) = w z * w (z + y) := by simp [field]
  obtain ⟨int, mean⟩ := h.one fun z => w (z + y) / w z
  --> int : Integrable (fun z => w (z + y) / w z) (windowLaw e n w) ↔ Integrable (fun y_1 => w y_1 ^ 2 • (w (y_1 + y) / w y_1)) volume
  --> mean : ∫ (y_1 : Point d), w (y_1 + y) / w y_1 ∂windowLaw e n w = (cellVolume e * ↑n ^ d)⁻¹ • ∫ (y_1 : Point d), w y_1 ^ 2 • (w (y_1 + y) / w y_1)
  simp only [cancel] at int mean
  --> int : Integrable (fun z => w (z + y) / w z) (windowLaw e n w) ↔ Integrable (fun y_1 => w y_1 * w (y_1 + y)) volume
  --> mean : … = (cellVolume e * ↑n ^ d)⁻¹ • ∫ (y_1 : Point d), w y_1 * w (y_1 + y)
  have := (state.homogeneous.overlap (Pi.single i (c.roll y))).one_body (h.measurePreserving fits) i
    (int.2 (Continuous.integrable_of_hasCompactSupport (by fun_prop) h.compact.mul_right))
  --> this : (∫ (x : Fin N → Point d), w (x i + y) / w (x i) * ((starRingEnd ℂ) (Ψ (⇑c.roll ∘ x)) * Ψ (⇑c.roll ∘ x + Pi.single i (c.roll y))).re ∂Measure.pi fun x => windowLaw e n w) = (∫ (y_1 : Point d), w (y_1 + y) / w y_1 ∂windowLaw e n w) * ∫ (x : Fin N → G), ((starRingEnd ℂ) (Ψ x) * Ψ (x + Pi.single i (c.roll y))).re
  rw [mean, h.all, Torus.integral_re] at this
  --> this : ∫ (x : Config d N), (∏ l, w (x l) ^ 2 / (cellVolume e * ↑n ^ d)) * (w (x i + y) / w (x i) * …) = ((cellVolume e * ↑n ^ d)⁻¹ • ∫ (y_1 : Point d), w y_1 * w (y_1 + y)) * (∫ (x : Fin N → G), (starRingEnd ℂ) (Ψ x) * Ψ (x + Pi.single i (c.roll y))).re
  refine .trans (integral_congr_ae (.of_forall fun x => ?_)) (this.trans (congrArg _ ?_))
  --> x : Config d N
  --> ⊢ (fun x => …) x = (∏ l, w (x l) ^ 2 / (cellVolume e * ↑n ^ d)) * (w (x i + y) / w (x i) * ((starRingEnd ℂ) (Ψ (⇑c.roll ∘ x)) * Ψ (⇑c.roll ∘ x + Pi.single i (c.roll y))).re)
  · have roll : c.roll ∘ (x + Pi.single i y) = c.roll ∘ x + Pi.single i (c.roll y) := by
      ext
      --> ⊢ (⇑c.roll ∘ (x + Pi.single i y)) x✝ = (⇑c.roll ∘ x + Pi.single i (c.roll y)) x✝
      simp [Pi.single_apply, apply_ite c.roll]
    simp only [unroll, real_inner_smul_left, real_inner_smul_right, ← mul_assoc, roll]
    --> ⊢ ((∏ l, w ((x + Pi.single i y) l) / √(cellVolume e * ↑n ^ d)) * ∏ l, w (x l) / √(cellVolume e * ↑n ^ d)) * ⟪Ψ (⇑c.roll ∘ x), …⟫ = (∏ l, w (x l) ^ 2 / (cellVolume e * ↑n ^ d)) * (w (x i + y) / w (x i)) * ((starRingEnd ℂ) (Ψ (⇑c.roll ∘ x)) * Ψ (⇑c.roll ∘ x + Pi.single i (c.roll y))).re
    rw [Complex.inner, mul_comm (Ψ _), ← Fintype.prod_ite_eq' i fun l => w (x l + y) / w (x l),
      ← prod_mul_distrib, ← prod_mul_distrib]
    --> ⊢ (∏ x_1, w ((x + Pi.single i y) x_1) / √(cellVolume e * ↑n ^ d) * (w (x x_1) / √(cellVolume e * ↑n ^ d))) * … = (∏ x_1, w (x x_1) ^ 2 / (cellVolume e * ↑n ^ d) * if x_1 = i then w (x x_1 + y) / w (x x_1) else 1) * ((starRingEnd ℂ) (Ψ (⇑c.roll ∘ x)) * Ψ (⇑c.roll ∘ x + Pi.single i (c.roll y))).re
    congr 2 with l
    --> l : Fin N
    --> ⊢ w ((x + Pi.single i y) l) / √(cellVolume e * ↑n ^ d) * (w (x l) / √(cellVolume e * ↑n ^ d)) = w (x l) ^ 2 / (cellVolume e * ↑n ^ d) * if l = i then w (x l + y) / w (x l) else 1
    rw [div_mul_div_comm, Real.mul_self_sqrt h.volume_pos.le]
    --> ⊢ w ((x + Pi.single i y) l) * w (x l) / (cellVolume e * ↑n ^ d) = …
    by_cases eq : l = i <;> simp [eq, field]
  --> ⊢ (∫ (x : Fin N → G), (starRingEnd ℂ) (Ψ x) * Ψ (x + Pi.single i (c.roll y))).re = 1 - …
  · rw [norm_sub_rev, norm_sub_sq (𝕜 := ℂ), norm_shift, state.norm, inner_ket]
    --> ⊢ … = 1 - (1 ^ 2 - 2 * RCLike.re (∫ (x : Fin N → G), (starRingEnd ℂ) (Ψ x) * … x) + 1 ^ 2) / 2
    simp only [shift_apply, RCLike.re_to_complex]
    --> ⊢ … = 1 - (1 ^ 2 - 2 * (∫ (x : Fin N → G), (starRingEnd ℂ) (Ψ x) * Ψ (x + Pi.single i (c.roll y))).re + 1 ^ 2) / 2
    ring

/-- The window adds its own kinetic energy, once for each particle. -/
theorem kinetic_unroll_le :
    ∑ i, ∑ a, ∫ x, ‖fderiv ℝ (unroll c e n w Ψ) x (Pi.single i (.single a 1))‖ ^ 2 ≤
      2 * t + N * ((cellVolume e * n ^ d)⁻¹ * ∑ a, ∫ y, ‖fderiv ℝ w y (.single a 1)‖ ^ 2) := by
  obtain ⟨D, curved, le⟩ := state.kinetic
  --> D : Point d → ℝ;  curved : HasCurvature D (2 * t)
  --> le : ∀ (y : Point d), ∑ i, ‖ket ((shift (Pi.single i (c.roll y))) Ψ) - ket Ψ‖ ^ 2 ≤ D y
  have left := HasCurvature.sum univ fun i => hasCurvature_overlap (h.contDiff_unroll state)
    h.hasCompactSupport_unroll (.single ℝ (fun _ => Point d) i)
  --> left : HasCurvature (fun y => ∑ i, 2 * ((∫ (x : Config d N), ‖unroll c e n w Ψ x‖ ^ 2) - ∫ (x : Config d N), ⟪unroll c e n w Ψ x, unroll c e n w Ψ (x + (LinearMap.single ℝ (fun x => Point d) i) y)⟫)) (∑ i, ∑ a, ∫ (x : Config d N), ‖(fderiv ℝ (unroll c e n w Ψ) x) ((LinearMap.single ℝ (fun x => Point d) i) (EuclideanSpace.single a 1))‖ ^ 2)
  have right := hasCurvature_overlap h.smooth h.compact .id
  --> right : HasCurvature (fun y => 2 * ((∫ (x : Point d), ‖w x‖ ^ 2) - ∫ (x : Point d), ⟪w x, w (x + LinearMap.id y)⟫)) (∑ a, ∫ (x : Point d), ‖(fderiv ℝ w x) (LinearMap.id (EuclideanSpace.single a 1))‖ ^ 2)
  simp only [LinearMap.single_apply, LinearMap.id_apply] at left right
  --> left : HasCurvature (fun y => ∑ i, 2 * (… - ∫ (x : Config d N), ⟪unroll c e n w Ψ x, unroll c e n w Ψ (x + Pi.single i y)⟫)) (∑ i, ∑ a, ∫ (x : Config d N), ‖(fderiv ℝ (unroll c e n w Ψ) x) (Pi.single i (EuclideanSpace.single a 1))‖ ^ 2)
  --> right : HasCurvature (fun y => 2 * ((∫ (x : Point d), ‖w x‖ ^ 2) - ∫ (x : Point d), ⟪w x, w (x + y)⟫)) (∑ x, ∫ (x_1 : Point d), ‖(fderiv ℝ w x_1) (EuclideanSpace.single x 1)‖ ^ 2)
  refine left.le (curved.add ((right.const_mul _).const_mul _)) fun y => ?_
  --> y : Point d
  --> ⊢ ∑ i, 2 * ((∫ (x : Config d N), ‖unroll c e n w Ψ x‖ ^ 2) - ∫ (x : Config d N), ⟪unroll c e n w Ψ x, unroll c e n w Ψ (x + Pi.single i y)⟫) ≤ D y + ↑N * ((cellVolume e * ↑n ^ d)⁻¹ * (2 * ((∫ (x : Point d), ‖w x‖ ^ 2) - ∫ (x : Point d), ⟪w x, w (x + y)⟫)))
  have window := le_of_le_of_eq (a := 0) (by positivity) (two_mul_overlap h.smooth h.compact y).symm
  --> window : 0 ≤ 2 * ((∫ (x : Point d), ‖w x‖ ^ 2) - ∫ (x : Point d), ⟪w x, w (x + y)⟫)
  grw [← le, ← nsmul_eq_mul, ← Fin.sum_const, ← sum_add_distrib]
  --> ⊢ … ≤ ∑ x, (‖ket ((shift (Pi.single x (c.roll y))) Ψ) - ket Ψ‖ ^ 2 + (cellVolume e * ↑n ^ d)⁻¹ * …)
  refine sum_le_sum fun i _ => ?_
  --> i : Fin N;  x✝ : i ∈ univ  ⊢ … ≤ ‖ket ((shift (Pi.single i (c.roll y))) Ψ) - ket Ψ‖ ^ 2 + …
  rw [h.integral_unroll fits state, h.overlap_unroll fits state]
  --> ⊢ 2 * (1 - ((cellVolume e * ↑n ^ d)⁻¹ * ∫ (z : Point d), w z * w (z + y)) * (1 - … / 2)) ≤ ‖ket ((shift (Pi.single i (c.roll y))) Ψ) - ket Ψ‖ ^ 2 + …
  simp only [Real.norm_eq_abs, sq_abs, h.integral_sq, Real.inner_apply] at window ⊢
  --> window : 0 ≤ 2 * (cellVolume e * ↑n ^ d - ∫ (x : Point d), w x * w (x + y))
  --> ⊢ … ≤ … + (cellVolume e * ↑n ^ d)⁻¹ * (2 * (cellVolume e * ↑n ^ d - ∫ (x : Point d), w x * w (x + y)))
  have := h.volume_pos
  --> this : 0 < cellVolume e * ↑n ^ d
  generalize cellVolume e * n ^ d = V at *
  --> V : ℝ;  window : 0 ≤ 2 * (V - ∫ (x : Point d), w x * w (x + y));  this : 0 < V
  --> ⊢ 2 * (1 - (V⁻¹ * ∫ (z : Point d), w z * w (z + y)) * …) ≤ … + V⁻¹ * (2 * (V - ∫ (x : Point d), w x * w (x + y)))
  field_simp
  --> ⊢ 2 * V - (∫ (z : Point d), w z * w (z + y)) * (2 - …) ≤ V * … + 2 * (V - ∫ (z : Point d), w z * w (z + y))
  nlinarith [sq_nonneg ‖ket (shift (Pi.single i (c.roll y)) Ψ) - ket Ψ‖]

/-- The repulsion needs only the periodic pair density. -/
theorem repulsion_unroll (hd : 2 ≤ d) :
    ∫ x, pairEnergy coulombKernel x * ‖unroll c e n w Ψ x‖ ^ 2 =
      (∫ y, coulombKernel (y.1 - y.2) * pairDensity Ψ (c.roll (y.1 - y.2))
        ∂(windowLaw e n w).prod (windowLaw e n w)) / 2 := by
  have := h.probability
  --> this : IsProbabilityMeasure (windowLaw e n w)
  have twice (x : Config d N) :
      2 * pairEnergy coulombKernel x = ∑ i, ∑ j ∈ {i}ᶜ, coulombKernel (x i - x j) := by
    simpa [compl_singleton, coulombKernel] using
      (sum_sum_eq_pairEnergy (v := coulombKernel) (by simp [coulombKernel]) x).symm
  have int (i j : Fin N) := integrable_mul_roll c (h.integrable_coulomb hd)
    (H := fun r => ∫ x : Fin N → G, ‖Ψ (update x i (x j + r))‖ ^ 2)
  --> int : ∀ (i j : Fin N), Integrable (fun y => coulombKernel (y.1 - y.2) * ∫ (x : Fin N → G), ‖Ψ (update x i (x j + c.roll (y.1 - y.2)))‖ ^ 2) ((windowLaw e n w).prod (windowLaw e n w))
  rw [eq_div_iff two_ne_zero, mul_comm, ← integral_const_mul]
  --> ⊢ ∫ (a : Config d N), 2 * (pairEnergy coulombKernel a * ‖unroll c e n w Ψ a‖ ^ 2) = ∫ (y : Point d × Point d), … ∂…
  simp only [← mul_assoc, twice, pairDensity, sum_sigma', sum_mul, mul_sum]
  --> ⊢ ∫ (a : Config d N), ∑ i ∈ univ.sigma fun a => {a}ᶜ, coulombKernel (a i.fst - a i.snd) * ‖unroll c e n w Ψ a‖ ^ 2 = ∫ (y : Point d × Point d), ∑ i ∈ univ.sigma fun a => {a}ᶜ, coulombKernel (y.1 - y.2) * ∫ (x : Fin N → G), ‖Ψ (update x i.fst (x i.snd + c.roll (y.1 - y.2)))‖ ^ 2 ∂…
  rw [integral_finsetSum, integral_finsetSum]
  --> ⊢ ∑ i ∈ univ.sigma fun a => {a}ᶜ, ∫ (a : Config d N), … = ∑ i ∈ univ.sigma fun a => {a}ᶜ, ∫ (a : Point d × Point d), coulombKernel (a.1 - a.2) * ∫ (x : Fin N → G), ‖Ψ (update x i.fst (x i.snd + c.roll (a.1 - a.2)))‖ ^ 2 ∂…
  · refine sum_congr rfl fun ⟨i, j⟩ mem => ?_
    --> x✝ : (_ : Fin N) × Fin N;  i j : Fin N;  mem : ⟨i, j⟩ ∈ univ.sigma fun a => {a}ᶜ
    --> ⊢ ∫ (a : Config d N), coulombKernel (a ⟨i, j⟩.fst - a ⟨i, j⟩.snd) * ‖unroll c e n w Ψ a‖ ^ 2 = ∫ (a : Point d × Point d), coulombKernel (a.1 - a.2) * ∫ (x : Fin N → G), ‖Ψ (update x ⟨i, j⟩.fst (x ⟨i, j⟩.snd + c.roll (a.1 - a.2)))‖ ^ 2 ∂…
    rw [h.integral_mul_unroll, integral_prod _ (int i j)]
    --> ⊢ (∫ (x : Fin N → Point d), coulombKernel (x ⟨i, j⟩.fst - x ⟨i, j⟩.snd) * ‖Ψ (⇑c.roll ∘ x)‖ ^ 2 ∂Measure.pi fun x => windowLaw e n w) = ∫ (x : Point d), ∫ (y : Point d), coulombKernel ((x, y).1 - (x, y).2) * ∫ (x_1 : Fin N → G), ‖Ψ (update x_1 i (x_1 j + c.roll ((x, y).1 - (x, y).2)))‖ ^ 2 ∂windowLaw e n w ∂windowLaw e n w
    simpa using state.homogeneous.density.two_body (h.measurePreserving fits)
      (by simpa using mem : j ≠ i) (h.integrable_coulomb hd)
  --> ⊢ ∀ i ∈ univ.sigma fun a => {a}ᶜ, Integrable (fun y => …) ((windowLaw e n w).prod (windowLaw e n w))
  · exact fun p _ => int p.1 p.2
  --> ⊢ ∀ i ∈ univ.sigma fun a => {a}ᶜ, Integrable (fun a => …) volume
  · exact fun p mem => h.integrable_mul_unroll state <|
      locallyIntegrable_comp_pair (locallyIntegrable_coulombKernel hd) (.symm (by simpa using mem))

/-- The background sees the density that the window alone would give. -/
theorem potential_unroll (hd : 2 ≤ d) : ∫ x, coulombEnergy e n x * ‖unroll c e n w Ψ x‖ ^ 2 =
    (∫ x, pairEnergy coulombKernel x * ‖unroll c e n w Ψ x‖ ^ 2) -
      N * (∫ y, chargePotential coulombKernel (backgroundCharge e n) y ∂windowLaw e n w) +
      mutualEnergy coulombKernel (backgroundCharge e n) (backgroundCharge e n) / 2 := by
  have := h.probability
  --> this : IsProbabilityMeasure (windowLaw e n w)
  have kernel := locallyIntegrable_coulombKernel hd
  --> kernel : LocallyIntegrable coulombKernel volume
  have background := locallyIntegrable_chargePotential (ρ := (cellVolume e)⁻¹) kernel
    (isCompact_container e n)
  --> background : LocallyIntegrable (chargePotential coulombKernel (uniformCharge (cellVolume e)⁻¹ (container e n))) volume
  have pairs := h.integrable_mul_unroll state (locallyIntegrable_pairEnergy kernel)
  --> pairs : Integrable (fun x => pairEnergy coulombKernel x * ‖unroll c e n w Ψ x‖ ^ 2) volume
  have single (i) := h.integrable_mul_unroll state (locallyIntegrable_comp_particle background i)
  --> single : ∀ (i : Fin N), Integrable (fun x => chargePotential coulombKernel (uniformCharge (cellVolume e)⁻¹ (container e n)) (x i) * ‖unroll c e n w Ψ x‖ ^ 2) volume
  have singles := integrable_finsetSum univ fun i _ => single i
  --> singles : Integrable (fun a => ∑ i, chargePotential coulombKernel (uniformCharge (cellVolume e)⁻¹ (container e n)) (a i) * ‖unroll c e n w Ψ a‖ ^ 2) volume
  have one (i) := state.homogeneous.density.one_body (h.measurePreserving fits) i <|
    (h.one _).1.2 <| background.integrable_smul_left_of_hasCompactSupport
      (h.smooth.continuous.fun_pow 2) (h.compact.comp_left (g := (· ^ 2)) (by simp))
  --> one : ∀ (i : Fin N), (∫ (x : Fin N → Point d), chargePotential coulombKernel (uniformCharge (cellVolume e)⁻¹ (container e n)) (x i) * ‖Ψ (⇑c.roll ∘ x)‖ ^ 2 ∂Measure.pi fun x => windowLaw e n w) = (∫ (y : Point d), chargePotential coulombKernel (uniformCharge (cellVolume e)⁻¹ (container e n)) y ∂windowLaw e n w) * ∫ (x : Fin N → G), ‖Ψ x‖ ^ 2
  simp only [coulombEnergy_eq_jelliumEnergy h.cell, jelliumEnergy, add_mul, sub_mul, sum_mul]
  --> ⊢ ∫ (x : Config d N), … - ∑ i, chargePotential coulombKernel (backgroundCharge e n) (x i) * ‖unroll c e n w Ψ x‖ ^ 2 + … * ‖unroll c e n w Ψ x‖ ^ 2 = (∫ (x : Config d N), pairEnergy coulombKernel x * ‖unroll c e n w Ψ x‖ ^ 2) - ↑N * ∫ (y : Point d), chargePotential coulombKernel (backgroundCharge e n) y ∂windowLaw e n w + mutualEnergy coulombKernel (backgroundCharge e n) (backgroundCharge e n) / 2
  rw [integral_add (pairs.sub' singles) (h.integrable_mul_unroll state (locallyIntegrable_const _)),
    integral_sub pairs singles, integral_const_mul, h.integral_unroll fits state,
    integral_finsetSum _ fun i _ => single i]
  --> ⊢ ((∫ (a : Config d N), pairEnergy coulombKernel a * ‖unroll c e n w Ψ a‖ ^ 2) - ∑ i, ∫ (a : Config d N), chargePotential coulombKernel (uniformCharge (cellVolume e)⁻¹ (container e n)) (a i) * ‖unroll c e n w Ψ a‖ ^ 2) + … * 1 = …
  simp [h.integral_mul_unroll, one, ← norm_ket_sq, state.norm]

/-- **The variational principle**, for a periodic state with a pair density below `N ^ 2 + H`. -/
theorem le_energy (hd : 2 ≤ d) (full : N = n ^ d) {H : G → ℝ} (cont : Continuous H)
    (above : ∀ r, pairDensity Ψ r - N ^ 2 ≤ H r) {b : ℝ}
    (bound : ∀ ψ : Config d N → ℝ, IsFermiState up ψ → b ≤ meanEnergy (coulombEnergy e n) ψ) :
    b ≤ t + (∫ y, coulombKernel (y.1 - y.2) * H (c.roll (y.1 - y.2))
      ∂(windowLaw e n w).prod (windowLaw e n w)) / 2 + surfaceEnergy e n w := by
  have ⟨_, _, _⟩ := h
  --> toIsWindow✝ : IsWindow e n ε C w;  cell✝ : 0 < cellVolume e;  size✝ : 0 < n
  have main := mul_integral_norm_sq_le bound (locallyIntegrable_coulombEnergy hd h.cell n)
    (h.contDiff_unroll state) h.hasCompactSupport_unroll fun i j ne same x => by
      --> i j : Fin N;  ne : i ≠ j;  same : ↑i < up ↔ ↑j < up;  x : Fin N → Point d
      --> ⊢ unroll c e n w Ψ (x ∘ ⇑(Equiv.swap i j)) = -unroll c e n w Ψ x
      rw [unroll, ← comp_assoc, state.odd i j ne same, ← Equiv.prod_comp (.swap i j)]
      --> ⊢ (∏ i_1, w ((x ∘ ⇑(Equiv.swap i j)) ((Equiv.swap i j) i_1)) / √(cellVolume e * ↑n ^ d)) • -Ψ (⇑c.roll ∘ x) = -unroll c e n w Ψ x
      simp [unroll]
  --> main : b * ∫ (x : Config d N), ‖unroll c e n w Ψ x‖ ^ 2 ≤ (∑ i, ∑ k, ∫ (x : Config d N), ‖(fderiv ℝ (unroll c e n w Ψ) x) (Pi.single i (EuclideanSpace.single k 1))‖ ^ 2) / 2 + ∫ (x : Config d N), coulombEnergy e n x * ‖unroll c e n w Ψ x‖ ^ 2
  have int := h.integrable_coulomb hd
  --> int : Integrable (fun y => coulombKernel (y.1 - y.2)) ((windowLaw e n w).prod (windowLaw e n w))
  have pairs := integrable_mul_roll c int (H := pairDensity Ψ)
  --> pairs : Integrable (fun y => coulombKernel (y.1 - y.2) * pairDensity Ψ (c.roll (y.1 - y.2))) ((windowLaw e n w).prod (windowLaw e n w))
  have le := integral_mono (pairs.sub' (int.mul_const (N ^ 2))) (integrable_mul_roll c int cont)
    fun y => (mul_sub ..).ge.trans (mul_le_mul_of_nonneg_left (above _) (by simp [coulombKernel]))
  --> le : ∫ (x : Point d × Point d), coulombKernel (x.1 - x.2) * pairDensity Ψ (c.roll (x.1 - x.2)) - coulombKernel (x.1 - x.2) * ↑N ^ 2 ∂(windowLaw e n w).prod (windowLaw e n w) ≤ ∫ (x : Point d × Point d), coulombKernel (x.1 - x.2) * H (c.roll (x.1 - x.2)) ∂(windowLaw e n w).prod (windowLaw e n w)
  rw [h.integral_unroll fits state, mul_one] at main
  --> main : b ≤ (∑ i, ∑ k, ∫ (x : Config d N), ‖(fderiv ℝ (unroll c e n w Ψ) x) (Pi.single i (EuclideanSpace.single k 1))‖ ^ 2) / 2 + ∫ (x : Config d N), coulombEnergy e n x * ‖unroll c e n w Ψ x‖ ^ 2
  grw [main, h.kinetic_unroll_le fits state, h.potential_unroll fits state hd, ← le,
    h.repulsion_unroll fits state hd, integral_sub pairs (int.mul_const _), integral_mul_const,
    surfaceEnergy, ← h.hartree hd, show (N : ℝ) = n ^ d from mod_cast full]
  simp only [Real.norm_eq_abs, sq_abs]
  exact le_of_eq (by field)

end IsPane

end Jellium.Liquid

end Liquid.Unroll

section Liquid.Cutoff

/-! # The Coulomb energy as a sum over waves

Suppose that the pair density and the structure factor of a periodic state are bounded. Then neither
the very short nor the very long waves of `1 / r` matter. What is left of it is integrable, and so
hardly sees the window. Hence the energy in the container is a finite sum over the structure factor,
as it would be in the periodic box. -/

open MeasureTheory Finset Function ComplexConjugate Filter Topology Jellium.Sea Real
open scoped ContDiff RealInnerProductSpace FourierTransform

namespace Jellium.Liquid

variable {G K : Type} [Torus G] [AddCommGroup K] [Momenta K G] {d m n : ℕ}

/-! ## Spectra -/

/-- The function that has the spectrum `g`. -/
noncomputable def synthesis (g : Point d → ℝ) (r : Point d) : ℂ := ∫ k, g k * .exp (⟪-k, r⟫ * .I)

/-- A phase doesn't affect integrability. -/
theorem integrable_waves {X : Type} [MeasurableSpace X] {μ : Measure X} {g θ : X → ℝ}
    (int : Integrable g μ) (meas : Measurable θ := by fun_prop) :
    Integrable (fun k => g k * Complex.exp (θ k * .I)) μ :=
  int.ofReal.mul_bdd (c := 1) (by fun_prop) (by simp)

/-- A potential is the sum of its waves. -/
theorem synthesis_eq {f g : Point d → ℝ} (h : HasSpectrum f g) (even : ∀ k, g (-k) = g k)
    (r : Point d) : synthesis g r = f r := by
  have real : conj (synthesis g r) = synthesis g r := by
    rw [synthesis, ← integral_conj, ← integral_neg_eq_self]
    --> ⊢ ∫ (x : Point d), (starRingEnd ℂ) (↑(g (-x)) * Complex.exp (↑⟪- -x, r⟫ * Complex.I)) = ∫ (k : Point d), ↑(g k) * Complex.exp (↑⟪-k, r⟫ * Complex.I)
    simp [even, ← Complex.exp_conj]
  rw [← Complex.conj_eq_iff_re.1 real, h.eq, synthesis, ← RCLike.re_to_complex,
    ← integral_re (integrable_waves h.1)]
  --> ⊢ ↑(∫ (x : Point d), RCLike.re (↑(g x) * Complex.exp (↑⟪-x, r⟫ * Complex.I))) = ↑(∫ (k : Point d), g k * cos ⟪k, r⟫)
  simp [Complex.exp_re]

/-- Fourier's inversion. -/
theorem integral_synthesis {φ : Point d → ℝ} (smooth : ContDiff ℝ ∞ φ)
    (compact : HasCompactSupport φ) : Integrable (synthesis φ) ∧
      ∀ k, ∫ r, synthesis φ r * .exp (⟪k, r⟫ * .I) = ((2 * π) ^ d * φ k : ℝ) := by
  obtain ⟨Φ, same⟩ : ∃ Φ : SchwartzMap (Point d) ℂ, ∀ k, Φ k = φ k :=
    ⟨(compact.comp_left Complex.ofReal_zero).toSchwartzMap (Complex.ofRealCLM.contDiff.comp smooth),
      fun _ => rfl⟩
  have eq (r) : synthesis φ ((2 * π) • r) = 𝓕 Φ r := by
    simp [synthesis, SchwartzMap.fourier_coe, fourier_eq', same, inner_smul_right, mul_comm]
  refine ⟨(integrable_comp_smul_iff _ _ two_pi_pos.ne').1
    (by simpa only [eq] using (𝓕 Φ).integrable), fun k => ?_⟩
  --> k : Point d
  have back : 𝓕⁻ (𝓕 Φ) k = φ k := by simp [same]
  have := Measure.integral_comp_smul_of_nonneg volume (fun r => synthesis φ r * .exp (⟪k, r⟫ * .I))
    (2 * π) (hR := two_pi_pos.le)
  --> this : ∫ (x : Point d), synthesis φ ((2 * π) • x) * Complex.exp (↑⟪k, (2 * π) • x⟫ * Complex.I) = ((2 * π) ^ Module.finrank ℝ (Point d))⁻¹ • ∫ (x : Point d), synthesis φ x * Complex.exp (↑⟪k, x⟫ * Complex.I)
  rw [← (eq_inv_smul_iff₀ (by positivity)).1 this, Complex.ofReal_mul _ (φ k), ← back,
    SchwartzMap.fourierInv_coe, fourierInv_eq']
  --> ⊢ (2 * π) ^ Module.finrank ℝ (Point d) • ∫ (x : Point d), synthesis φ ((2 * π) • x) * Complex.exp (↑⟪k, (2 * π) • x⟫ * Complex.I) = ↑((2 * π) ^ d) * ∫ (v : Point d), Complex.exp (↑(2 * π * ⟪v, k⟫) * Complex.I) • (𝓕 Φ) v
  simp [eq, inner_smul_right, real_inner_comm k, mul_comm (Complex.exp _)]

/-- The spectrum of `1 / r` in `m + 2` dimensions. -/
noncomputable def coulombSpectrum (m : ℕ) (k : ℝ) : ℝ :=
  (π * (m + 1) * ballVolume (m + 1))⁻¹ / k ^ (m + 1)

/-- It is Ewald's spectrum, with the whole moment in place of its tail. -/
theorem coulombSpectrum_eq (k : ℝ) :
    coulombSpectrum m k = momentTail m 0 / (√π ^ (m + 3) * k ^ (m + 1)) := by
  have := ballVolume_pos (m + 1)
  --> this : 0 < ballVolume (m + 1)
  rw [momentTail, eq_div_of_mul_eq this.ne' (moment_mul_ballVolume m), coulombSpectrum,
    pow_add _ (m + 1) 2, sq_sqrt pi_pos.le]
  --> ⊢ (π * (↑m + 1) * ballVolume (m + 1))⁻¹ / k ^ (m + 1) = √π ^ (m + 1) / (↑m + 1) / ballVolume (m + 1) / (√π ^ (m + 1) * π * k ^ (m + 1))
  field

/-- That moment has a nonnegative integrand. -/
theorem moment_nonneg (m : ℕ) {a : ℝ} (ha : 0 ≤ a) :
    0 ≤ᵐ[volume.restrict (Set.Ioi a)] fun s : ℝ => s ^ m * exp (-s ^ 2) :=
  ae_restrict_of_forall_mem measurableSet_Ioi fun _ hs =>
    mul_nonneg (pow_nonneg (ha.trans hs.le) m) (exp_nonneg _)

/-- So Ewald's spectrum is nonnegative. -/
theorem ewaldSpectrum_nonneg (m : ℕ) {α k : ℝ} (hα : 0 < α) (hk : 0 ≤ k) :
    0 ≤ ewaldSpectrum m α k :=
  div_nonneg (integral_nonneg_of_ae (moment_nonneg m (by positivity))) (by positivity)

/-- For the same reason, it lies below Coulomb's. -/
theorem ewaldSpectrum_le {α k : ℝ} (hα : 0 < α) (hk : 0 ≤ k) :
    ewaldSpectrum m α k ≤ coulombSpectrum m k := by
  rw [coulombSpectrum_eq, ewaldSpectrum]
  --> ⊢ momentTail m (k / 2 / α) / (√π ^ (m + 3) * k ^ (m + 1)) ≤ momentTail m 0 / (√π ^ (m + 3) * k ^ (m + 1))
  gcongr
  --> ⊢ momentTail m (k / 2 / α) ≤ momentTail m 0
  exact setIntegral_mono_set (integrable_moment m).integrableOn (moment_nonneg m le_rfl)
    (Set.Ioi_subset_Ioi (by positivity)).eventuallyLE

/-- The tail depends smoothly on where it starts. -/
@[fun_prop] theorem contDiff_momentTail : ContDiff ℝ ∞ (momentTail m) := by
  have slope (a) : HasDerivAt (momentTail m) (-(a ^ m * exp (-a ^ 2))) a := by
    have cont : Continuous fun s => s ^ m * exp (-s ^ 2) := by fun_prop
    have := cont.integral_hasStrictDerivAt 0 a
    --> this : HasStrictDerivAt (fun u => ∫ (x : ℝ) in 0..u, x ^ m * rexp (-x ^ 2)) (a ^ m * rexp (-a ^ 2)) a
    simp only [← intervalIntegral.integral_Ioi_sub_Ioi' (integrable_moment m).integrableOn
      (integrable_moment m).integrableOn] at this
    --> this : HasStrictDerivAt (fun u => ∫ (x : ℝ) in Set.Ioi 0, x ^ m * rexp (-x ^ 2) ∂volume - ∫ (x : ℝ) in Set.Ioi u, x ^ m * rexp (-x ^ 2) ∂volume) (a ^ m * rexp (-a ^ 2)) a
    simpa using! this.hasDerivAt.fun_neg
  exact contDiff_infty_iff_deriv.2 ⟨fun a => (slope a).differentiableAt, by
    --> ⊢ ContDiff ℝ ∞ (deriv (momentTail m))
    rw [deriv_eq slope]; /-> ⊢ ContDiff ℝ ∞ fun x => -(x ^ m * rexp (-x ^ 2)) -/ fun_prop⟩

/-- Ewald's spectrum, without the waves below about `1 / j` and above `j`. -/
noncomputable def trimmed (α : ℝ) (j : ℕ) (k : Point (m + 2)) : ℝ :=
  ewaldSpectrum m α ‖k‖ * (smoothTransition (j * ‖k‖ - 1) * smoothTransition (j - ‖k‖))

section

variable {α : ℝ} {j : ℕ}

/-- Trimming leaves some fraction of each wave. -/
theorem trimmed_mem (hα : 0 < α) (k : Point (m + 2)) :
    trimmed α j k ∈ Set.Icc 0 (ewaldSpectrum m α ‖k‖) := by
  have := ewaldSpectrum_nonneg m hα (norm_nonneg k)
  --> this : 0 ≤ ewaldSpectrum m α ‖k‖
  have nonneg := smoothTransition.nonneg
  --> nonneg : ∀ (x : ℝ), 0 ≤ x.smoothTransition
  exact ⟨by simp [trimmed, mul_nonneg, this, nonneg], mul_le_of_le_one_right this <|
    (mul_le_of_le_one_right (nonneg _) (smoothTransition.le_one _)).trans
      (smoothTransition.le_one _)⟩

/-- In the end, no wave is trimmed. -/
theorem eventually_trimmed (k : Point (m + 2)) :
    ∀ᶠ j in atTop, ∀ α, trimmed α j k = ewaldSpectrum m α ‖k‖ := by
  rcases eq_or_ne k 0 with rfl | ne
  --> ⊢ ∀ᶠ (j : ℕ) in atTop, ∀ (α : ℝ), trimmed α j 0 = ewaldSpectrum m α ‖0‖
  · simp [trimmed, ewaldSpectrum]
  --> ne : k ≠ 0
  have large := tendsto_natCast_atTop_atTop (R := ℝ)
  --> large : Tendsto Nat.cast atTop atTop
  filter_upwards [(large.atTop_mul_const (norm_pos_iff.2 ne)).eventually_ge_atTop 2,
    large.eventually_ge_atTop (‖k‖ + 1)] with j _ _ α
  --> j : ℕ;  a✝¹ : 2 ≤ ↑j * ‖k‖;  a✝ : ‖k‖ + 1 ≤ ↑j;  α : ℝ
  rw [trimmed, smoothTransition.one_of_one_le, smoothTransition.one_of_one_le] <;> linarith

/-- But each trimmed spectrum vanishes outside a ball. -/
theorem hasCompactSupport_trimmed : HasCompactSupport (trimmed (m := m) α j) :=
  .intro (isCompact_closedBall 0 j) (by simp +contextual [trimmed, le_of_lt])

/-- The trimmed spectrum is smooth, since it vanishes near Coulomb's pole. -/
theorem contDiff_trimmed : ContDiff ℝ ∞ (trimmed (m := m) α j) := by
  refine contDiff_iff_contDiffAt.2 fun k => ?_
  --> k : Point (m + 2)  ⊢ ContDiffAt ℝ ∞ (trimmed α j) k
  rcases eq_or_ne k 0 with rfl | ne
  --> ⊢ ContDiffAt ℝ ∞ (trimmed α j) 0
  · exact (contDiffAt_const (c := 0)).congr_of_eventuallyEq <| ((tendsto_norm_zero.const_mul
      (j : ℝ)).eventually_le_const (u := 1) (by simp)).mono (by simp +contextual [trimmed])
  --> ne : k ≠ 0
  refine ContDiffAt.comp (g := fun t => momentTail m (t / 2 / α) / (√π ^ (m + 3) * t ^ (m + 1)) *
    (smoothTransition (j * t - 1) * smoothTransition (j - t))) k ?_ (contDiffAt_norm ℝ ne)
  --> ⊢ ContDiffAt ℝ ∞ (fun t => momentTail m (t / 2 / α) / (√π ^ (m + 3) * t ^ (m + 1)) * ((↑j * t - 1).smoothTransition * (↑j - t).smoothTransition)) ‖k‖
  fun_prop (disch := positivity)

/-- The waves that we trim have little weight. -/
theorem tendsto_integral_trimmed (hα : 0 < α) : Tendsto
    (fun j => ∫ k : Point (m + 2), ewaldSpectrum m α ‖k‖ - trimmed α j k) atTop (𝓝 0) := by
  have int := (hasSpectrum_ewaldSpectrum m hα).1
  --> int : Integrable (fun k => ewaldSpectrum m α ‖k‖) volume
  rw [← integral_zero (Point (m + 2)) ℝ (μ := volume)]
  --> ⊢ Tendsto … atTop (𝓝 (∫ (x : Point (m + 2)), 0))
  exact tendsto_integral_of_dominated_convergence _
    (fun _ => int.1.sub contDiff_trimmed.continuous.aestronglyMeasurable) int
    (fun j => .of_forall fun k => by grind [trimmed_mem (j := j) hα k, norm_eq_abs])
    (.of_forall fun k => tendsto_nhds_of_eventually_eq <|
      (eventually_trimmed k).mono (by simp +contextual))

end

/-! ## Long waves -/

section

variable {c : Cover d K} {ν : Measure (Point d)} [IsProbabilityMeasure ν]
  (even : MeasurePreserving c.roll ν) {h : C(G, ℂ)} {B : ℝ}
include even

/-- Bessel's inequality. -/
theorem sum_charFun_sq_le (q : Point d) (s : Finset K) :
    ∑ k ∈ s, ‖charFun ν (q + c.vector k)‖ ^ 2 ≤ 1 := by
  let t := ∑ k ∈ s, conj (charFun ν (q + c.vector k)) • wave k
  have norm : ∑ k ∈ s, ‖charFun ν (q + c.vector k)‖ ^ 2 = ‖ket t‖ ^ 2 := by
    simpa [t] using (orthonormal_wave.orthogonalFamily.norm_sum
      (fun k => conj (charFun ν (q + c.vector k))) s).symm
  have inner : (‖ket t‖ ^ 2 : ℝ) = ∫ y, .exp (⟪q, y⟫ * .I) * t (c.roll y) ∂ν := by
    simp only [← norm]
    --> ⊢ ↑(∑ k ∈ s, ‖charFun ν (q + c.vector k)‖ ^ 2) = …
    simp only [t, ContinuousMap.sum_apply, mul_sum, ContinuousMap.smul_apply, mul_smul_comm,
      c.wave_roll, ← Complex.exp_add, ← add_mul, ← Complex.ofReal_add, ← inner_add_left]
    --> ⊢ … = ∫ (y : Point d), ∑ x ∈ s, (starRingEnd ℂ) (charFun ν (q + c.vector x)) • Complex.exp (↑⟪q + c.vector x, y⟫ * Complex.I) ∂ν
    rw [integral_finsetSum _ fun k _ => .fun_smul _ (.of_bound (by fun_prop) 1 (by simp))]
    --> ⊢ … = ∑ i ∈ s, ∫ (a : Point d), (starRingEnd ℂ) (charFun ν (q + c.vector i)) • Complex.exp (↑⟪q + c.vector i, a⟫ * Complex.I) ∂ν
    simp [integral_const_mul, real_inner_comm _ (q + _), ← charFun_apply, Complex.conj_mul']
  have le := (congrArg (‖·‖) inner).trans_le (norm_integral_le_integral_norm _)
  --> le : ‖↑(‖ket t‖ ^ 2)‖ ≤ ∫ (a : Point d), ‖Complex.exp (↑⟪q, a⟫ * Complex.I) * t (c.roll a)‖ ∂ν
  have one := integral_norm_mul_le (wave (0 : K)) t
  --> one : ∫ (x : G), ‖(wave 0) x‖ * ‖t x‖ ≤ ‖ket (wave 0)‖ * ‖ket t‖
  rw [← even.map_eq, integral_map even.aemeasurable (by fun_prop), norm_ket_wave] at one
  --> one : ∫ (x : Point d), ‖(wave 0) (c.roll x)‖ * ‖t (c.roll x)‖ ∂ν ≤ 1 * ‖ket t‖
  simp at le one
  --> le : ‖ket t‖ ^ 2 ≤ ∫ (a : Point d), ‖t (c.roll a)‖ ∂ν
  --> one : ∫ (x : Point d), ‖t (c.roll x)‖ ∂ν ≤ ‖ket t‖
  linarith [sq_nonneg (‖ket t‖ - 1)]

/-- In the window, the structure factor at any `q` is a mean of those of the box. -/
theorem re_integral_wave_le (hB : 0 ≤ B) (le : ∀ k : K, (coeff k h).re ≤ B) (q : Point d) :
    (∫ y, .exp (⟪q, y.1 - y.2⟫ * .I) * h (c.roll (y.1 - y.2)) ∂ν.prod ν).re ≤ B := by
  refine hasSum_le_of_sum_le (hasSum_integral (.of_bound (by fun_prop) 1 (by simp)) (by fun_prop)
    (summable_of_sum_le (fun _ => sq_nonneg _) (sum_charFun_sq_le even q)) (fun k => ?_) h)
    fun s => ?_
  --> k : K
  --> ⊢ ∫ (y : Point d × Point d), … * (wave k) (c.roll (y.1 - y.2)) ∂ν.prod ν = ↑(‖charFun ν (q + c.vector k)‖ ^ 2)
  · rw [Complex.ofReal_pow, ← Complex.mul_conj', ← charFun_neg, charFun, charFun,
      ← integral_prod_mul]
    --> ⊢ … = ∫ (z : Point d × Point d), Complex.exp (↑⟪z.1, q + c.vector k⟫ * Complex.I) * Complex.exp (↑⟪z.2, -(q + c.vector k)⟫ * Complex.I) ∂ν.prod ν
    simp only [c.wave_roll, ← Complex.exp_add, ← add_mul, ← Complex.ofReal_add, ← inner_add_left]
    --> ⊢ ∫ (y : Point d × Point d), Complex.exp (↑⟪q + c.vector k, y.1 - y.2⟫ * Complex.I) ∂ν.prod ν = ∫ (z : Point d × Point d), Complex.exp (↑(⟪z.1, q + c.vector k⟫ + ⟪z.2, -(q + c.vector k)⟫) * Complex.I) ∂ν.prod ν
    simp only [inner_sub_right, inner_neg_right, real_inner_comm (q + _), ← sub_eq_add_neg]
  --> s : Finset K  ⊢ ∑ i ∈ s, ‖charFun ν (q + c.vector i)‖ ^ 2 * ((coeff i) h).re ≤ B
  · grw [sum_le_sum fun k _ => mul_le_mul_of_nonneg_left (le k) (sq_nonneg _), ← sum_mul,
      sum_charFun_sq_le even, one_mul]

/-- So a potential with a small spectrum costs little, however far it reaches. -/
theorem long_range (hB : 0 ≤ B) (le : ∀ k : K, (coeff k h).re ≤ B) {g : Point d → ℝ}
    (int : Integrable g) (nonneg : ∀ k, 0 ≤ g k) :
    Integrable (fun y => (synthesis g (y.1 - y.2) * h (c.roll (y.1 - y.2))).re) (ν.prod ν) ∧
    ∫ y, (synthesis g (y.1 - y.2) * h (c.roll (y.1 - y.2))).re ∂ν.prod ν ≤ (∫ k, g k) * B := by
  have all : Integrable (uncurry fun (y : _ × _) k => g k * .exp (⟪-k, y.1 - y.2⟫ * .I) *
      h (c.roll (y.1 - y.2))) ((ν.prod ν).prod volume) :=
    (integrable_waves (int.comp_snd _) (θ := fun p : (_ × _) × _ => ⟪-p.2, p.1.1 - p.1.2⟫)).mul_bdd
      (Continuous.aestronglyMeasurable (by fun_prop)) (.of_forall fun _ => h.norm_coe_le_norm _)
  --> all : Integrable (uncurry fun y k => ↑(g k) * Complex.exp (↑⟪-k, y.1 - y.2⟫ * Complex.I) * h (c.roll (y.1 - y.2))) ((ν.prod ν).prod volume)
  simp only [synthesis, ← integral_mul_const]
  --> ⊢ Integrable (fun y => (∫ (a : Point d), ↑(g a) * Complex.exp (↑⟪-a, y.1 - y.2⟫ * Complex.I) * h (c.roll (y.1 - y.2))).re) (ν.prod ν) ∧ ∫ (y : Point d × Point d), (∫ (a : Point d), ↑(g a) * Complex.exp (↑⟪-a, y.1 - y.2⟫ * Complex.I) * h (c.roll (y.1 - y.2))).re ∂ν.prod ν ≤ ∫ (a : Point d), g a * B
  refine ⟨all.integral_prod_left.re, (integral_re all.integral_prod_left).trans_le ?_⟩
  --> ⊢ RCLike.re (∫ (x : Point d × Point d), ∫ (y : Point d), uncurry (fun y k => ↑(g k) * Complex.exp (↑⟪-k, y.1 - y.2⟫ * Complex.I) * h (c.roll (y.1 - y.2))) (x, y) ∂ν.prod ν) ≤ ∫ (a : Point d), g a * B
  rw [← integral_prod _ all, integral_prod_symm _ all, ← integral_re all.integral_prod_right]
  --> ⊢ ∫ (x : Point d), RCLike.re (∫ (x_1 : Point d × Point d), uncurry … (x_1, x) ∂ν.prod ν) ≤ ∫ (a : Point d), g a * B
  refine integral_mono all.integral_prod_right.re (int.mul_const B) fun k => ?_
  --> k : Point d  ⊢ RCLike.re (∫ (x : Point d × Point d), uncurry … (x, k) ∂ν.prod ν) ≤ g k * B
  simp only [uncurry_apply_pair, mul_assoc, integral_const_mul, RCLike.re_to_complex,
    Complex.re_ofReal_mul]
  --> ⊢ g k * (∫ (a : Point d × Point d), Complex.exp (↑⟪-k, a.1 - a.2⟫ * Complex.I) * h (c.roll (a.1 - a.2)) ∂ν.prod ν).re ≤ g k * B
  exact mul_le_mul_of_nonneg_left (re_integral_wave_le even hB le _) (nonneg k)

end

/-! ## Short distances -/

variable {e : Fin d → Point d} {ε C δ : ℝ} {w : Point d → ℝ}

/-- At most this part of the pairs at the separation `r` is lost at the surface. -/
noncomputable def lostPairs (he : 0 < cellVolume e) (n : ℕ) (r : Point d) : ℝ :=
  min 1 (d * (2 * (1 + ‖(cellEquiv he).symm r‖) / n))

/-- Only a few pairs at a given separation straddle the window's edge. -/
theorem IsPane.abs_overlap_sub_le [NeZero d] (h : IsPane e n ε C w) (thin : ε ∈ Set.Icc 0 1)
    (r : Point d) :
    |(∫ z, w (r + z) ^ 2 * w z ^ 2) / (cellVolume e * n ^ d) - 1| ≤ lostPairs h.cell n r := by
  have ⟨_, he, _⟩ := h
  --> toIsWindow✝ : IsWindow e n ε C w;  he : 0 < cellVolume e;  size✝ : 0 < n
  have le : ∫ z, w (r + z) ^ 2 * w z ^ 2 ≤ cellVolume e * n ^ d := h.integral_sq ▸
    integral_mono_of_nonneg (.of_forall fun _ => by positivity) h.integrable_sq
      (.of_forall fun _ => mul_le_of_le_one_left (sq_nonneg _) (h.sq_le _))
  rw [abs_sub_comm, abs_of_nonneg (sub_nonneg.2 (div_le_one_of_le₀ le (by positivity))), lostPairs]
  --> ⊢ 1 - … ≤ min 1 (↑d * (2 * (1 + ‖(cellEquiv ⋯).symm r‖) / ↑n))
  set a := 1 + ‖(cellEquiv he).symm r‖
  --> ⊢ 1 - (∫ (z : Point d), w (r + z) ^ 2 * w z ^ 2) / (cellVolume e * ↑n ^ d) ≤ min 1 (↑d * (2 * a / ↑n))
  refine le_min (sub_le_self _ (by positivity)) ?_
  --> ⊢ 1 - (∫ (z : Point d), w (r + z) ^ 2 * w z ^ 2) / (cellVolume e * ↑n ^ d) ≤ ↑d * (2 * a / ↑n)
  rcases le_total 1 (2 * a / n) with far | near
  --> far : 1 ≤ 2 * a / ↑n
  · exact (sub_le_self _ (by positivity)).trans
      (one_le_mul_of_one_le_of_one_le (mod_cast NeZero.one_le) far)
  --> near : 2 * a / ↑n ≤ 1
  grw [← h.le_overlap he (a := a) (by simp [a, thin.2]) thin.1 (by field_simp at near; /-> near : 2 * a ≤ ↑n  ⊢ a ≤ ↑n - a -/ linarith),
    mul_div_mul_left _ _ he.ne', ← div_pow, show (n - a - a) / n = 1 + -(2 * a / n) by field,
    ← one_add_mul_le_pow (by linarith)]
  --> ⊢ 1 - (1 + ↑d * -(2 * a / ↑n)) ≤ ↑d * (2 * a / ↑n)
  linarith

/-- An integrable function of the separation doesn't see the window, if that is large. -/
theorem short_range [NeZero d] (he : 0 < cellVolume e) {u : Point d → ℂ} (int : Integrable u)
    (hδ : 0 < δ) : ∀ᶠ n : ℕ in atTop, ∀ {ε C w}, IsPane e n ε C w → ε ∈ Set.Icc 0 1 →
      ∀ {F : Point d → ℝ} {A : ℝ}, Integrable F → 0 ≤ A → (∀ r, |F r| ≤ A * ‖u r‖) →
        ∫ y, F (y.1 - y.2) ∂(windowLaw e n w).prod (windowLaw e n w) ≤
          ((∫ r, F r) + A * δ) / (cellVolume e * n ^ d) := by
  -- At each separation, the share of the pairs that the window loses tends to zero.
  have small (n r) : ‖lostPairs he n r‖ ≤ 1 :=
    (abs_of_nonneg (by unfold lostPairs; positivity)).trans_le (min_le_left ..)
  have each (n) := int.norm.mul_bdd (by unfold lostPairs; fun_prop) (.of_forall (small n))
  --> each : ∀ (n : ℕ), Integrable (fun x => ‖u x‖ * lostPairs he n x) volume
  have limit := tendsto_integral_of_dominated_convergence _ (fun n => (each n).1) int.norm
    (fun n => .of_forall fun r => by grw [norm_mul, small]; /-> n : ℕ;  r : Point d  ⊢ ‖‖u r‖‖ * 1 ≤ ‖u r‖ -/ simp)
    (.of_forall fun r => (tendsto_const_nhds.min
      ((tendsto_const_div_atTop_nhds_zero_nat _).const_mul _)).const_mul _)
  --> limit : Tendsto (fun n => ∫ (a : Point d), ‖u a‖ * lostPairs he n a) atTop (𝓝 (∫ (a : Point d), ‖u a‖ * min 1 (↑d * 0)))
  filter_upwards [limit.eventually_le_const (u := δ) (by simpa)]
    with n le ε C w h thin F A hF hA abs
  --> n : ℕ;  le : ∫ (a : Point d), ‖u a‖ * lostPairs he n a ≤ δ;  ε C : ℝ;  w : Point d → ℝ
  --> h : IsPane e n ε C w;  thin : ε ∈ Set.Icc 0 1;  F : Point d → ℝ;  A : ℝ;  hF : Integrable F volume
  --> hA : 0 ≤ A;  abs : ∀ (r : Point d), |F r| ≤ A * ‖u r‖
  have cont := h.smooth.continuous
  --> cont : Continuous w
  have pos := h.volume_pos
  --> pos : 0 < cellVolume e * ↑n ^ d
  have both : Integrable (fun y => F y.1 * (w (y.1 + y.2) ^ 2 * w y.2 ^ 2))
      (volume.prod volume) := by
    simpa only [mul_left_comm] using (hF.mul_prod h.integrable_sq).bdd_mul (c := 1)
      (f := fun y => w (y.1 + y.2) ^ 2) (by fun_prop) (by simp [h.abs_le])
  -- Integrate over one of the two points, at a fixed separation.
  have shear := measurePreserving_sub_prod (volume : Measure (Point d)) volume
  --> shear : MeasurePreserving (fun z => (z.1 - z.2, z.2)) (volume.prod volume) (volume.prod volume)
  have move := integral_map shear.aemeasurable (shear.map_eq.symm ▸ both.1)
  --> move : ∫ (y : Point d × Point d), F y.1 * (w (y.1 + y.2) ^ 2 * w y.2 ^ 2) ∂Measure.map (fun z => (z.1 - z.2, z.2)) (volume.prod volume) = ∫ (x : Point d × Point d), F (x.1 - x.2, x.2).1 * (w ((x.1 - x.2, x.2).1 + (x.1 - x.2, x.2).2) ^ 2 * w (x.1 - x.2, x.2).2 ^ 2) ∂volume.prod volume
  simp only [shear.map_eq, sub_add_cancel] at move
  --> move : ∫ (y : Point d × Point d), … ∂volume.prod volume = ∫ (x : Point d × Point d), F (x.1 - x.2) * (w x.1 ^ 2 * w x.2 ^ 2) ∂volume.prod volume
  grw [(h.two _).2, Measure.volume_eq_prod, ← move, integral_prod _ both, sq (_ * _), ← div_div,
    div_le_div_iff_of_pos_right pos, ← le, ← integral_div, ← integral_const_mul,
    ← integral_add hF ((each n).const_mul A)]
  --> ⊢ ∫ (a : Point d), (∫ (y : Point d), F (a, y).1 * (w ((a, y).1 + (a, y).2) ^ 2 * w (a, y).2 ^ 2)) / (cellVolume e * ↑n ^ d) ≤ ∫ (a : Point d), F a + A * (‖u a‖ * lostPairs he n a) ∂volume
  refine integral_mono (both.integral_prod_left.div_const _) (hF.add ((each n).const_mul A))
    fun r => ?_
  --> r : Point d
  --> ⊢ (∫ (y : Point d), F (r, y).1 * (w ((r, y).1 + (r, y).2) ^ 2 * w (r, y).2 ^ 2)) / (cellVolume e * ↑n ^ d) ≤ F r + A * (‖u r‖ * lostPairs he n r)
  dsimp only
  --> ⊢ (∫ (y : Point d), F r * (w (r + y) ^ 2 * w y ^ 2)) / (cellVolume e * ↑n ^ d) ≤ …
  grw [integral_const_mul, mul_div_assoc, ← h.abs_overlap_sub_le thin, ← mul_assoc, ← abs,
    ← abs_mul, ← le_abs_self]
  --> ⊢ F r * ((∫ (a : Point d), w (r + a) ^ 2 * w a ^ 2) / (cellVolume e * ↑n ^ d)) ≤ F r + F r * ((∫ (z : Point d), w (r + z) ^ 2 * w z ^ 2) / (cellVolume e * ↑n ^ d) - 1)
  linarith

/-! ## The result -/

/-- The function `h` and its Fourier transform are as small as the correlation of `N` particles in
a liquid, up to the factor `A`. -/
structure IsModerate (K : Type) [AddCommGroup K] [Momenta K G] (A N : ℝ) (h : C(G, ℂ)) : Prop where
  norm_le : ‖h‖ ≤ A * N ^ 2
  coeff_le (k : K) : (coeff k h).re ≤ A * N

/-- The Coulomb energy of a moderate correlation is a finite sum over its waves, plus the errors
from the core of `1 / r`, from the window, and from the waves that we trim. -/
theorem coulomb_le {e : Fin (m + 2) → Point (m + 2)} (he : 0 < cellVolume e) {α A : ℝ} (hα : 0 < α)
    (j : ℕ) (hA : 0 ≤ A) (hδ : 0 < δ) : ∀ᶠ n : ℕ in atTop, ∀ {ε C w}, IsPane e n ε C w →
      ε ∈ Set.Icc 0 1 → ∀ {c : Cover (m + 2) K}, c.Fits e n → Summable (trimmed α j <| c.vector ·) →
      ∀ {h}, IsModerate K A (n ^ (m + 2)) h →
      ∫ y, coulombKernel (y.1 - y.2) * (h (c.roll (y.1 - y.2))).re
          ∂(windowLaw e n w).prod (windowLaw e n w) ≤
        (∑' k, trimmed α j (c.vector k) * (coeff k h).re) / (levels e * n ^ (m + 2)) +
          n ^ (m + 2) * (A * (((∫ r : Point (m + 2), ewaldShort α r) + δ) / cellVolume e +
            ∫ k : Point (m + 2), ewaldSpectrum m α ‖k‖ - trimmed α j k)) := by
  -- We split `1 / r` into its core, the waves that we keep, and those that we trim.
  have ⟨middle, inverse⟩ := integral_synthesis (φ := trimmed (m := m) α j) contDiff_trimmed
    hasCompactSupport_trimmed
  --> middle : Integrable (synthesis (trimmed α j)) volume
  --> inverse : ∀ (k : Point (m + 2)), ∫ (r : Point (m + 2)), synthesis (trimmed α j) r * Complex.exp (↑⟪k, r⟫ * Complex.I) = ↑((2 * π) ^ (m + 2) * trimmed α j k)
  have short := (integrable_ewaldShort (d := m + 2) (by simp) hα).ofReal (𝕜 := ℂ)
  --> short : Integrable (fun x => ↑(ewaldShort α x)) volume
  have ewald := hasSpectrum_ewaldSpectrum m hα
  --> ewald : HasSpectrum (ewaldLong α) fun k => ewaldSpectrum m α ‖k‖
  have int : Integrable (trimmed (m := m) α j) :=
    contDiff_trimmed.continuous.integrable_of_hasCompactSupport hasCompactSupport_trimmed
  filter_upwards [short_range he (middle.fun_add short) hδ] with n near ε C w pane thin c fits sum h
    ⟨sup, coeffs⟩
  --> n : ℕ
  --> near : ∀ {ε C : ℝ} {w : Point (m + 2) → ℝ}, IsPane e n ε C w → ε ∈ Set.Icc 0 1 → ∀ {F : Point (m + 2) → ℝ} {A : ℝ}, Integrable F volume → 0 ≤ A → (∀ (r : Point (m + 2)), |F r| ≤ A * ‖synthesis (trimmed α j) r + ↑(ewaldShort α r)‖) → ∫ (y : Point (m + 2) × Point (m + 2)), F (y.1 - y.2) ∂(windowLaw e n w).prod (windowLaw e n w) ≤ ((∫ (r : Point (m + 2)), F r) + A * δ) / (cellVolume e * ↑n ^ (m + 2))
  --> ε C : ℝ;  w : Point (m + 2) → ℝ;  pane : IsPane e n ε C w;  thin : ε ∈ Set.Icc 0 1
  --> c : Cover (m + 2) K;  fits : c.Fits e n;  sum : Summable fun x => trimmed α j (c.vector x)
  --> h : C(G, ℂ);  sup : ‖h‖ ≤ A * (↑n ^ (m + 2)) ^ 2
  --> coeffs : ∀ (k : K), ((coeff k) h).re ≤ A * ↑n ^ (m + 2)
  have := pane.probability
  --> this : IsProbabilityMeasure (windowLaw e n w)
  have := pane.size
  --> this : 0 < n
  have bounded (r) := (h.norm_coe_le_norm (c.roll r)).trans sup
  --> bounded : ∀ (r : Point (m + 2)), ‖h (c.roll r)‖ ≤ A * (↑n ^ (m + 2)) ^ 2
  have times {u : Point (m + 2) → ℂ} (int : Integrable u) :=
    int.mul_bdd (Continuous.aestronglyMeasurable (by fun_prop)) (.of_forall bounded)
  --> times : ∀ {u : Point (m + 2) → ℂ}, Integrable u volume → Integrable (fun x => u x * h (c.roll x)) volume
  have ⟨intFar, far⟩ := long_range (pane.measurePreserving fits) (by positivity) coeffs
    (ewald.1.sub' int) fun k => sub_nonneg.2 (trimmed_mem hα k).2
  --> intFar : Integrable (fun y => (synthesis (fun a => ewaldSpectrum m α ‖a‖ - trimmed α j a) (y.1 - y.2) * h (c.roll (y.1 - y.2))).re) ((windowLaw e n w).prod (windowLaw e n w))
  --> far : ∫ (y : Point (m + 2) × Point (m + 2)), (synthesis (fun a => ewaldSpectrum m α ‖a‖ - trimmed α j a) (y.1 - y.2) * h (c.roll (y.1 - y.2))).re ∂(windowLaw e n w).prod (windowLaw e n w) ≤ (∫ (k : Point (m + 2)), ewaldSpectrum m α ‖k‖ - trimmed α j k) * (A * ↑n ^ (m + 2))
  replace near := near pane thin (times (middle.fun_add short)).re (sup.trans' (by simp))
    fun r => by grw [RCLike.abs_re_le_norm, norm_mul, bounded, mul_comm]
  --> near : ∫ (y : Point (m + 2) × Point (m + 2)), RCLike.re ((synthesis (trimmed α j) (y.1 - y.2) + ↑(ewaldShort α (y.1 - y.2))) * h (c.roll (y.1 - y.2))) ∂… ≤ ((∫ (r : Point (m + 2)), RCLike.re ((synthesis (trimmed α j) r + ↑(ewaldShort α r)) * h (c.roll r))) + A * (↑n ^ (m + 2)) ^ 2 * δ) / (cellVolume e * ↑n ^ (m + 2))
  have apart : ∀ᵐ y ∂(windowLaw e n w).prod (windowLaw e n w), y.1 - y.2 ≠ 0 :=
    ((withDensity_absolutelyContinuous ..).prod (withDensity_absolutelyContinuous ..)).ae_le <|
      (quasiMeasurePreserving_sub volume volume).ae (volume.ae_ne 0)
  have split := integral_sub
    (integrable_mul_roll c (pane.integrable_coulomb (by simp)) (H := fun r => (h r).re)) intFar
  replace near := split.ge.trans <| near.trans_eq' <| integral_congr_ae <| apart.mono fun y ne => by
    --> y : Point (m + 2) × Point (m + 2);  ne : y.1 - y.2 ≠ 0
    --> ⊢ (fun y => RCLike.re ((synthesis (trimmed α j) (y.1 - y.2) + ↑(ewaldShort α (y.1 - y.2))) * h (c.roll (y.1 - y.2)))) y = (fun a => coulombKernel (a.1 - a.2) * (h (c.roll (a.1 - a.2))).re - (synthesis (fun a => ewaldSpectrum m α ‖a‖ - trimmed α j a) (a.1 - a.2) * h (c.roll (a.1 - a.2))).re) y
    simp only [synthesis.eq_1 fun _ => _ - _, Complex.ofReal_sub, sub_mul]
    --> ⊢ … = coulombKernel (y.1 - y.2) * (h (c.roll (y.1 - y.2))).re - ((∫ (k : Point (m + 2)), ↑(ewaldSpectrum m α ‖k‖) * Complex.exp (↑⟪-k, y.1 - y.2⟫ * Complex.I) - ↑(trimmed α j k) * Complex.exp (↑⟪-k, y.1 - y.2⟫ * Complex.I)) * h (c.roll (y.1 - y.2))).re
    rw [integral_sub (integrable_waves ewald.1) (integrable_waves int), ← synthesis, ← synthesis,
      synthesis_eq ewald (by simp), coulombKernel_eq_ewald hα.le ne]
    --> ⊢ … = (ewaldLong α (y.1 - y.2) + ewaldShort α (y.1 - y.2)) * (h (c.roll (y.1 - y.2))).re - ((↑(ewaldLong α (y.1 - y.2)) - synthesis (trimmed α j) (y.1 - y.2)) * h (c.roll (y.1 - y.2))).re
    simp
    --> ⊢ ((synthesis (trimmed α j) (y.1 - y.2)).re + ewaldShort α (y.1 - y.2)) * (h (c.roll y.1 - c.roll y.2)).re - (synthesis (trimmed α j) (y.1 - y.2)).im * (h (c.roll y.1 - c.roll y.2)).im = … * (h (c.roll y.1 - c.roll y.2)).re - ((ewaldLong α (y.1 - y.2) - (synthesis (trimmed α j) (y.1 - y.2)).re) * (h (c.roll y.1 - c.roll y.2)).re + (synthesis (trimmed α j) (y.1 - y.2)).im * (h (c.roll y.1 - c.roll y.2)).im)
    ring
  -- Without the window, the waves that we keep give the finite sum.
  --> near : ∫ (a : Point (m + 2) × Point (m + 2)), coulombKernel (a.1 - a.2) * (h (c.roll (a.1 - a.2))).re ∂… - ∫ (a : Point (m + 2) × Point (m + 2)), (synthesis (fun a => ewaldSpectrum m α ‖a‖ - trimmed α j a) (a.1 - a.2) * h (c.roll (a.1 - a.2))).re ∂(windowLaw e n w).prod (windowLaw e n w) ≤ …
  have series := hasSum_integral middle (map_continuous c.roll).measurable (sum.mul_left _)
    (fun k => by simpa only [c.wave_roll] using inverse (c.vector k)) h
  --> series : HasSum (fun k => (2 * π) ^ (m + 2) * trimmed α j (c.vector k) * ((coeff k) h).re) (∫ (y : Point (m + 2)), synthesis (trimmed α j) y * h (c.roll y)).re
  rw [integral_re (times (middle.fun_add short))] at near
  --> near : … ≤ (RCLike.re (∫ (x : Point (m + 2)), (synthesis (trimmed α j) x + ↑(ewaldShort α x)) * h (c.roll x) ∂volume) + A * (↑n ^ (m + 2)) ^ 2 * δ) / (cellVolume e * ↑n ^ (m + 2))
  simp only [add_mul] at near
  --> near : … ≤ (RCLike.re (∫ (x : Point (m + 2)), synthesis (trimmed α j) x * h (c.roll x) + ↑(ewaldShort α x) * h (c.roll x) ∂volume) + A * (↑n ^ (m + 2)) ^ 2 * δ) / (cellVolume e * ↑n ^ (m + 2))
  grw [sub_le_iff_le_add.1 near, far, integral_add (times middle) (times short), map_add,
    RCLike.re_to_complex, ← series.tsum_eq, RCLike.re_le_norm, norm_integral_le_of_norm_le
      (short.norm.mul_const _) (.of_forall fun r => norm_mul_le_of_le le_rfl (bounded r))]
  simp only [mul_assoc, tsum_mul_left, integral_mul_const, levels, RCLike.norm_ofReal,
    abs_of_nonneg (coulombBand_nonneg _ _)]
  exact le_of_eq (by field)

/-- A continuous spectrum with compact support, which stays below Coulomb's. -/
structure IsCutoff (φ : Point (m + 2) → ℝ) : Prop where
  continuous : Continuous φ
  compact : HasCompactSupport φ
  mem (k : Point (m + 2)) : φ k ∈ Set.Icc 0 (coulombSpectrum m ‖k‖)

variable (K) in
/-- **A periodic liquid bounds the energy in the container**, in two or three dimensions. In its
energy we may replace Coulomb's spectrum by `φ j`, which tends to it. -/
theorem exists_cutoffs (hm : m ≤ 1) {e : Fin (m + 2) → Point (m + 2)} (he : 0 < cellVolume e)
    {A : ℝ} (hA : 0 ≤ A) (hδ : 0 < δ) : ∃ φ : ℕ → Point (m + 2) → ℝ, (∀ j, IsCutoff (φ j)) ∧
      (∀ k, Tendsto (φ · k) atTop (𝓝 (coulombSpectrum m ‖k‖))) ∧ ∀ᶠ j in atTop, ∀ᶠ n : ℕ in atTop,
      ∀ {c : Cover (m + 2) K} {up t h} {Ψ : C(Fin (n ^ (m + 2)) → G, ℂ)}, c.Fits e n →
        Summable (φ j <| c.vector ·) → IsPeriodicState c up Ψ t → IsModerate K A (n ^ (m + 2)) h →
        (∀ r, pairDensity Ψ r - (n ^ (m + 2)) ^ 2 ≤ (h r).re) →
        ∃ ψ : Config (m + 2) (n ^ (m + 2)) → ℝ, IsFermiState up ψ ∧
          meanEnergy (coulombEnergy e n) ψ < t + n ^ (m + 2) * δ +
            (∑' k, φ j (c.vector k) * (coeff k h).re) / (levels e * n ^ (m + 2)) / 2 := by
  have pos (j : ℕ) : (0 : ℝ) < j + 1 := by positivity
  have small (x : ℝ) : Tendsto (fun j : ℕ => x / (j + 1)) atTop (𝓝 0) :=
    (tendsto_natCast_atTop_atTop.atTop_add tendsto_const_nhds).const_div_atTop x
  -- The cutoff `j` has a core of width `1 / (j + 1)`, and trims at most as much of its spectrum.
  choose i large close using fun j => ((eventually_ge_atTop j).and <|
    (tendsto_integral_trimmed (m := m) (pos j)).eventually_le_const (one_div_pos.2 (pos j))).exists
  --> i : ℕ → ℕ;  large : ∀ (j : ℕ), j ≤ i j
  --> close : ∀ (j : ℕ), ∫ (k : Point (m + 2)), ewaldSpectrum m (↑j + 1) ‖k‖ - trimmed (↑j + 1) (i j) k ≤ 1 / (↑j + 1)
  refine ⟨fun j => trimmed (j + 1) (i j), fun j => ⟨contDiff_trimmed.continuous,
    hasCompactSupport_trimmed, fun k => (trimmed_mem (pos j) k).imp_right
      (ewaldSpectrum_le (pos j) (by simp)).trans'⟩, fun k => ?_, ?_⟩
  --> k : Point (m + 2)
  --> ⊢ Tendsto (fun x => (fun j => trimmed (↑j + 1) (i j)) x k) atTop (𝓝 (coulombSpectrum m ‖k‖))
  · rw [coulombSpectrum_eq]
    --> ⊢ Tendsto … atTop (𝓝 (momentTail m 0 / (√π ^ (m + 3) * ‖k‖ ^ (m + 1))))
    exact (((contDiff_momentTail.continuous.tendsto 0).comp (small _)).div_const _).congr' <|
      ((tendsto_atTop_mono large tendsto_id).eventually (eventually_trimmed k)).mono
        fun j eq => (eq _).symm
  have error := ((((((small √π).pow (m + 1)).const_mul (2 / (m + 1 : ℕ) : ℝ)).add
    (small 1)).div_const (cellVolume e)).add (small 1)).const_mul A
  --> error : Tendsto (fun x => A * ((2 / ↑(m + 1) * (√π / (↑x + 1)) ^ (m + 1) + 1 / (↑x + 1)) / cellVolume e + 1 / (↑x + 1))) atTop (𝓝 (A * ((2 / ↑(m + 1) * 0 ^ (m + 1) + 0) / cellVolume e + 0)))
  --> ⊢ (long)
  filter_upwards [error.eventually_lt_const (u := δ) (by simpa)] with j error
  --> j : ℕ
  --> error : A * ((2 / ↑(m + 1) * (√π / (↑j + 1)) ^ (m + 1) + 1 / (↑j + 1)) / cellVolume e + 1 / (↑j + 1)) < δ
  --> ⊢ (long)
  filter_upwards [coulomb_le (K := K) he (pos j) (i j) hA (one_div_pos.2 (pos j)),
    exists_windows hm he (half_pos hδ), eventually_gt_atTop 0] with n le
    ⟨w, C, ε, thin, window, surface⟩ size c up t h Ψ fits sum state moderate above
  --> n : ℕ;  w : Point (m + 2) → ℝ;  C ε : ℝ;  thin : ε ∈ Set.Icc 0 1;  window : IsWindow e n ε C w
  --> surface : surfaceEnergy e n w ≤ ↑n ^ (m + 2) * (δ / 2);  size : 0 < n;  c : Cover (m + 2) K;  up : ℕ
  --> t : ℝ;  h : C(G, ℂ);  Ψ : C(Fin (n ^ (m + 2)) → G, ℂ);  fits : c.Fits e n
  --> sum : Summable fun x => trimmed (↑j + 1) (i j) (c.vector x);  state : IsPeriodicState c up Ψ t
  --> moderate : IsModerate K A (↑n ^ (m + 2)) h
  --> above : ∀ (r : G), pairDensity Ψ r - (↑n ^ (m + 2)) ^ 2 ≤ (h r).re
  --> ⊢ ∃ ψ, IsFermiState up ψ ∧ meanEnergy (coulombEnergy e n) ψ < t + ↑n ^ (m + 2) * δ + (∑' (k : K), trimmed (↑j + 1) (i j) (c.vector k) * ((coeff k) h).re) / (levels e * ↑n ^ (m + 2)) / 2
  have pane : IsPane e n ε C w := ⟨window, he, size⟩
  by_contra! bound
  --> bound : ∀ (ψ : Config (m + 2) (n ^ (m + 2)) → ℝ), IsFermiState up ψ → t + ↑n ^ (m + 2) * δ + (∑' (k : K), trimmed (↑j + 1) (i j) (c.vector k) * ((coeff k) h).re) / (levels e * ↑n ^ (m + 2)) / 2 ≤ meanEnergy (coulombEnergy e n) ψ
  --> ⊢ False
  have := pane.le_energy fits state (by simp) rfl (H := fun r => (h r).re) (by fun_prop)
    (by simpa only [Nat.cast_pow]) bound
  --> this : t + ↑n ^ (m + 2) * δ + (∑' (k : K), trimmed (↑j + 1) (i j) (c.vector k) * ((coeff k) h).re) / (levels e * ↑n ^ (m + 2)) / 2 ≤ t + (∫ (y : Point (m + 2) × Point (m + 2)), coulombKernel (y.1 - y.2) * (h (c.roll (y.1 - y.2))).re ∂(windowLaw e n w).prod (windowLaw e n w)) / 2 + surfaceEnergy e n w
  grw [le pane thin fits sum moderate, close, integral_ewaldShort (by simp) (pos j),
    show m + 2 - 1 = m + 1 from rfl] at this
  --> this : … ≤ t + ((∑' (k : K), trimmed (↑j + 1) (i j) (c.vector k) * ((coeff k) h).re) / (levels e * ↑n ^ (m + 2)) + ↑n ^ (m + 2) * (A * ((2 / ↑(m + 1) * (√π / (↑j + 1)) ^ (m + 1) + 1 / (↑j + 1)) / cellVolume e + 1 / (↑j + 1)))) / 2 + surfaceEnergy e n w
  linarith [mul_lt_mul_of_pos_left error (show (0 : ℝ) < n ^ (m + 2) by positivity)]

end Jellium.Liquid

end Liquid.Cutoff

section Liquid.Box

/-! # The energy of our state in a periodic box

We collect what we know about the state. Its Coulomb energy has a *principal* part, which is
explicit, and two remainders. We know the sums of the remainders over all waves, but not how they
are shared among the waves. So we put prices on these sums, and let each wave do its worst. -/

open Finset
open scoped ContDiff RealInnerProductSpace

namespace Jellium.Liquid

variable {G K ι κ : Type} [Torus G] [AddCommGroup K] [Momenta K G] [Fintype ι] [Fintype κ] {d N : ℕ}

/-- The periodic box with a given lattice of momenta. -/
noncomputable def Cover.ofLattice (v : (Fin d → ℤ) →+ Point d) : Cover d (Fin d → ℤ) where
  roll := {
    toFun y a := (⟪v (Pi.single a 1), y⟫ / (2 * Real.pi) : ℝ)
    map_zero' := by ext; /-> x✝ : Fin d  ⊢ ↑(⟪v (Pi.single x✝ 1), 0⟫ / (2 * Real.pi)) = 0 x✝ -/ simp
    map_add' _ _ := by ext; /-> x✝ : Fin d  ⊢ ↑(⟪v (Pi.single x✝ 1), x✝² + x✝¹⟫ / (2 * Real.pi)) = ((fun a => ↑(⟪v (Pi.single a 1), x✝²⟫ / (2 * Real.pi))) + fun a => ↑(⟪v (Pi.single a 1), x✝¹⟫ / (2 * Real.pi))) x✝ -/ simp [inner_add_right, add_div]
    continuous_toFun := by fun_prop }
  vector := v
  wave_roll k y := by
    --> ⊢ (wave k) ({ toFun := fun y a => ↑(⟪v (Pi.single a 1), y⟫ / (2 * Real.pi)), map_zero' := ⋯, map_add' := ⋯, continuous_toFun := ⋯ } y) = Complex.exp (↑⟪v k, y⟫ * Complex.I)
    conv_rhs => rw [pi_eq_sum_univ' k]
    --> ⊢ … = Complex.exp (↑⟪v (∑ i, k i • Pi.single i 1), y⟫ * Complex.I)
    simp only [map_sum, map_zsmul, sum_inner, Complex.ofReal_sum, sum_mul, Complex.exp_sum]
    --> ⊢ … = ∏ x, Complex.exp (↑⟪k x • v (Pi.single x 1), y⟫ * Complex.I)
    refine (wave_pi ..).trans (prod_congr rfl fun a _ => ?_)
    --> a : Fin d;  x✝ : a ∈ univ
    --> ⊢ (wave (k a)) (… y a) = Complex.exp (↑⟪k a • v (Pi.single a 1), y⟫ * Complex.I)
    refine (fourier_coe_apply (x := ⟪v (Pi.single a 1), y⟫ / (2 * Real.pi))).trans (congrArg _ ?_)
    --> ⊢ 2 * ↑Real.pi * Complex.I * ↑(k a) * … / ↑1 = ↑⟪k a • v (Pi.single a 1), y⟫ * Complex.I
    push_cast [← Int.cast_smul_eq_zsmul ℝ, real_inner_smul_left]
    --> ⊢ 2 * ↑Real.pi * Complex.I * ↑(k a) * (↑⟪v (Pi.single a 1), y⟫ / (2 * ↑Real.pi)) / 1 = ↑(k a) * ↑⟪v (Pi.single a 1), y⟫ * Complex.I
    field

namespace Trial

variable (T : Trial ι κ K) (c : Cover d K) (k : K)

/-- Twice our bound on the kinetic energy, if `v k` is the wave vector of `k`. -/
noncomputable def kinetic (v : K → Point d) : ℝ :=
  ∑ h, (‖v (T.source.momentum h)‖ ^ 2 + ∑ q ∈ T.kick.waves, T.kick.power T.screen q * ‖v q‖ ^ 2) +
    ∑ h, (‖v (T.screen.momentum h)‖ ^ 2 + ∑ q ∈ T.kick.waves, T.kick.power T.source q * ‖v q‖ ^ 2)

/-- The explicit part of the change in the structure factor, times the number of electrons. -/
noncomputable def principal : ℝ := (T.left k ^ 2 - 1) * T.source.crescent k +
  2 * |T.left k| * (1 - Real.cos T.angle) * T.skewness k + 2 * T.blur k

/-- The spectrum of the exchange holes of both seas. -/
noncomputable def holes : ℝ :=
  Fintype.card ι - T.source.crescent k + (Fintype.card κ - T.screen.crescent k)

/-- The most that can leak into one wave. -/
noncomputable def ceiling (σ μ τ : ℝ) : ℝ :=
  2 * τ * ∑ q ∈ T.kick.waves, T.kick.power T.source q * T.screen.crescent q +
    T.source.crescent k * (μ + σ * T.kick k) ^ 2 * Fintype.card κ

/-- The most that a wave with the interaction `w` can add to twice the energy, if it must pay the
price `p` for its echo and `γ` for its leak. -/
noncomputable def worst (w p γ σ μ τ : ℝ) : ℝ :=
  w * (T.principal k - T.holes k) + (w * T.left k) ^ 2 * (T.strength k * T.source.crescent k) / p +
    max (w * T.strength k - γ) 0 * T.ceiling k σ μ τ

variable [DecidableEq ι]

/-- The state is smooth, since it is made from finitely many waves. -/
theorem contDiff_state [DecidableEq κ] (σ : ι ⊕ κ ≃ Fin N) :
    ContDiff ℝ ∞ fun x : Config d N => T.state σ (c.roll ∘ x) := by
  have each (k : K) (l) : ContDiff ℝ ∞ fun x : Config d N => wave k (c.roll (x l)) :=
    (c.contDiff_wave k).comp (by fun_prop)
  have field (x) : T.field x =
      -∑ j, ∑ q ∈ T.kick.waves, (T.kick q : ℂ) • wave (-q) (x j) • wave q := by
    simp [field, Kick.profile, wave_neg, wave_apply_neg, -Complex.coe_smul]
  have overlap (k : K) (h) : ContDiff ℝ ∞ fun x : Config d N =>
      coeff k (T.kicked (fun i => c.roll (x (σ (.inl i)))) h) := by
    refine ((coeff k).restrictScalars ℝ).contDiff.comp ?_
    --> ⊢ ContDiff ℝ ∞ fun x => T.kicked (fun i => c.roll (x (σ (Sum.inl i)))) h
    simp only [kicked, field]
    --> ⊢ ContDiff ℝ ∞ fun x => phase (-∑ j, ∑ q ∈ T.kick.waves, ↑(T.kick.spectrum q) • (wave (-q)) (c.roll (x (σ (Sum.inl j)))) • wave q) * T.screen.orbital h
    fun_prop
  have value (h l) : ContDiff ℝ ∞ fun x : Config d N =>
      T.kicked (fun i => c.roll (x (σ (.inl i)))) h (c.roll (x l)) := by
    simp only [kicked, phase_apply, field, FermiSea.orbital, ContinuousMap.mul_apply,
      ContinuousMap.neg_apply, ContinuousMap.sum_apply, ContinuousMap.smul_apply, smul_eq_mul]
    --> ⊢ ContDiff ℝ ∞ fun x => Complex.exp (Complex.I * -∑ x_1, ∑ x_2 ∈ T.kick.waves, ↑(T.kick.spectrum x_2) * ((wave (-x_2)) (c.roll (x (σ (Sum.inl x_1)))) * (wave x_2) (c.roll (x l)))) * (wave (T.screen.momentum h)) (c.roll (x l))
    fun_prop
  have turned (h l) : ContDiff ℝ ∞ fun x : Config d N =>
      T.orbital (fun i => c.roll (x (σ (.inl i)))) h (c.roll (x l)) := by
    simpa [orbital, FermiSea.turn, inside_apply, FermiSea.orbital] using (value h l).add
      (contDiff_const.mul (.sum fun j _ => (overlap _ h).mul (each (T.screen.momentum j) l)))
  simp only [state, FermiSea.state, FermiSea.orbital, slater_apply, Matrix.det_apply',
    Matrix.of_apply, ContinuousMap.coe_mk, Function.comp_apply]
  --> ⊢ ContDiff ℝ ∞ fun x => (normaliser ι * ∑ x_1, ↑↑(Equiv.Perm.sign x_1) * ∏ x_2, (wave (T.source.momentum (x_1 x_2))) (c.roll (x (σ (Sum.inl x_2))))) * (normaliser κ * ∑ x_1, ↑↑(Equiv.Perm.sign x_1) * ∏ x_2, (T.orbital (fun i => c.roll (x (σ (Sum.inl i)))) (x_1 x_2)) (c.roll (x (σ (Sum.inr x_2)))))
  fun_prop

/-- Our state can be unrolled, if the sources come first. -/
theorem isPeriodicState [DecidableEq κ] {σ : ι ⊕ κ ≃ Fin N} {up : ℕ}
    (spins : ∀ i, (σ i).val < up ↔ i.isLeft) :
    IsPeriodicState c up (T.state σ) (T.kinetic c.vector / 2) where
  smooth := T.contDiff_state c σ
  odd := σ.surjective.forall₂.2 fun i j ne same =>
    T.state_swap σ (ne_of_apply_ne _ ne) (by simpa [spins] using same)
  norm := T.norm_state σ
  homogeneous := T.isHomogeneous σ
  kinetic := ⟨_, by
    --> ⊢ HasCurvature (fun y => ∑ h, (‖(wave (T.source.momentum h)) (c.roll y) - 1‖ ^ 2 + T.kick.variance T.screen (c.roll y)) + ∑ h, (‖(wave (T.screen.momentum h)) (c.roll y) - 1‖ ^ 2 + T.kick.variance T.source (c.roll y))) (2 * (T.kinetic ⇑c.vector / 2))
    rw [mul_div_cancel₀ _ two_ne_zero]
    --> ⊢ HasCurvature … (T.kinetic ⇑c.vector)
    apply HasCurvature.add <;> exact .sum _ fun _ =>
      (c.hasCurvature _).add (.sum _ fun _ => (c.hasCurvature _).const_mul _),
    fun y => T.sum_norm_shift_sub_sq_le σ (c.roll y)⟩

/-- The kick is weak enough for our bounds on the remainders. -/
structure IsWeak (ε σ μ τ : ℝ) : Prop where
  gentle (a r : G) : T.source.IsGentle (shift a (T.kick.dipole r)) ε
  variance : 4 * ∑ q ∈ T.kick.waves, T.kick.power T.source q ≤ σ
  lt_one : σ < 1
  noise : 3 * ∑ q ∈ T.kick.waves, T.kick q ^ 2 ≤ μ
  top (q : K) : T.source.crescent q * (μ + 2 * T.kick q) ^ 2 ≤ τ * (1 - σ)

namespace IsWeak

variable {T} {ε σ μ τ : ℝ} (h : T.IsWeak ε σ μ τ)
include h

/-- A wave leaks as much as it can, if that is worth more than the price `γ`. -/
theorem mul_leak_le {w γ : ℝ} (hγ : 0 ≤ γ) :
    (w * T.strength k - γ) * T.kick.leak T.source T.screen k ≤
      max (w * T.strength k - γ) 0 * T.ceiling k σ μ τ := by
  have := T.kick.leak_nonneg T.source T.screen k
  --> this : 0 ≤ T.kick.leak T.source T.screen k
  rcases eq_or_ne k 0 with rfl | ne
  --> this : 0 ≤ T.kick.leak T.source T.screen 0
  --> ⊢ (w * T.strength 0 - γ) * T.kick.leak T.source T.screen 0 ≤ max (w * T.strength 0 - γ) 0 * T.ceiling 0 σ μ τ
  · simpa [strength, hγ] using mul_nonneg hγ this
  --> ne : k ≠ 0
  · exact mul_le_mul (by simp) (T.kick.leak_le _ _ _ ne h.variance h.lt_one h.noise h.top) this
      (by simp)

/-- **The potential energy**, for any interaction with a nonnegative spectrum `w`. -/
theorem potential_le {w : K → ℝ} (hw : ∀ k, 0 ≤ w k) {α β γ : ℝ} (hα : 0 < α) (hβ : 0 ≤ β)
    (hγ : 0 ≤ γ) (s : Finset K) : ∑ k ∈ s, w k * (coeff k T.correlation).re ≤
      ∑ k ∈ s, T.worst k (w k) (α + β * ‖c.vector k‖ ^ 2) γ σ μ τ +
      (α * ((ε / 6) ^ 2 * T.kick.fourth T.source T.screen) +
        β * ∑ q ∈ T.kick.waves,
          ε ^ 4 / 2 * (T.kick.power T.source q * T.screen.crescent q) * ‖c.vector q‖ ^ 2 +
        γ * (4⁻¹ * T.kick.fourth T.source T.screen)) := by
  have gentle (r) : T.source.IsGentle (T.kick.dipole r) ε := by
    convert h.gentle 0 r
    --> ⊢ T.kick.dipole r = (shift 0) (T.kick.dipole r)
    ext
    --> ⊢ (T.kick.dipole r) a✝ = ((shift 0) (T.kick.dipole r)) a✝
    simp
  have moment := HasCurvature.le (.sum _ fun k => (c.hasCurvature k).const_mul _)
    (.sum _ fun k => (c.hasCurvature k).const_mul _)
    fun y => T.kick.sum_mul_echo_le T.source T.screen s gentle (h.gentle (c.roll y))
  --> moment : ∑ i ∈ s, T.kick.echo T.source T.screen i * ‖c.vector i‖ ^ 2 ≤ ∑ i ∈ T.kick.waves, ε ^ 4 / 2 * (T.kick.power T.source i * T.screen.crescent i) * ‖c.vector i‖ ^ 2
  grw [← moment, ← T.kick.sum_echo_le _ _ s gentle, ← T.kick.sum_leak_le _ _ s]
  --> ⊢ … ≤ … + (α * ∑ k ∈ s, T.kick.echo T.source T.screen k + β * ∑ i ∈ s, T.kick.echo T.source T.screen i * ‖c.vector i‖ ^ 2 + γ * ∑ k ∈ s, T.kick.leak T.source T.screen k)
  simp only [mul_sum, ← sum_add_distrib]
  --> ⊢ … ≤ ∑ x ∈ s, (T.worst x (w x) (α + β * ‖c.vector x‖ ^ 2) γ σ μ τ + (α * T.kick.echo T.source T.screen x + β * (T.kick.echo T.source T.screen x * ‖c.vector x‖ ^ 2) + γ * T.kick.leak T.source T.screen x))
  refine sum_le_sum fun k _ => ?_
  --> k : K;  x✝ : k ∈ s
  --> ⊢ w k * ((coeff k) T.correlation).re ≤ T.worst k (w k) (α + β * ‖c.vector k‖ ^ 2) γ σ μ τ + (α * T.kick.echo T.source T.screen k + β * (T.kick.echo T.source T.screen k * ‖c.vector k‖ ^ 2) + γ * T.kick.leak T.source T.screen k)
  have nonneg := mul_nonneg (T.strength_nonneg k) (T.source.crescent_nonneg k)
  --> nonneg : 0 ≤ T.strength k * T.source.crescent k
  have young := two_mul_le_add_mul_sq (a := √(T.kick.echo T.source T.screen k))
    (b := w k * |T.left k| * √(T.strength k * T.source.crescent k))
    (ε := α + β * ‖c.vector k‖ ^ 2) (by positivity)
  --> young : 2 * √(T.kick.echo T.source T.screen k) * (w k * |T.left k| * √(T.strength k * T.source.crescent k)) ≤ (α + β * ‖c.vector k‖ ^ 2) * √(T.kick.echo T.source T.screen k) ^ 2 + (α + β * ‖c.vector k‖ ^ 2)⁻¹ * (w k * |T.left k| * √(T.strength k * T.source.crescent k)) ^ 2
  simp only [mul_pow, sq_abs, Real.sq_sqrt nonneg, Real.sq_sqrt (T.kick.echo_nonneg ..)] at young
  --> young : … ≤ (α + β * ‖c.vector k‖ ^ 2) * T.kick.echo T.source T.screen k + (α + β * ‖c.vector k‖ ^ 2)⁻¹ * (w k ^ 2 * T.left k ^ 2 * …)
  have := hw k
  --> this : 0 ≤ w k
  grw [re_coeff_correlation, screened_le, worst, ← h.mul_leak_le k hγ, Real.sqrt_mul nonneg,
    principal, holes]
  linear_combination young

/-- Crude bounds, which show that very long and very short waves don't matter. -/
theorem isModerate {A N : ℝ} (card : Fintype.card ι + Fintype.card κ = N) (le : τ * N ≤ A) :
    IsModerate K (102 + 36 * A) N T.correlation := by
  have ⟨ha, hb⟩ : Fintype.card ι ≤ N ∧ Fintype.card κ ≤ N := by simp [← card]
  have hN : 0 ≤ N := ha.trans' (by simp)
  have power := T.kick.power_nonneg T.source
  --> power : ∀ (q : K), 0 ≤ T.kick.power T.source q
  have ⟨hσ, total⟩ : 0 ≤ σ ∧ ∑ q ∈ T.kick.waves, T.kick.power T.source q ≤ 4⁻¹ := by
    have := sum_nonneg (s := T.kick.waves) fun q _ => power q
    --> this : 0 ≤ ∑ i ∈ T.kick.waves, T.kick.power T.source i
    constructor <;> linarith [h.variance, h.lt_one]
  have hμ : 0 ≤ μ := h.noise.trans' (by positivity)
  have hτ : 0 ≤ τ := by simpa [h.lt_one] using h.top 0
  have hA := (mul_nonneg hτ hN).trans le
  --> hA : 0 ≤ A
  refine ⟨(T.norm_correlation_le (by linarith)).trans (by rw [card]; gcongr; linarith), fun k => ?_⟩
  -- No crescent holds more than `N` electrons, which bounds each term of a coefficient.
  --> k : K  ⊢ ((coeff k) T.correlation).re ≤ (102 + 36 * A) * N
  have mean {F : K → ℝ} (le : ∀ q, F q ≤ N) :
      ∑ q ∈ T.kick.waves, T.kick.power T.source q * F q ≤ 4⁻¹ * N := by
    grw [← total, sum_mul]
    --> ⊢ ∑ q ∈ T.kick.waves, T.kick.power T.source q * F q ≤ ∑ i ∈ T.kick.waves, T.kick.power T.source i * N
    gcongr with q
    --> q : K;  a✝ : q ∈ T.kick.waves  ⊢ 0 ≤ T.kick.power T.source q
    exacts [power q, le q]
  have screen (q) := (T.screen.crescent_le q).trans hb
  --> screen : ∀ (q : K), T.screen.crescent q ≤ N
  have ⟨hf, hs, hB⟩ := And.intro (T.kick.nonneg k) <|
    And.intro (T.source.crescent_nonneg k) (T.screen.crescent_nonneg k)
  --> hf : 0 ≤ T.kick.spectrum k;  hs : 0 ≤ T.source.crescent k;  hB : 0 ≤ T.screen.crescent k
  have top := (h.top k).trans (mul_le_of_le_one_right hτ (by linarith))
  --> top : T.source.crescent k * (μ + 2 * T.kick.spectrum k) ^ 2 ≤ τ
  have blur : T.blur k ≤ 4⁻¹ * N := mean fun q => by linarith [screen (k - q)]
  have ceiling : T.ceiling k σ μ τ ≤ 2 * A := by
    grw [ceiling, mean screen, show σ ≤ 2 by linarith [h.lt_one], top, hb]
    --> ⊢ 2 * τ * (4⁻¹ * N) + τ * N ≤ 2 * A
    linarith
  have strength : T.strength k ≤ 8 * N := by
    grw [strength, ← Real.neg_one_le_cos]
    --> ⊢ 4 * (1 - -1) * T.screen.crescent k ≤ 8 * N
    linarith [screen k]
  have leak := h.mul_leak_le k (w := 1) le_rfl
  --> leak : (1 * T.strength k - 0) * T.kick.leak T.source T.screen k ≤ max (1 * T.strength k - 0) 0 * T.ceiling k σ μ τ
  grw [ceiling, one_mul, sub_zero, max_eq_left (T.strength_nonneg k)] at leak
  --> leak : T.strength k * T.kick.leak T.source T.screen k ≤ T.strength k * (2 * A)
  have left : T.left k ^ 2 ≤ 2 * (1 + (N * (μ + 2 * T.kick k)) ^ 2) := by
    grw [← hμ, ← screen k, left, sub_eq_add_neg, add_sq_le, neg_sq, mul_pow, mul_pow,
      Real.sin_sq_le_one]
    --> ⊢ 2 * (1 ^ 2 + 2 ^ 2 * 1 * (T.screen.crescent k * T.kick.spectrum k) ^ 2) ≤ 2 * (1 + (T.screen.crescent k * (0 + 2 * T.kick.spectrum k)) ^ 2)
    linarith
  grw [re_coeff_correlation, screened_le_two_mul, leak, strength, left]
  --> ⊢ 2 * (2 * (1 + (N * (μ + 2 * T.kick.spectrum k)) ^ 2) * T.source.crescent k + 8 * N * (2 * A)) - ↑(Fintype.card ι) + (T.screen.crescent k - ↑(Fintype.card κ)) + 2 * T.blur k ≤ (102 + 36 * A) * N
  linarith [T.source.crescent_le k, T.screen.crescent_le k, mul_le_mul_of_nonneg_left le hN,
    mul_le_mul_of_nonneg_left top (sq_nonneg N)]

end IsWeak

end Trial

end Jellium.Liquid

end Liquid.Box

section Liquid.Grids

/-! # Sums over momenta become integrals

As the box grows, its momenta form finer and finer grids. A sum over a grid is the integral of a
step function, so it converges by Lebesgue's theorem. Our sums are nested, and their terms depend on
the grid. So we use a notion of convergence that survives all algebra and summation: the values must
converge along *every* convergent sequence of nodes. -/

open MeasureTheory Filter Topology Metric

namespace Jellium.Liquid

variable {d : ℕ} {K : Type} [AddCommGroup K]

/-- Lattices that get ever finer. -/
structure Grids (d : ℕ) (K : Type) [AddCommGroup K] where
  /-- The nodes of the `n`-th grid. -/
  node : ℕ → K →+ Point d
  /-- The volume that belongs to each of them. -/
  mesh : ℕ → ℝ
  /-- The node to which a point belongs. -/
  round : ℕ → Point d → K
  mesh_pos (n : ℕ) : 0 < mesh n
  measurable (n : ℕ) (k : K) : MeasurableSet (round n ⁻¹' {k})
  volume_eq (n : ℕ) (k : K) : volume.real (round n ⁻¹' {k}) = mesh n
  finite (n : ℕ) (R : ℝ) : {k | ‖node n k‖ ≤ R}.Finite
  fine : TendstoUniformly (fun n x => node n (round n x)) id atTop

/-- The lattice with the basis `b`, with each edge cut into `n + 1` pieces. -/
theorem exists_grids {b : Fin d → Point d} (hb : 0 < cellVolume b) : ∃ L : Grids d (Fin d → ℤ),
    (∀ n k, L.node n k = cellMap b fun a => k a / (n + 1)) ∧
      ∀ n, L.mesh n = cellVolume b / (n + 1) ^ d := by
  let E := cellEquiv hb
  let round (n : ℕ) (x : Point d) (a) := ⌊E.symm x a * (n + 1)⌋
  have cell (n : ℕ) (k) : round n ⁻¹' {k} =
      E '' Set.univ.pi fun a => .Ico (k a / (n + 1)) ((k a + 1) / (n + 1)) := by
    ext
    --> x✝ : Point d
    --> ⊢ x✝ ∈ round n ⁻¹' {k} ↔ x✝ ∈ ⇑E '' Set.univ.pi fun a => Set.Ico (↑(k a) / (↑n + 1)) ((↑(k a) + 1) / (↑n + 1))
    simp [E.image_eq_preimage_symm, round, funext_iff, Int.floor_eq_iff, div_le_iff₀, lt_div_iff₀,
      n.cast_add_one_pos]
  refine ⟨{
    node n := .mk' (fun k => E fun a => k a / (n + 1)) (by simp [← map_add, add_div, Pi.add_def])
    mesh n := cellVolume b / (n + 1) ^ d
    round
    mesh_pos _ := by positivity
    measurable n k := (measurableSet_singleton k).preimage (by fun_prop)
    volume_eq n k := ?_, finite n R := ?_, fine := ?_ }, fun _ _ => rfl, fun _ => rfl⟩
  --> n : ℕ;  k : Fin d → ℤ  ⊢ volume.real (round n ⁻¹' {k}) = cellVolume b / (↑n + 1) ^ d
  · have stretch (s) : volume.real (E '' s) = cellVolume b * volume.real s := by
      simpa [inv_mul_eq_iff_eq_mul₀ hb.ne'] using! (setIntegral_comp_cellMap hb s 1).symm
    rw [cell, stretch, Measure.real, Real.volume_pi_Ico_toReal fun _ => by gcongr; /-> x✝ : Fin d  ⊢ ↑(k x✝) ≤ ↑(k x✝) + 1 -/ simp]
    --> ⊢ cellVolume b * ∏ i, ((↑(k i) + 1) / (↑n + 1) - ↑(k i) / (↑n + 1)) = cellVolume b / (↑n + 1) ^ d
    simp [← sub_div, ← div_eq_mul_inv]
  --> n : ℕ;  R : ℝ  ⊢ {k | ‖(AddMonoidHom.mk' (fun k => E fun a => ↑(k a) / (↑n + 1)) ⋯) k‖ ≤ R}.Finite
  · obtain ⟨C, le⟩ := ((isCompact_closedBall 0 R).image E.symm.continuous).isBounded.exists_norm_le
    --> C : ℝ;  le : ∀ x ∈ ⇑E.symm '' closedBall 0 R, ‖x‖ ≤ C
    refine (Set.Finite.pi fun _ => (isCompact_closedBall 0 (C * (n + 1))).finite_of_discrete).subset
      fun k mem a _ => ?_
    --> k : Fin d → ℤ;  mem : k ∈ {k | ‖(AddMonoidHom.mk' (fun k => E fun a => ↑(k a) / (↑n + 1)) ⋯) k‖ ≤ R}
    --> a : Fin d;  x✝ : a ∈ Set.univ  ⊢ k a ∈ (fun x => closedBall 0 (C * (↑n + 1))) a
    simpa [div_le_iff₀, abs_of_pos, n.cast_add_one_pos, Int.norm_eq_abs] using
      (norm_le_pi_norm _ a).trans (le _ ⟨_, mem_closedBall_zero_iff.2 mem, rfl⟩)
  --> ⊢ TendstoUniformly (fun n x => (AddMonoidHom.mk' (fun k => E fun a => ↑(k a) / (↑n + 1)) ⋯) (round n x)) id atTop
  · have : TendstoUniformly (fun (n : ℕ) x a => (round n x a / (n + 1) : ℝ)) E.symm atTop := by
      refine Metric.tendstoUniformly_iff.2 fun δ hδ =>
        (tendsto_one_div_add_atTop_nhds_zero_nat.eventually_lt_const hδ).mono fun n lt x =>
          (dist_pi_lt_iff hδ).2 fun a => lt.trans' ?_
      --> δ : ℝ;  hδ : δ > 0;  n : ℕ;  lt : 1 / (↑n + 1) < δ;  x : Point d;  a : Fin d
      --> ⊢ dist (E.symm x a) (↑(round n x a) / (↑n + 1)) < 1 / (↑n + 1)
      rw [Real.dist_eq, sub_div' (by positivity), Int.self_sub_floor, abs_of_nonneg (by positivity)]
      --> ⊢ Int.fract (E.symm x a * (↑n + 1)) / (↑n + 1) < 1 / (↑n + 1)
      gcongr
      --> ⊢ Int.fract (E.symm x a * (↑n + 1)) < 1
      exact Int.fract_lt_one _
    simpa [Function.comp_def] using!
      E.toContinuousLinearMap.uniformContinuous.comp_tendstoUniformly this

namespace Grids

variable (L : Grids d K) {n s : ℕ → ℕ} {k q : ℕ → K} {x y : Point d} {g : ℕ → K → ℝ}
  {G : Point d → ℝ} {R : ℝ}

/-- The nodes `k i` of the grids `n i` tend to `x`. -/
structure Near (n : ℕ → ℕ) (k : ℕ → K) (x : Point d) : Prop where
  large : Tendsto n atTop atTop
  close : Tendsto (fun i => L.node (n i) (k i)) atTop (𝓝 x)

/-- The functions `g n` on the grids tend to `G`. -/
def Limit (g : ℕ → K → ℝ) (G : Point d → ℝ) : Prop :=
  ∀ ⦃n k x⦄, L.Near n k x → Tendsto (fun i => g (n i) (k i)) atTop (𝓝 (G x))

/-- We may divide by the mesh. -/
theorem mesh_ne_zero (n : ℕ) : L.mesh n ≠ 0 := (L.mesh_pos n).ne'

/-- Every point is the limit of the nodes to which it belongs. -/
theorem near_round (large : Tendsto n atTop atTop) (x : Point d) :
    L.Near n (fun i => L.round (n i) x) x := ⟨large, (L.fine.tendsto_at x).comp large⟩

/-- A continuous function is the limit of its samples. -/
theorem limit_of_continuous (h : Continuous G) : L.Limit (fun n k => G (L.node n k)) G :=
  fun _ _ x near => (h.tendsto x).comp near.close

/-- A function of compact support vanishes at all but finitely many nodes. -/
theorem finite_support (h : HasCompactSupport G) (n : ℕ) :
    (Function.support fun k => G (L.node n k)).Finite :=
  let ⟨R, _, far⟩ := h.exists_pos_le_norm
  (L.finite n R).subset fun _ ne => le_of_not_ge (mt (far _) ne)

variable {L}

/-- Sums of nodes tend to the sum of their limits. -/
theorem Near.add (hk : L.Near n k x) (hq : L.Near n q y) : L.Near n (fun i => k i + q i) (x + y) :=
  ⟨hk.1, by simpa using hk.2.add hq.2⟩

/-- The same for differences. -/
theorem Near.sub (hk : L.Near n k x) (hq : L.Near n q y) : L.Near n (fun i => k i - q i) (x - y) :=
  ⟨hk.1, by simpa using hk.2.sub hq.2⟩

/-- A subsequence has the same limit. -/
theorem Near.comp (hk : L.Near n k x) (hs : Tendsto s atTop atTop) : L.Near (n ∘ s) (k ∘ s) x :=
  ⟨hk.1.comp hs, hk.2.comp hs⟩

/-- A limit of functions on the grids is continuous, by a diagonal argument. -/
theorem Limit.continuous (h : L.Limit g G) : Continuous G := by
  refine SeqContinuous.continuous fun y x limit => ?_
  --> y : ℕ → Point d;  x : Point d;  limit : Tendsto y atTop (𝓝 x)  ⊢ Tendsto (G ∘ y) atTop (𝓝 (G x))
  have each (i : ℕ) {X : Type} [MetricSpace X] {u : ℕ → X} {a} (h : Tendsto u atTop (𝓝 a)) :=
    Metric.tendsto_nhds.1 h _ (Nat.one_div_pos_of_nat (n := i))
  --> each : ∀ (i : ℕ) {X : Type} [inst : MetricSpace X] {u : ℕ → X} {a : X}, Tendsto u atTop (𝓝 a) → ∀ᶠ (x : ℕ) in atTop, dist (u x) a < 1 / (↑i + 1)
  choose n large close value using fun i => have near := L.near_round tendsto_id (y i)
    ((eventually_ge_atTop i).and ((each i near.2).and (each i (h near)))).exists
  --> n : ℕ → ℕ;  large : ∀ (i : ℕ), i ≤ n i
  --> close : ∀ (i : ℕ), dist ((L.node (id (n i))) (L.round (id (n i)) (y i))) (y i) < 1 / (↑i + 1)
  --> value : ∀ (i : ℕ), dist (g (id (n i)) (L.round (id (n i)) (y i))) (G (y i)) < 1 / (↑i + 1)
  have small := tendsto_one_div_add_atTop_nhds_zero_nat (𝕜 := ℝ)
  --> small : Tendsto (fun n => 1 / (↑n + 1)) atTop (𝓝 0)
  have near : L.Near n (fun i => L.round (n i) (y i)) x := ⟨tendsto_atTop_mono large tendsto_id,
    limit.congr_dist (squeeze_zero (by simp) (fun i => (dist_comm ..).trans_le (close i).le) small)⟩
  exact (h near).congr_dist (squeeze_zero (by simp) (fun i => (value i).le) small)

variable (L)

/-- Bolzano and Weierstrass. -/
theorem exists_near (large : Tendsto n atTop atTop) (le : ∀ i, ‖L.node (n i) (k i)‖ ≤ R) :
    ∃ s x, Tendsto s atTop atTop ∧ L.Near (n ∘ s) (k ∘ s) x :=
  let ⟨x, _, s, mono, close⟩ :=
    (isCompact_closedBall 0 R).tendsto_subseq fun i => mem_closedBall_zero_iff.2 (le i)
  ⟨s, x, mono.tendsto_atTop, large.comp mono.tendsto_atTop, close⟩

variable {L} in
/-- The convergence is uniform in each ball. -/
theorem Limit.eventually_le (h : L.Limit g G) {C : ℝ} (lt : ∀ x, G x < C) (R : ℝ) :
    ∀ᶠ n in atTop, ∀ k, ‖L.node n k‖ ≤ R → g n k ≤ C := by
  by_contra! often
  --> often : ∃ᶠ (x : ℕ) in atTop, ∃ k, ‖(L.node x) k‖ ≤ R ∧ C < g x k  ⊢ False
  obtain ⟨n, large, bad⟩ := exists_seq_forall_of_frequently often
  --> n : ℕ → ℕ;  large : Tendsto n atTop atTop
  --> bad : ∀ (n_1 : ℕ), ∃ k, ‖(L.node (n n_1)) k‖ ≤ R ∧ C < g (n n_1) k
  choose k le bad using bad
  --> k : ℕ → K;  le : ∀ (n_1 : ℕ), ‖(L.node (n n_1)) (k n_1)‖ ≤ R
  --> bad : ∀ (n_1 : ℕ), C < g (n n_1) (k n_1)
  obtain ⟨s, x, -, near⟩ := L.exists_near large le
  --> s : ℕ → ℕ;  x : Point d;  near : L.Near (n ∘ s) (k ∘ s) x
  exact (lt x).not_ge (ge_of_tendsto' (h near) fun _ => (bad _).le)

/-- A sum over a grid is the integral of a step function. -/
theorem integral_round (n : ℕ) {g : K → ℝ} (far : ∀ k, R < ‖L.node n k‖ → g k = 0) :
    Integrable (g <| L.round n ·) ∧ ∫ x, g (L.round n x) = L.mesh n * ∑' k, g k := by
  classical
  have step (x) : g (L.round n x) =
      ∑ k ∈ (L.finite n R).toFinset, (L.round n ⁻¹' {k}).indicator (fun _ => g k) x := by
    simpa [Set.indicator] using far _
  --> step : ∀ (x : Point d), g (L.round n x) = ∑ k ∈ ⋯.toFinset, (L.round n ⁻¹' {k}).indicator (fun x => g k) x
  have int (k) := (integrableOn_const (C := g k) (ENNReal.toReal_pos_iff.1 <|
    (L.mesh_pos n).trans_eq (L.volume_eq n k).symm).2.ne).integrable_indicator (L.measurable n k)
  --> int : ∀ (k : K), Integrable ((L.round n ⁻¹' {k}).indicator fun x => g k) volume
  rw [funext step, integral_finsetSum _ fun k _ => int k,
    tsum_eq_sum (s := (L.finite n R).toFinset) (by simpa)]
  --> ⊢ Integrable (fun x => ∑ k ∈ ⋯.toFinset, (L.round n ⁻¹' {k}).indicator (fun x => g k) x) volume ∧ ∑ i ∈ ⋯.toFinset, ∫ (a : Point d), (L.round n ⁻¹' {i}).indicator (fun x => g i) a = L.mesh n * ∑ b ∈ ⋯.toFinset, g b
  exact ⟨integrable_finsetSum _ fun k _ => int k,
    by simp [L.measurable, L.volume_eq, Finset.mul_sum]⟩

/-- Lebesgue's theorem. -/
theorem tendsto_sum_of_bounded (large : Tendsto n atTop atTop) {C : ℝ}
    (far : ∀ᶠ i in atTop, ∀ k, R < ‖L.node (n i) k‖ → g i k = 0)
    (le : ∀ᶠ i in atTop, ∀ k, ‖L.node (n i) k‖ ≤ R → |g i k| ≤ C)
    (limit : ∀ᵐ x, ∀ k, L.Near n k x → Tendsto (fun i => g i (k i)) atTop (𝓝 (G x))) :
    Tendsto (fun i => L.mesh (n i) * ∑' k, g i k) atTop (𝓝 (∫ x, G x)) := by
  refine (tendsto_integral_filter_of_dominated_convergence ((ball 0 (R + 1)).indicator fun _ => |C|)
    (far.mono fun i h => (L.integral_round _ h).1.1) ?_
    ((integrableOn_const measure_ball_lt_top.ne).integrable_indicator measurableSet_ball)
    (limit.mono fun x h => h _ (L.near_round large x))).congr'
    (far.mono fun i h => (L.integral_round _ h).2)
  --> ⊢ ∀ᶠ (n_1 : ℕ) in atTop, ∀ᵐ (a : Point d), ‖g n_1 (L.round (n n_1) a)‖ ≤ (ball 0 (R + 1)).indicator (fun x => |C|) a
  filter_upwards [far, le, large.eventually (Metric.tendstoUniformly_iff.1 L.fine 1 one_pos)]
    with i far le close
  --> i : ℕ;  far : ∀ (k : K), R < ‖(L.node (n i)) k‖ → g i k = 0
  --> le : ∀ (k : K), ‖(L.node (n i)) k‖ ≤ R → |g i k| ≤ C
  --> close : ∀ (x : Point d), dist (id x) ((L.node (n i)) (L.round (n i) x)) < 1
  --> ⊢ ∀ᵐ (a : Point d), ‖g i (L.round (n i) a)‖ ≤ (ball 0 (R + 1)).indicator (fun x => |C|) a
  refine .of_forall fun x => ?_
  --> x : Point d  ⊢ ‖g i (L.round (n i) x)‖ ≤ (ball 0 (R + 1)).indicator (fun x => |C|) x
  rcases lt_or_ge R ‖L.node (n i) (L.round (n i) x)‖ with out | mem
  --> out : R < ‖(L.node (n i)) (L.round (n i) x)‖
  · simp [far _ out, Set.indicator_nonneg]
  --> mem : ‖(L.node (n i)) (L.round (n i) x)‖ ≤ R
  · have : ‖x‖ < R + 1 := by grw [← mem]; /-> ⊢ ‖x‖ < ‖(L.node (n i)) (L.round (n i) x)‖ + 1 -/ exact norm_lt_of_mem_ball (close x)
    simpa [this] using (le _ mem).trans (le_abs_self C)

/-- **Sums converge**, with a second node as a parameter. -/
theorem limit_sum {g : ℕ → K → K → ℝ} {G : Point d → Point d → ℝ}
    (far : ∀ n k q, R < ‖L.node n q‖ → g n k q = 0) (limit : ∀ ⦃n k q x y⦄, L.Near n k x →
      L.Near n q y → Tendsto (fun i => g (n i) (k i) (q i)) atTop (𝓝 (G x y))) :
    L.Limit (fun n k => L.mesh n * ∑' q, g n k q) fun x => ∫ y, G x y := fun n k x near => by
  --> ⊢ Tendsto (fun i => (fun n k => L.mesh n * ∑' (q : K), g n k q) (n i) (k i)) atTop (𝓝 ((fun x => ∫ (y : Point d), G x y) x))
  obtain ⟨C, le⟩ : ∃ C : ℕ, ∀ i ≥ C, ∀ q, ‖L.node (n i) q‖ ≤ R → |g (n i) (k i) q| ≤ C := by
    by_contra! bad
    --> bad : ∀ (C : ℕ), ∃ i ≥ C, ∃ q, ‖(L.node (n i)) q‖ ≤ R ∧ ↑C < |g (n i) (k i) q|  ⊢ False
    choose i large q le bad using bad
    --> i : ℕ → ℕ;  large : ∀ (C : ℕ), i C ≥ C;  q : ℕ → K;  le : ∀ (C : ℕ), ‖(L.node (n (i C))) (q C)‖ ≤ R
    --> bad : ∀ (C : ℕ), ↑C < |g (n (i C)) (k (i C)) (q C)|
    replace near := near.comp (tendsto_atTop_mono large tendsto_id)
    --> near : L.Near (n ∘ i) (k ∘ i) x
    obtain ⟨s, y, hs, close⟩ := L.exists_near near.1 le
    --> s : ℕ → ℕ;  y : Point d;  hs : Tendsto s atTop atTop;  close : L.Near ((n ∘ i) ∘ s) (q ∘ s) y
    exact not_tendsto_atTop_of_tendsto_nhds (limit (near.comp hs) close).abs <|
      tendsto_atTop_mono (fun j => (bad (s j)).le) (tendsto_natCast_atTop_atTop.comp hs)
  exact L.tendsto_sum_of_bounded near.1 (.of_forall fun _ => far _ _) (eventually_atTop.2 ⟨C, le⟩)
    (.of_forall fun _ _ => limit near)

variable {L}

/-- For a number that doesn't depend on the node, this is the usual limit. -/
theorem Limit.tendsto {u : ℕ → ℝ} {a : ℝ} (h : L.Limit (fun n _ => u n) fun _ => a) :
    Tendsto u atTop (𝓝 a) := h (L.near_round tendsto_id 0)

/-- So a sum without a parameter tends to its integral. -/
theorem Limit.tendsto_sum (h : L.Limit g G) (far : ∀ n k, R < ‖L.node n k‖ → g n k = 0) :
    Tendsto (fun n => L.mesh n * ∑' k, g n k) atTop (𝓝 (∫ x, G x)) :=
  (L.limit_sum (fun n _ => far n) fun _ _ _ _ _ _ near => h near).tendsto

end Grids

end Jellium.Liquid

end Liquid.Grids

section Liquid.Sampling

/-! # Seas and kicks in large boxes

In each box we fill the lowest momenta, and sample the kick from one function of the wave vector.
Then the seas tend to balls, and their crescents to the crescents of geometry. -/

open MeasureTheory Filter Topology Metric ComplexConjugate Jellium.Sea
open scoped ComplexInnerProductSpace ComplexOrder

namespace Jellium.Liquid

variable {G K : Type} [AddCommGroup K] {d m : ℕ} {R : ℝ}

/-! ## Seas -/

/-- The volume of a ball. -/
noncomputable def bulk (d : ℕ) (R : ℝ) : ℝ := volume.real (closedBall (0 : Point d) R)

/-- A ball of positive radius has a positive volume. -/
theorem bulk_pos (hR : 0 < R) : 0 < bulk d R :=
  ENNReal.toReal_pos (measure_closedBall_pos _ _ hR).ne' measure_closedBall_lt_top.ne

/-- The volume that a shift by `k` moves out of the ball. -/
noncomputable def crescent (R : ℝ) (k : Point d) : ℝ :=
  volume.real (closedBall 0 R \ closedBall k R)

/-- A crescent's volume is nonnegative. -/
theorem crescent_nonneg (R : ℝ) (k : Point d) : 0 ≤ crescent R k := measureReal_nonneg

/-- It is at most that of the ball. -/
theorem crescent_le (R : ℝ) (k : Point d) : crescent R k ≤ bulk d R :=
  measureReal_mono Set.sdiff_subset measure_closedBall_lt_top.ne

/-- A shift by more than the diameter moves the whole ball out. -/
theorem crescent_of_lt {k : Point d} (far : R + R < ‖k‖) : crescent R k = bulk d R := by
  rw [crescent, (closedBall_disjoint_closedBall (by simpa)).sdiff_eq_left, bulk]

/-- A crescent is a ball without a lens. -/
theorem crescent_eq [NeZero m] (hR : 0 ≤ R) (k : Point (m + 1)) :
    crescent R k = bulk (m + 1) R - lens m R R ‖k‖ := by
  rw [← volume_inter hR hR, eq_sub_iff_add_eq]
  --> ⊢ crescent R k + volume.real (closedBall 0 R ∩ closedBall k R) = bulk (m + 1) R
  exact measureReal_sdiff_add_inter measurableSet_closedBall measure_closedBall_lt_top.ne

/-- The Fermi surface has no volume. -/
theorem ae_inside_or_outside [NeZero d] (p : Point d) (R : ℝ) :
    ∀ᵐ x : Point d, ‖x - p‖ < R ∨ R < ‖x - p‖ := by
  simpa [ae_iff, sphere, dist_eq_norm] using Measure.addHaar_sphere volume p R

namespace Grids

variable (L : Grids d K) {M : ℕ → ℕ} {S : ∀ n, FermiSea (Fin (M n)) K} {n : ℕ → ℕ} {k : ℕ → K}
  {x : Point d}

/-- The seas `S n` tend to the ball of radius `R`. -/
structure Fills (S : ∀ n, FermiSea (Fin (M n)) K) (R : ℝ) : Prop where
  card : Tendsto (fun n => L.mesh n * M n) atTop (𝓝 (bulk d R))
  inside {r : ℝ} : r < R → ∀ᶠ n in atTop, ∀ k, ‖L.node n k‖ ≤ r → (S n).filled k = 1
  outside {r : ℝ} : R < r → ∀ᶠ n in atTop, ∀ k, r < ‖L.node n k‖ → (S n).filled k = 0

/-- The lowest momenta. -/
theorem exists_lowest [Infinite K] (n M : ℕ) :
    ∃ A : Finset K, A.card = M ∧ ∀ k ∈ A, ∀ q ∉ A, ‖L.node n k‖ ≤ ‖L.node n q‖ := by
  classical
  induction M with
  --> ⊢ ∃ A, A.card = 0 ∧ ∀ k ∈ A, ∀ q ∉ A, ‖(L.node n) k‖ ≤ ‖(L.node n) q‖
  | zero => simp
  | succ M ih =>
    --> ih : ∃ A, A.card = M ∧ ∀ k ∈ A, ∀ q ∉ A, ‖(L.node n) k‖ ≤ ‖(L.node n) q‖
    --> ⊢ ∃ A, A.card = M + 1 ∧ ∀ k ∈ A, ∀ q ∉ A, ‖(L.node n) k‖ ≤ ‖(L.node n) q‖
    obtain ⟨A, card, low⟩ := ih
    --> A : Finset K;  card : A.card = M;  low : ∀ k ∈ A, ∀ q ∉ A, ‖(L.node n) k‖ ≤ ‖(L.node n) q‖
    have : Tendsto (‖L.node n ·‖) cofinite atTop :=
      tendsto_atTop.2 fun R => (L.finite n R).subset fun _ => le_of_not_ge (α := ℝ)
    obtain ⟨k, new, least⟩ := this.exists_within_forall_le A.finite_toSet.infinite_compl.nonempty
    --> k : K;  new : k ∈ (↑A)ᶜ;  least : ∀ a ∈ (↑A)ᶜ, ‖(L.node n) k‖ ≤ ‖(L.node n) a‖
    exact ⟨insert k A, by grind⟩

variable [NeZero d]

/-- Gauss's count of the nodes in a ball. -/
theorem tendsto_card (R : ℝ) :
    Tendsto (fun n => L.mesh n * (L.finite n R).toFinset.card) atTop (𝓝 (bulk d R)) := by
  rw [bulk, ← integral_indicator_one measurableSet_closedBall]
  --> ⊢ Tendsto (fun n => L.mesh n * ↑⋯.toFinset.card) atTop (𝓝 (∫ (x : Point d), (closedBall 0 R).indicator 1 x))
  refine (L.tendsto_sum_of_bounded (g := fun n k => if ‖L.node n k‖ ≤ R then 1 else 0) (R := R)
    (C := 1) tendsto_id (by simp) (by simp +contextual) ?_).congr fun n => ?_
  --> ⊢ ∀ᵐ (x : Point d), ∀ (k : ℕ → K), L.Near id k x → Tendsto (fun i => if ‖(L.node i) (k i)‖ ≤ R then 1 else 0) atTop (𝓝 ((closedBall 0 R).indicator 1 x))
  · filter_upwards [ae_inside_or_outside 0 R] with x side k near
    --> x : Point d;  side : ‖x - 0‖ < R ∨ R < ‖x - 0‖;  k : ℕ → K;  near : L.Near id k x
    refine tendsto_nhds_of_eventually_eq ?_
    --> ⊢ ∀ᶠ (x' : ℕ) in atTop, (if ‖(L.node x') (k x')‖ ≤ R then 1 else 0) = (closedBall 0 R).indicator 1 x
    rcases sub_zero x ▸ side with lt | lt
    --> lt : ‖x‖ < R
    · simpa [lt.le] using near.2.norm.eventually_le_const lt
    --> lt : R < ‖x‖
    · simpa [lt] using near.2.norm.eventually_const_lt lt
  --> n : ℕ
  --> ⊢ (L.mesh (id n) * ∑' (k : K), if ‖(L.node n) k‖ ≤ R then 1 else 0) = L.mesh n * ↑⋯.toFinset.card
  · rw [tsum_eq_sum (s := (L.finite n R).toFinset) (by simp), Finset.sum_ite_of_true (by simp)]
    --> ⊢ L.mesh (id n) * ∑ x ∈ ⋯.toFinset, 1 = L.mesh n * ↑⋯.toFinset.card
    simp

/-- There are such seas with any numbers of particles that have the right limit. -/
theorem exists_fills [Infinite K] (hR : 0 ≤ R)
    (card : Tendsto (fun n => L.mesh n * M n) atTop (𝓝 (bulk d R))) :
    ∃ S, L.Fills (M := M) S R := by
  choose A size low using fun n => L.exists_lowest n (M n)
  --> A : ℕ → Finset K;  size : ∀ (n : ℕ), (A n).card = M n
  --> low : ∀ (n : ℕ), ∀ k ∈ A n, ∀ q ∉ A n, ‖(L.node n) k‖ ≤ ‖(L.node n) q‖
  let list (n) := ((A n).equivFinOfCardEq (size n)).symm
  have grows {r s : ℝ} (hr : 0 ≤ r) (lt : r < s) : bulk d r < bulk d s := by
    simp only [bulk, volume_closedBall, hr, hr.trans lt.le]
    --> ⊢ ballVolume d * r ^ d < ballVolume d * s ^ d
    gcongr
    --> ⊢ 0 < ballVolume d
    exacts [ballVolume_pos d, NeZero.ne d]
  refine ⟨fun n => ⟨_, Subtype.val_injective.comp (list n).injective⟩, card,
    fun {r} lt => ?_, fun {r} lt => ?_⟩
  --> r : ℝ;  lt : r < R
  --> ⊢ ∀ᶠ (n : ℕ) in atTop, ∀ (k : K), ‖(L.node n) k‖ ≤ r → { momentum := Subtype.val ∘ ⇑(list n), injective := ⋯ }.filled k = 1
  · rcases lt_or_ge r 0 with neg | hr
    --> neg : r < 0
    · exact .of_forall fun _ _ le => absurd (le.trans_lt neg) (by simp)
    --> hr : 0 ≤ r
    filter_upwards [(L.tendsto_card r).eventually_lt card (grows hr lt)] with n fewer k le
    --> n : ℕ;  fewer : L.mesh n * ↑⋯.toFinset.card < L.mesh n * ↑(M n);  k : K;  le : ‖(L.node n) k‖ ≤ r
    simp only [mul_lt_mul_iff_right₀ (L.mesh_pos n), Nat.cast_lt, ← size] at fewer
    --> fewer : ⋯.toFinset.card < (A n).card
    obtain ⟨q, mem, out⟩ := Finset.exists_mem_notMem_of_card_lt_card fewer
    --> q : K;  mem : q ∈ A n;  out : q ∉ ⋯.toFinset
    have : k ∈ A n := by_contra fun h => out (by simpa using (low n q mem k h).trans le)
    simp [FermiSea.filled, EquivLike.range_comp, this, -Function.comp_apply]
  --> r : ℝ;  lt : R < r
  --> ⊢ ∀ᶠ (n : ℕ) in atTop, ∀ (k : K), r < ‖(L.node n) k‖ → { momentum := Subtype.val ∘ ⇑(list n), injective := ⋯ }.filled k = 0
  · filter_upwards [card.eventually_lt (L.tendsto_card r) (grows hR lt)] with n fewer k far
    --> n : ℕ;  fewer : L.mesh n * ↑(M n) < L.mesh n * ↑⋯.toFinset.card;  k : K;  far : r < ‖(L.node n) k‖
    simp only [mul_lt_mul_iff_right₀ (L.mesh_pos n), Nat.cast_lt, ← size] at fewer
    --> fewer : (A n).card < ⋯.toFinset.card
    obtain ⟨q, mem, out⟩ := Finset.exists_mem_notMem_of_card_lt_card fewer
    --> q : K;  mem : q ∈ ⋯.toFinset;  out : q ∉ A n
    have : k ∉ A n := fun h => far.not_ge ((low n k h q out).trans (by simpa using mem))
    simp [FermiSea.filled, EquivLike.range_comp, this, -Function.comp_apply]

namespace Fills

variable {L} (h : L.Fills S R)
include h

omit [NeZero d] in
/-- The occupations converge, except on the Fermi surface. -/
theorem tendsto_filled (near : L.Near n k x) (side : ‖x‖ < R ∨ R < ‖x‖) :
    Tendsto (fun i => (S (n i)).filled (k i)) atTop (𝓝 (if ‖x‖ ≤ R then 1 else 0)) := by
  refine tendsto_nhds_of_eventually_eq ?_
  --> ⊢ ∀ᶠ (x' : ℕ) in atTop, (S (n x')).filled (k x') = if ‖x‖ ≤ R then 1 else 0
  rcases side with lt | lt <;> obtain ⟨r, low, high⟩ := exists_between lt
  --> lt : ‖x‖ < R;  r : ℝ;  low : ‖x‖ < r;  high : r < R
  · filter_upwards [near.1.eventually (h.inside high), near.2.norm.eventually_le_const low]
    --> ⊢ ∀ (a : ℕ), (∀ (k : K), ‖(L.node (n a)) k‖ ≤ r → (S (n a)).filled k = 1) → ‖(L.node (n a)) (k a)‖ ≤ r → (S (n a)).filled (k a) = if ‖x‖ ≤ R then 1 else 0
    grind
  --> lt : R < ‖x‖;  r : ℝ;  low : R < r;  high : r < ‖x‖
  · filter_upwards [near.1.eventually (h.outside low), near.2.norm.eventually_const_lt high]
    --> ⊢ ∀ (a : ℕ), (∀ (k : K), r < ‖(L.node (n a)) k‖ → (S (n a)).filled k = 0) → r < ‖(L.node (n a)) (k a)‖ → (S (n a)).filled (k a) = if ‖x‖ ≤ R then 1 else 0
    grind

/-- Sums over the seas become integrals over the ball. -/
theorem tendsto_sum {g : ℕ → K → ℝ} {F : Point d → ℝ} {C : ℝ} (large : Tendsto n atTop atTop)
    (le : ∀ i k, ‖L.node (n i) k‖ ≤ R + 1 → |g i k| ≤ C)
    (limit : ∀ᵐ x, ∀ k, L.Near n k x → Tendsto (fun i => g i (k i)) atTop (𝓝 (F x))) :
    Tendsto (fun i => L.mesh (n i) * ∑ j, g i ((S (n i)).momentum j)) atTop
      (𝓝 (∫ x in closedBall 0 R, F x)) := by
  rw [← integral_indicator measurableSet_closedBall]
  --> ⊢ Tendsto … atTop (𝓝 (∫ (x : Point d), (closedBall 0 R).indicator F x))
  refine (L.tendsto_sum_of_bounded (g := fun i k => (S (n i)).filled k * g i k) large
    ((large.eventually (h.outside (lt_add_one R))).mono fun i out k far => by simp [out k far])
    (.of_forall fun i k mem => (le i k mem).trans' ?_) ?_).congr fun i => ?_
  --> i : ℕ;  k : K;  mem : ‖(L.node (n i)) k‖ ≤ R + 1  ⊢ |(S (n i)).filled k * g i k| ≤ |g i k|
  · rcases (S (n i)).filled_cases k with eq | eq <;> simp [eq]
  --> ⊢ ∀ᵐ (x : Point d), ∀ (k : ℕ → K), L.Near n k x → Tendsto (fun i => (S (n i)).filled (k i) * g i (k i)) atTop (𝓝 ((closedBall 0 R).indicator F x))
  · filter_upwards [ae_inside_or_outside 0 R, limit] with x side limit k near
    --> x : Point d;  side : ‖x - 0‖ < R ∨ R < ‖x - 0‖
    --> limit : ∀ (k : ℕ → K), L.Near n k x → Tendsto (fun i => g i (k i)) atTop (𝓝 (F x));  k : ℕ → K
    --> near : L.Near n k x
    simpa [Set.indicator] using (h.tendsto_filled near (sub_zero x ▸ side)).mul (limit k near)
  --> i : ℕ
  --> ⊢ L.mesh (n i) * ∑' (k : K), (S (n i)).filled k * g i k = L.mesh (n i) * ∑ j, g i ((S (n i)).momentum j)
  · rw [← (S (n i)).injective.tsum_eq (by simp [FermiSea.filled])]
    --> ⊢ L.mesh (n i) * ∑' (c : Fin (M (n i))), (S (n i)).filled ((S (n i)).momentum c) * g i ((S (n i)).momentum c) = …
    simp

/-- **The structure factor converges.** -/
theorem limit_crescent : L.Limit (fun n k => L.mesh n * (S n).crescent k) (crescent R) := by
  intro n k x near
  --> n : ℕ → ℕ;  k : ℕ → K;  x : Point d;  near : L.Near n k x
  --> ⊢ Tendsto (fun i => (fun n k => L.mesh n * (S n).crescent k) (n i) (k i)) atTop (𝓝 (crescent R x))
  have := h.tendsto_sum (g := fun i p => 1 - (S (n i)).filled (p + -k i)) (C := 1)
    (F := (closedBall x R)ᶜ.indicator 1) near.1 (by grind [FermiSea.filled_cases]) <|
    (ae_inside_or_outside x R).mono fun y side p close => by
      --> y : Point d;  side : ‖y - x‖ < R ∨ R < ‖y - x‖;  p : ℕ → K;  close : L.Near n p y
      --> ⊢ Tendsto (fun i => 1 - (S (n i)).filled (p i + -k i)) atTop (𝓝 ((closedBall x R)ᶜ.indicator 1 y))
      convert (h.tendsto_filled (close.sub near) side).const_sub 1 using 2
      --> ⊢ 1 - (S (n x✝)).filled (p x✝ + -k x✝) = 1 - (S (n x✝)).filled (p x✝ - k x✝)
      · rw [← sub_eq_add_neg]
      --> ⊢ (closedBall x R)ᶜ.indicator 1 y = 1 - if ‖y - x‖ ≤ R then 1 else 0
      · split_ifs with le <;> simp [dist_eq_norm, le]
  --> this : Tendsto (fun i => L.mesh (n i) * ∑ j, (1 - (S (n i)).filled ((S (n i)).momentum j + -k i))) atTop (𝓝 (∫ (x_1 : Point d) in closedBall 0 R, (closedBall x R)ᶜ.indicator 1 x_1))
  simp only [← FermiSea.crescent.eq_1] at this
  --> this : Tendsto (fun i => L.mesh (n i) * (S (n i)).crescent (-k i)) atTop …
  simpa [measurableSet_closedBall, ← Set.sdiff_eq_compl_inter, crescent] using this

/-- The kinetic energy tends to that of the ball. -/
theorem tendsto_kinetic (hR : 0 ≤ R) :
    Tendsto (fun n => L.mesh n * ∑ j, ‖L.node n ((S n).momentum j)‖ ^ 2) atTop
      (𝓝 (bulk d R * (d / (d + 2) * R ^ 2))) := by
  rw [bulk, volume_closedBall _ hR, ← integral_closedBall_norm_sq hR]
  --> ⊢ Tendsto … atTop (𝓝 (∫ (p : Point d) in closedBall 0 R, ‖p‖ ^ 2))
  exact h.tendsto_sum (g := fun n k => ‖L.node n k‖ ^ 2) (C := (R + 1) ^ 2) tendsto_id
    (fun _ _ le => by grw [← le]; simp) (.of_forall fun _ _ near => near.2.norm.pow 2)

variable {q : ℕ → K} {y : Point d} (hk : L.Near n k x) (hq : L.Near n q y)
include hk hq

/-- A detour converges, since its three crescents do. -/
theorem tendsto_detour : Tendsto (fun i => L.mesh (n i) * detour (S (n i)).crescent (k i) (q i))
    atTop (𝓝 (detour (crescent R) x y)) := by
  have s := h.limit_crescent
  --> s : L.Limit (fun n k => L.mesh n * (S n).crescent k) (crescent R)
  simpa only [detour, mul_add, mul_sub] using ((s hk).add (s hq)).sub (s (hk.sub hq))

/-- So does the sum of a parallelogram's detours. -/
theorem tendsto_allDetours :
    Tendsto (fun i => L.mesh (n i) * allDetours (S (n i)).crescent (k i) (q i)) atTop
      (𝓝 (allDetours (crescent R) x y)) :=
  have s := h.limit_crescent
  (((h.tendsto_detour hk hq).add (((s hk).add (s hq)).sub (s (hk.add hq)))).const_mul 2).congr
    fun _ => by rw [allDetours]; /-> ⊢ 2 * (L.mesh (n x✝) * detour (S (n x✝)).crescent (k x✝) (q x✝) + ((fun n k => L.mesh n * (S n).crescent k) (n x✝) (k x✝) + (fun n k => L.mesh n * (S n).crescent k) (n x✝) (q x✝) - (fun n k => L.mesh n * (S n).crescent k) (n x✝) (k x✝ + q x✝))) = L.mesh (n x✝) * (2 * (detour (S (n x✝)).crescent (k x✝) (q x✝) + ((S (n x✝)).crescent (k x✝) + (S (n x✝)).crescent (q x✝) - (S (n x✝)).crescent (k x✝ + q x✝)))) -/ ring

/-- So does the least of a triangle's. -/
theorem tendsto_leastDetour :
    Tendsto (fun i => L.mesh (n i) * leastDetour (S (n i)).crescent (k i) (q i)) atTop
      (𝓝 (leastDetour (crescent R) x y)) := by
  simp only [leastDetour, mul_min_of_nonneg _ _ (L.mesh_pos _).le, mul_add, mul_sub]
  have s := h.limit_crescent
  --> s : L.Limit (fun n k => L.mesh n * (S n).crescent k) (crescent R)  ⊢ (long)
  have sum := s (hk.add hq)
  --> sum : Tendsto (fun i => (fun n k => L.mesh n * (S n).crescent k) (n i) (k i + q i)) atTop (𝓝 (crescent R (x + y)))
  --> ⊢ (long)
  exact (((s hk).add (s hq)).sub sum).min
    (((sum.add (s hk)).sub (s hq)).min ((sum.add (s hq)).sub (s hk)))

end Fills

end Grids

/-! ## Kicks -/

/-- Bochner's condition, which says that the Fourier transform is nonnegative. -/
def IsPositiveDefinite (F : K → ℝ) : Prop := ∀ {α : Type} (s : Finset α) (x : α → K) (c : α → ℂ),
  0 ≤ ∑ j ∈ s, ∑ i ∈ s, c j * (F (x i - x j) * conj (c i))

/-- Herglotz's theorem. -/
theorem IsPositiveDefinite.nonneg [Torus G] [Momenta K G] {F : K → ℝ} (h : IsPositiveDefinite F)
    {W : C(G, ℂ)} (eq : ∀ k, coeff k W = F k) (x : G) : 0 ≤ W x := by
  have mean (φ : C(G, ℂ)) : 0 ≤ ⟪ket φ, ket (W * φ)⟫ := by
    refine (dense_waves K).induction (P := fun φ => 0 ≤ ⟪ket φ, ket (W * φ)⟫) (fun φ mem => ?_)
      (isClosed_le (by fun_prop) (by fun_prop)) φ
    --> mem : φ ∈ ↑(Submodule.span ℂ (Set.range wave))
    obtain ⟨c, rfl⟩ := Finsupp.mem_span_range_iff_exists_finsupp.1 mem
    --> c : K →₀ ℂ;  mem : (c.sum fun i a => a • wave i) ∈ ↑(Submodule.span ℂ (Set.range wave))
    --> ⊢ 0 ≤ ⟪ket (c.sum fun i a => a • wave i), ket (W * c.sum fun i a => a • wave i)⟫
    simpa [Finsupp.sum, Finset.mul_sum, inner_sum, sum_inner, inner_smul_left, inner_smul_right, eq]
      using h c.support id c
  have each (ℓ : ℂ →L[ℝ] ℝ) (mono : ∀ z, 0 ≤ z → ℓ z ≤ 0) : ℓ (W x) ≤ 0 := by
    by_contra! pos
    --> pos : 0 < ℓ (W x)  ⊢ False
    refine (mono _ (mean ⟨fun y => (max (ℓ (W y)) 0 : ℝ), by fun_prop⟩)).not_gt ?_
    --> ⊢ 0 < ℓ ⟪ket { toFun := fun y => ↑(max (ℓ (W y)) 0), continuous_toFun := ⋯ }, ket (W * { toFun := fun y => ↑(max (ℓ (W y)) 0), continuous_toFun := ⋯ })⟫
    rw [inner_ket, ← ℓ.integral_comp_comm Torus.integrable, mul_comm W]
    --> ⊢ 0 < ∫ (x : G), ℓ ((starRingEnd ℂ) (… x) * (… * W) x)
    refine Continuous.integral_pos_of_hasCompactSupport_nonneg_nonzero (x := x) (by fun_prop)
      (.of_compactSpace _) (fun y => ?_) (by simp [← Complex.real_smul, pos, pos.ne'])
    --> y : G  ⊢ 0 y ≤ ℓ ((starRingEnd ℂ) (… y) * … y)
    rcases le_total (ℓ (W y)) 0 with le | le <;> simp [← Complex.real_smul, le, mul_nonneg]
  have re := each (-Complex.reCLM) fun z le => by simpa using le.1
  --> re : (-Complex.reCLM) (W x) ≤ 0
  have im (s : ℝ) := each (s • Complex.imCLM) fun z le => by simp [← le.2]
  --> im : ∀ (s : ℝ), (s • Complex.imCLM) (W x) ≤ 0
  exact ⟨by simpa using re, le_antisymm (by simpa using im (-1)) (by simpa using im 1)⟩

/-- The spectrum of a kick in infinite space. -/
structure IsKick (F : Point d → ℝ) : Prop where
  continuous : Continuous F
  compact : HasCompactSupport F
  nonneg (k : Point d) : 0 ≤ F k
  definite : IsPositiveDefinite F

/-- Its values on any grid are the spectrum of a kick on the torus. -/
theorem IsKick.exists_sample [Torus G] [Momenta K G] {F : Point d → ℝ} (h : IsKick F)
    (L : Grids d K) (n : ℕ) : ∃ f : Kick K, ∀ k, f k = L.mesh n * F (L.node n k) := by
  classical
  let f := L.mesh n • Finsupp.ofSupportFinite _ (L.finite_support h.compact n)
  have pos := L.mesh_pos n
  --> pos : 0 < L.mesh n
  have definite : IsPositiveDefinite f := fun s x c => by
    --> s : Finset α✝;  x : α✝ → K;  c : α✝ → ℂ
    --> ⊢ 0 ≤ ∑ j ∈ s, ∑ i ∈ s, c j * (↑(f (x i - x j)) * (starRingEnd ℂ) (c i))
    simpa [f, Finsupp.ofSupportFinite_coe, Finset.mul_sum, mul_assoc, mul_left_comm (L.mesh n : ℂ)]
      using mul_nonneg (Complex.zero_le_real.2 pos.le) (h.definite s (L.node n ∘ x) c)
  refine ⟨⟨f, fun _ => mul_nonneg pos.le (h.nonneg _), fun x => ?_⟩, fun _ => rfl⟩
  --> x : G  ⊢ 0 ≤ ∑ q ∈ f.support, ↑(f q) * (wave q) x
  simpa using definite.nonneg (W := ∑ q ∈ f.support, (f q : ℂ) • wave q) (by simp +contextual) x

end Jellium.Liquid

end Liquid.Sampling

section Liquid.Limit

/-! # The limit of large boxes

Each sum in our bound becomes an integral of the same name. These integrals are over at most two
wave vectors, and contain only the kick and the volumes of crescents. -/

open MeasureTheory Filter Topology Finset

namespace Jellium.Liquid

variable {d : ℕ}

/-- A trial state in infinite space. -/
structure Design (d : ℕ) where
  /-- The Fermi momentum of the sources. -/
  source : ℝ
  /-- The Fermi momentum of the electrons that screen them. -/
  screen : ℝ
  /-- The spectrum of the kick. -/
  kick : Point d → ℝ
  /-- The angle of the turn. -/
  angle : ℝ
  source_pos : 0 < source
  screen_pos : 0 < screen
  isKick : IsKick kick

namespace Design

variable (D : Design d) (k : Point d)

noncomputable section

/-- The power spectrum of the phase that the sources give to the screen. -/
def power : ℝ := crescent D.source k * D.kick k ^ 2

/-- The fraction of a wave of sources that linear response leaves unscreened. -/
def left : ℝ := 1 - 2 * Real.sin D.angle * (crescent D.screen k * D.kick k)

/-- A bound on the square of the screen's response. -/
def strength : ℝ := 4 * (1 - Real.cos D.angle) * crescent D.screen k

/-- A bound on the response of second order. -/
def skewness : ℝ := ∫ q, D.kick q * D.kick (k - q) *
  (leastDetour (crescent D.source) q (k - q) * leastDetour (crescent D.screen) q (k - q))

/-- The exchange that the screen loses, because its Fermi surface is blurred. -/
def blur : ℝ := ∫ q, D.power q * (crescent D.screen (k - q) - crescent D.screen k)

/-- The explicit part of the change in the structure factor. -/
def principal : ℝ := (D.left k ^ 2 - 1) * crescent D.source k +
  2 * |D.left k| * (1 - Real.cos D.angle) * D.skewness k + 2 * D.blur k

/-- The spectrum of the exchange holes. -/
def holes : ℝ := bulk d D.source - crescent D.source k + (bulk d D.screen - crescent D.screen k)

/-- The weight of two pairs with the total momentum `k`. -/
def twoPairs : ℝ := ∫ q, D.power q * D.power (k - q) * allDetours (crescent D.screen) q (k - q)

/-- A bound on the amplitude of a pair that was made and then scattered. -/
def onePair : ℝ := ∫ q, D.kick q * D.kick (k - q) *
  √(detour (crescent D.source) q (k - q) * allDetours (crescent D.screen) q (k - q))

/-- A bound on the fourth moment of the phase across the exchange hole. -/
def fourth : ℝ := ∫ k, 3 * D.twoPairs k + D.onePair k ^ 2

/-- Twice the kinetic energy that the kick adds. -/
def recoil : ℝ := bulk d D.source * (∫ q, crescent D.screen q * D.kick q ^ 2 * ‖q‖ ^ 2) +
  bulk d D.screen * ∫ q, D.power q * ‖q‖ ^ 2

/-- Numbers that show the kick to be weak, and the prices that we put on the remainders. -/
structure Budget where
  /-- The factor that each further power of the phase costs. -/
  ε : ℝ
  /-- A bound on the variance of the phase between two points. -/
  σ : ℝ
  /-- A bound on the shot noise of that phase. -/
  μ : ℝ
  /-- A bound on the peak of its spectrum. -/
  τ : ℝ
  /-- The echo in the wave `k` has the price `α + β k²`, and the leak has the price `γ`. -/
  (α β γ : ℝ)
  signs : 0 ≤ ε ∧ 0 < α ∧ 0 ≤ β ∧ 0 ≤ γ
  gentle : ∃ t > 0, 12 * (∫ q, D.power q) +
    ((∫ q, D.kick q) + (bulk d D.source * t + ∫ q, max (D.kick q - t) 0)) ^ 2 < ε ^ 2
  variance : 4 * ∫ q, D.power q < σ
  lt_one : σ < 1
  noise : 3 * ∫ q, D.kick q ^ 2 < μ
  top (q : Point d) : crescent D.source q * (μ + 2 * D.kick q) ^ 2 < τ * (1 - σ)

variable {D} (B : D.Budget) (k : Point d)

/-- The most that can leak into one wave. -/
def Budget.ceiling : ℝ := 2 * B.τ * (∫ q, D.power q * crescent D.screen q) +
  crescent D.source k * (B.μ + B.σ * D.kick k) ^ 2 * bulk d D.screen

/-- The most that the wave `k` can add to twice the energy, if its interaction is `w` and it must
pay for its remainders. -/
def Budget.worst (w : ℝ) : ℝ := w * D.principal k +
  (w * D.left k) ^ 2 * (D.strength k * crescent D.source k) / (B.α + B.β * ‖k‖ ^ 2) +
  max (w * D.strength k - B.γ) 0 * B.ceiling k

/-- The most that all the waves pay together. -/
def Budget.fee : ℝ := (B.α * (B.ε / 6) ^ 2 + B.γ / 4) * D.fourth +
  B.β * B.ε ^ 4 / 2 * ∫ q, D.power q * crescent D.screen q * ‖q‖ ^ 2

end

variable {M N : ℕ → ℕ} {L : Grids d (Fin d → ℤ)}
  {T : ∀ n, Trial (Fin (M n)) (Fin (N n)) (Fin d → ℤ)}

variable (L T) in
/-- The states `T n` are the versions of the design on the grids `L`. -/
structure Samples : Prop where
  source : L.Fills (fun n => (T n).source) D.source
  screen : L.Fills (fun n => (T n).screen) D.screen
  kick (n k) : (T n).kick k = L.mesh n * D.kick (L.node n k)
  angle (n) : (T n).angle = D.angle

namespace Samples

variable {D} (h : D.Samples L T) (B : D.Budget)
include h

attribute [local simp] Grids.mesh_ne_zero

/-- The kick's coefficients, per volume of momentum space, tend to its spectrum. -/
theorem limit_kick : L.Limit (fun n k => (T n).kick k / L.mesh n) D.kick := by
  simpa [h.kick] using L.limit_of_continuous D.isKick.continuous

/-- One ball holds the kick's waves in all the boxes. -/
theorem exists_range : ∃ R, ∀ n k, R < ‖L.node n k‖ → (T n).kick k = 0 :=
  let ⟨R, _, far⟩ := D.isKick.compact.exists_pos_le_norm
  ⟨R, fun n k lt => by simp [h.kick, far _ lt.le]⟩

/-- Sums over the waves of the kick converge, if their terms do. -/
theorem limit_sum {g : ℕ → (Fin d → ℤ) → (Fin d → ℤ) → ℝ} {G : Point d → Point d → ℝ}
    (limit : ∀ ⦃n k q x y⦄, L.Near n k x → L.Near n q y →
      Tendsto (fun i => g (n i) (k i) (q i) / L.mesh (n i)) atTop (𝓝 (G x y)))
    (zero : ∀ n k q, (T n).kick q = 0 → g n k q = 0 := by simp +contextual [Kick.power]) :
    L.Limit (fun n k => ∑ q ∈ (T n).kick.waves, g n k q) fun x => ∫ y, G x y := by
  obtain ⟨R, far⟩ := h.exists_range
  --> R : ℝ;  far : ∀ (n : ℕ) (k : Fin d → ℤ), R < ‖(L.node n) k‖ → (T n).kick.spectrum k = 0
  convert L.limit_sum (R := R) (g := fun n k q => g n k q / L.mesh n)
    (fun n k q lt => by simp [zero n k q (far n q lt)]) limit with n k
  --> n : ℕ;  k : Fin d → ℤ
  --> ⊢ ∑ q ∈ (T n).kick.waves, g n k q = L.mesh n * ∑' (q : Fin d → ℤ), g n k q / L.mesh n
  simp [tsum_div_const, mul_div_cancel₀,
    tsum_eq_sum (f := g n k) (s := (T n).kick.waves) (by simpa using zero n k)]

/-- The same, without a parameter. -/
theorem tendsto_sum {g : ℕ → (Fin d → ℤ) → ℝ} {G : Point d → ℝ}
    (limit : L.Limit (fun n q => g n q / L.mesh n) G)
    (zero : ∀ n q, (T n).kick q = 0 → g n q = 0 := by simp +contextual [Kick.power]) :
    Tendsto (fun n => ∑ q ∈ (T n).kick.waves, g n q) atTop (𝓝 (∫ y, G y)) :=
  (h.limit_sum (fun _ _ _ _ _ _ near => limit near) fun n _ => zero n).tendsto

variable [NeZero d]

/-- The power spectrum converges, if we divide it by the mesh. -/
theorem limit_power : L.Limit (fun n k => (T n).kick.power (T n).source k / L.mesh n) D.power :=
  fun _ _ _ hk => ((h.source.limit_crescent hk).mul ((h.limit_kick hk).pow 2)).congr fun _ => by
    --> ⊢ (fun n k => L.mesh n * (T n).source.crescent k) (x✝³ x✝) (x✝² x✝) * (fun n k => (T n).kick.spectrum k / L.mesh n) (x✝³ x✝) (x✝² x✝) ^ 2 = (fun n k => (T n).kick.power (T n).source k / L.mesh n) (x✝³ x✝) (x✝² x✝)
    simp [Kick.power, field]

/-- The unscreened fraction converges as it is. -/
theorem limit_left : L.Limit (fun n => (T n).left) D.left := fun _ _ _ hk =>
  ((((h.screen.limit_crescent hk).mul (h.limit_kick hk)).const_mul _).const_sub 1).congr fun _ => by
    --> ⊢ 1 - 2 * Real.sin D.angle * ((fun n k => L.mesh n * (T n).screen.crescent k) (x✝³ x✝) (x✝² x✝) * (fun n k => (T n).kick.spectrum k / L.mesh n) (x✝³ x✝) (x✝² x✝)) = (fun n => (T n).left) (x✝³ x✝) (x✝² x✝)
    simp [Trial.left, h.angle, field]

/-- The strength grows with the box, and so converges if we multiply it by the mesh. -/
theorem limit_strength : L.Limit (fun n k => L.mesh n * (T n).strength k) D.strength :=
  fun _ _ _ hk => ((h.screen.limit_crescent hk).const_mul _).congr fun _ => by
    --> ⊢ 4 * (1 - Real.cos D.angle) * (fun n k => L.mesh n * (T n).screen.crescent k) (x✝³ x✝) (x✝² x✝) = (fun n k => L.mesh n * (T n).strength k) (x✝³ x✝) (x✝² x✝)
    simp [Trial.strength, h.angle, field]

/-- So does the skewness. -/
theorem limit_skewness : L.Limit (fun n k => L.mesh n * (T n).skewness k) D.skewness := by
  simp only [Trial.skewness, mul_sum]
  --> ⊢ L.Limit (fun n k => ∑ i ∈ (T n).kick.waves, L.mesh n * ((T n).kick.spectrum i * (T n).kick.spectrum (k - i) * (leastDetour (T n).source.crescent i (k - i) * leastDetour (T n).screen.crescent i (k - i)))) D.skewness
  refine h.limit_sum fun _ _ _ _ _ hk hq => ?_
  --> x✝³ x✝² : ℕ → Fin d → ℤ;  x✝¹ x✝ : Point d;  hk : L.Near x✝⁴ x✝³ x✝¹;  hq : L.Near x✝⁴ x✝² x✝
  --> ⊢ Tendsto (fun i => L.mesh (x✝⁴ i) * ((T (x✝⁴ i)).kick.spectrum (x✝² i) * (T (x✝⁴ i)).kick.spectrum (x✝³ i - x✝² i) * (leastDetour (T (x✝⁴ i)).source.crescent (x✝² i) (x✝³ i - x✝² i) * leastDetour (T (x✝⁴ i)).screen.crescent (x✝² i) (x✝³ i - x✝² i))) / L.mesh (x✝⁴ i)) atTop (𝓝 (D.kick x✝ * D.kick (x✝¹ - x✝) * (leastDetour (crescent D.source) x✝ (x✝¹ - x✝) * leastDetour (crescent D.screen) x✝ (x✝¹ - x✝))))
  have hp := hk.sub hq
  --> hp : L.Near x✝⁴ (fun i => x✝³ i - x✝² i) (x✝¹ - x✝)
  exact (((h.limit_kick hq).mul (h.limit_kick hp)).mul ((h.source.tendsto_leastDetour hq hp).mul
    (h.screen.tendsto_leastDetour hq hp))).congr fun _ => by simp [field]

/-- So does the blur. -/
theorem limit_blur : L.Limit (fun n k => L.mesh n * (T n).blur k) D.blur := by
  simp only [Trial.blur, mul_sum]
  --> ⊢ L.Limit (fun n k => ∑ i ∈ (T n).kick.waves, L.mesh n * ((T n).kick.power (T n).source i * ((T n).screen.crescent (k - i) - (T n).screen.crescent k))) D.blur
  refine h.limit_sum fun _ _ _ _ _ hk hq => ?_
  --> x✝³ x✝² : ℕ → Fin d → ℤ;  x✝¹ x✝ : Point d;  hk : L.Near x✝⁴ x✝³ x✝¹;  hq : L.Near x✝⁴ x✝² x✝
  --> ⊢ Tendsto (fun i => L.mesh (x✝⁴ i) * ((T (x✝⁴ i)).kick.power (T (x✝⁴ i)).source (x✝² i) * ((T (x✝⁴ i)).screen.crescent (x✝³ i - x✝² i) - (T (x✝⁴ i)).screen.crescent (x✝³ i))) / L.mesh (x✝⁴ i)) atTop (𝓝 (D.power x✝ * (crescent D.screen (x✝¹ - x✝) - crescent D.screen x✝¹)))
  exact ((h.limit_power hq).mul ((h.screen.limit_crescent (hk.sub hq)).sub
    (h.screen.limit_crescent hk))).congr fun _ => by simp [field]

/-- So does the whole explicit change in the structure factor. -/
theorem limit_principal : L.Limit (fun n k => L.mesh n * (T n).principal k) D.principal :=
  fun _ _ _ hk => ((((((h.limit_left hk).pow 2).sub_const 1).mul (h.source.limit_crescent hk)).add
    ((((h.limit_left hk).abs.const_mul 2).mul_const _).mul (h.limit_skewness hk))).add
    ((h.limit_blur hk).const_mul 2)).congr fun _ => by simp [Trial.principal, h.angle, field]

/-- So does the spectrum of the exchange holes. -/
theorem limit_holes : L.Limit (fun n k => L.mesh n * (T n).holes k) D.holes := fun _ _ _ hk =>
  (((h.source.card.comp hk.1).sub (h.source.limit_crescent hk)).add ((h.screen.card.comp hk.1).sub
    (h.screen.limit_crescent hk))).congr fun _ => by simp [Trial.holes, field]

/-- The weight of two pairs converges as it is. -/
theorem limit_twoPairs :
    L.Limit (fun n => (T n).kick.twoPairs (T n).source (T n).screen) D.twoPairs := by
  refine h.limit_sum fun _ _ _ _ _ hk hq => ?_
  --> x✝³ x✝² : ℕ → Fin d → ℤ;  x✝¹ x✝ : Point d;  hk : L.Near x✝⁴ x✝³ x✝¹;  hq : L.Near x✝⁴ x✝² x✝
  --> ⊢ Tendsto (fun i => (T (x✝⁴ i)).kick.power (T (x✝⁴ i)).source (x✝² i) * (T (x✝⁴ i)).kick.power (T (x✝⁴ i)).source (x✝³ i - x✝² i) * allDetours (T (x✝⁴ i)).screen.crescent (x✝² i) (x✝³ i - x✝² i) / L.mesh (x✝⁴ i)) atTop (𝓝 (D.power x✝ * D.power (x✝¹ - x✝) * allDetours (crescent D.screen) x✝ (x✝¹ - x✝)))
  have hp := hk.sub hq
  --> hp : L.Near x✝⁴ (fun i => x✝³ i - x✝² i) (x✝¹ - x✝)
  exact (((h.limit_power hq).mul (h.limit_power hp)).mul
    (h.screen.tendsto_allDetours hq hp)).congr fun _ => by simp [field]

/-- So does our bound on the amplitude of one. -/
theorem limit_onePair :
    L.Limit (fun n => (T n).kick.onePair (T n).source (T n).screen) D.onePair := by
  refine h.limit_sum fun _ _ _ _ _ hk hq => ?_
  --> x✝³ x✝² : ℕ → Fin d → ℤ;  x✝¹ x✝ : Point d;  hk : L.Near x✝⁴ x✝³ x✝¹;  hq : L.Near x✝⁴ x✝² x✝
  --> ⊢ Tendsto (fun i => (T (x✝⁴ i)).kick.spectrum (x✝² i) * (T (x✝⁴ i)).kick.spectrum (x✝³ i - x✝² i) * √(detour (T (x✝⁴ i)).source.crescent (x✝² i) (x✝³ i - x✝² i) * allDetours (T (x✝⁴ i)).screen.crescent (x✝² i) (x✝³ i - x✝² i)) / L.mesh (x✝⁴ i)) atTop (𝓝 (D.kick x✝ * D.kick (x✝¹ - x✝) * √(detour (crescent D.source) x✝ (x✝¹ - x✝) * allDetours (crescent D.screen) x✝ (x✝¹ - x✝))))
  have hp := hk.sub hq
  --> hp : L.Near x✝⁴ (fun i => x✝³ i - x✝² i) (x✝¹ - x✝)
  refine (((h.limit_kick hq).mul (h.limit_kick hp)).mul ((h.source.tendsto_detour hq hp).mul
    (h.screen.tendsto_allDetours hq hp)).sqrt).congr fun _ => ?_
  --> hk : L.Near x✝⁵ x✝⁴ x✝²;  hq : L.Near x✝⁵ x✝³ x✝¹
  --> hp : L.Near x✝⁵ (fun i => x✝⁴ i - x✝³ i) (x✝² - x✝¹)  ⊢ (long)
  rw [mul_mul_mul_comm (L.mesh _), Real.sqrt_mul (mul_self_nonneg _)]
  simp [(L.mesh_pos _).le, field]

/-- The only double sum. Its outer range is twice the kick's. -/
theorem tendsto_fourth : Tendsto (fun n => L.mesh n * (T n).kick.fourth (T n).source (T n).screen)
    atTop (𝓝 D.fourth) := by
  obtain ⟨R, far⟩ := h.exists_range
  --> R : ℝ;  far : ∀ (n : ℕ) (k : Fin d → ℤ), R < ‖(L.node n) k‖ → (T n).kick.spectrum k = 0
  refine Grids.Limit.tendsto_sum (R := R + R) (fun _ _ _ hk => ?_) fun n k lt => ?_
  --> x✝¹ : ℕ → Fin d → ℤ;  x✝ : Point d;  hk : L.Near x✝² x✝¹ x✝
  --> ⊢ Tendsto (fun i => 3 * (T (x✝² i)).kick.twoPairs (T (x✝² i)).source (T (x✝² i)).screen (x✝¹ i) + (T (x✝² i)).kick.onePair (T (x✝² i)).source (T (x✝² i)).screen (x✝¹ i) ^ 2) atTop (𝓝 (3 * D.twoPairs x✝ + D.onePair x✝ ^ 2))
  · exact ((h.limit_twoPairs hk).const_mul 3).add ((h.limit_onePair hk).pow 2)
  --> n : ℕ;  k : Fin d → ℤ;  lt : R + R < ‖(L.node n) k‖
  --> ⊢ 3 * (T n).kick.twoPairs (T n).source (T n).screen k + (T n).kick.onePair (T n).source (T n).screen k ^ 2 = 0
  have (q) (mem : q ∈ (T n).kick.waves) : (T n).kick (k - q) = 0 := far n _ <| by
    --> q : Fin d → ℤ;  mem : q ∈ (T n).kick.waves  ⊢ R < ‖(L.node n) (k - q)‖
    grw [map_sub, ← norm_sub_norm_le]
    --> ⊢ R < ‖(L.node n) k‖ - ‖(L.node n) q‖
    linarith [not_lt.1 (mt (far n q) (by simpa using mem))]
  simp +contextual [Kick.twoPairs, Kick.onePair, Kick.power, this, -Kick.mem_waves]

/-- The ceiling converges, if its bounds on the noise and the peak shrink with the mesh. -/
theorem limit_ceiling :
    L.Limit (fun n k => (T n).ceiling k B.σ (L.mesh n * B.μ) (L.mesh n * B.τ)) B.ceiling := by
  intro _ _ _ hk
  --> k✝ : ℕ → Fin d → ℤ;  x✝ : Point d;  hk : L.Near n✝ k✝ x✝
  --> ⊢ Tendsto (fun i => … (n✝ i) (k✝ i)) atTop (𝓝 (B.ceiling x✝))
  have sum := h.tendsto_sum
    (g := fun n q => L.mesh n * ((T n).kick.power (T n).source q * (T n).screen.crescent q))
    fun _ _ _ hq => ((h.limit_power hq).mul (h.screen.limit_crescent hq)).congr (by simp [field])
  --> sum : Tendsto (fun n => ∑ q ∈ (T n).kick.waves, L.mesh n * ((T n).kick.power (T n).source q * (T n).screen.crescent q)) atTop (𝓝 (∫ (y : Point d), D.power y * crescent D.screen y))
  exact (((sum.comp hk.1).const_mul _).add (((h.source.limit_crescent hk).mul
    ((((h.limit_kick hk).const_mul _).const_add _).pow 2)).mul (h.screen.card.comp hk.1))).congr
    fun _ => by simp [Trial.ceiling, ← mul_sum, field]

/-- The kinetic energy tends to that of the two balls, plus the recoil. -/
theorem tendsto_kinetic : Tendsto (fun n => L.mesh n * (T n).kinetic (L.node n)) atTop
    (𝓝 (bulk d D.source * (d / (d + 2) * D.source ^ 2) +
      bulk d D.screen * (d / (d + 2) * D.screen ^ 2) + D.recoil)) := by
  have each {M S R} (fills : L.Fills (M := M) S R) := h.tendsto_sum
    (g := fun n q => (T n).kick.power (S n) q * ‖L.node n q‖ ^ 2) fun _ _ _ hq =>
      (((fills.limit_crescent hq).mul ((h.limit_kick hq).pow 2)).mul (hq.2.norm.pow 2)).congr
        (by simp [Kick.power, field])
  --> each : ∀ {M_1 : ℕ → ℕ} {S : (n : ℕ) → FermiSea (Fin (M_1 n)) (Fin d → ℤ)} {R : ℝ}, L.Fills S R → Tendsto (fun n => ∑ q ∈ (T n).kick.waves, (T n).kick.power (S n) q * ‖(L.node n) q‖ ^ 2) atTop (𝓝 (∫ (y : Point d), crescent R y * D.kick y ^ 2 * ‖y‖ ^ 2))
  refine (((h.source.tendsto_kinetic D.source_pos.le).add
    (h.screen.tendsto_kinetic D.screen_pos.le)).add ((h.source.card.mul (each h.screen)).add
    (h.screen.card.mul (each h.source)))).congr fun n => ?_
  --> n : ℕ
  --> ⊢ L.mesh n * ∑ j, ‖(L.node n) ((T n).source.momentum j)‖ ^ 2 + L.mesh n * ∑ j, ‖(L.node n) ((T n).screen.momentum j)‖ ^ 2 + (L.mesh n * ↑(M n) * ∑ q ∈ (T n).kick.waves, (T n).kick.power (T n).screen q * ‖(L.node n) q‖ ^ 2 + L.mesh n * ↑(N n) * ∑ q ∈ (T n).kick.waves, (T n).kick.power (T n).source q * ‖(L.node n) q‖ ^ 2) = …
  simp [Trial.kinetic, sum_add_distrib]
  --> ⊢ … = L.mesh n * (∑ j, ‖(L.node n) ((T n).source.momentum j)‖ ^ 2 + ↑(M n) * ∑ q ∈ (T n).kick.waves, (T n).kick.power (T n).screen q * ‖(L.node n) q‖ ^ 2 + (∑ j, ‖(L.node n) ((T n).screen.momentum j)‖ ^ 2 + ↑(N n) * ∑ q ∈ (T n).kick.waves, (T n).kick.power (T n).source q * ‖(L.node n) q‖ ^ 2))
  ring

/-- In large boxes, all dipoles are gentle. To bound the kick's sum over any copy of the sea, we
treat its parts below and above some level separately. -/
theorem eventually_gentle :
    ∀ᶠ n in atTop, ∀ a r, (T n).source.IsGentle (shift a ((T n).kick.dipole r)) B.ε := by
  obtain ⟨t, ht, lt⟩ := B.gentle
  --> t : ℝ;  ht : t > 0
  --> lt : (12 * ∫ (q : Point d), D.power q) + ((∫ (q : Point d), D.kick q) + (bulk d D.source * t + ∫ (q : Point d), max (D.kick q - t) 0)) ^ 2 < B.ε ^ 2
  have pos := L.mesh_pos
  --> pos : ∀ (n : ℕ), 0 < L.mesh n
  have zero (n q) (eq : (T n).kick q = 0) : max ((T n).kick q - L.mesh n * t) 0 = 0 := by
    simp [eq, pos, ht.le]
  have excess := h.tendsto_sum (zero := zero) fun _ _ _ hq =>
    (((h.limit_kick hq).sub_const t).max (tendsto_const_nhds (x := 0))).congr
      (by simp [← max_div_div_right (pos _).le, sub_div])
  --> excess : Tendsto (fun n => ∑ q ∈ (T n).kick.waves, max ((T n).kick.spectrum q - L.mesh n * t) 0) atTop (𝓝 (∫ (y : Point d), max (D.kick y - t) 0))
  have peak := (h.tendsto_sum h.limit_kick).add ((h.source.card.mul_const t).add excess)
  --> peak : Tendsto (fun x => ∑ q ∈ (T x).kick.waves, (T x).kick.spectrum q + (L.mesh x * ↑(M x) * t + ∑ q ∈ (T x).kick.waves, max ((T x).kick.spectrum q - L.mesh x * t) 0)) atTop (𝓝 ((∫ (y : Point d), D.kick y) + (bulk d D.source * t + ∫ (y : Point d), max (D.kick y - t) 0)))
  have limit := ((h.tendsto_sum h.limit_power).const_mul 12).add (peak.pow 2)
  --> limit : Tendsto (fun x => 12 * ∑ q ∈ (T x).kick.waves, (T x).kick.power (T x).source q + (∑ q ∈ (T x).kick.waves, (T x).kick.spectrum q + (L.mesh x * ↑(M x) * t + ∑ q ∈ (T x).kick.waves, max ((T x).kick.spectrum q - L.mesh x * t) 0)) ^ 2) atTop (𝓝 ((12 * ∫ (y : Point d), D.power y) + ((∫ (y : Point d), D.kick y) + (bulk d D.source * t + ∫ (y : Point d), max (D.kick y - t) 0)) ^ 2))
  filter_upwards [limit.eventually_le_const lt,
    h.source.card.eventually_const_lt (bulk_pos D.source_pos)] with n le some a r
  --> n : ℕ
  --> le : 12 * ∑ q ∈ (T n).kick.waves, (T n).kick.power (T n).source q + (∑ q ∈ (T n).kick.waves, (T n).kick.spectrum q + (L.mesh n * ↑(M n) * t + ∑ q ∈ (T n).kick.waves, max ((T n).kick.spectrum q - L.mesh n * t) 0)) ^ 2 ≤ B.ε ^ 2
  --> some : 0 < L.mesh n * ↑(M n);  a r : Fin d → UnitAddCircle
  refine (T n).kick.isGentle _ a r (by positivity) (fun p => ?_) B.signs.1 le
  --> p : Fin d → ℤ
  --> ⊢ ∑ h, (T n).kick.spectrum (p - (T n).source.momentum h) ≤ L.mesh n * ↑(M n) * t + ∑ q ∈ (T n).kick.waves, max ((T n).kick.spectrum q - L.mesh n * t) 0
  have sum : HasSum _ _ := hasSum_sum_of_ne_finset_zero (s := (T n).kick.waves) fun q out =>
    zero n q (by simpa using out)
  --> sum : HasSum (fun q => max ((T n).kick.spectrum q - L.mesh n * t) 0) (∑ b ∈ (T n).kick.waves, max ((T n).kick.spectrum b - L.mesh n * t) 0)
  grw [← sum_le_hasSum (univ.map ⟨_, (sub_right_injective (b := p)).comp (T n).source.injective⟩)
    (by simp) sum, ← le_max_left]
  --> ⊢ … ≤ L.mesh n * ↑(M n) * t + ∑ i ∈ Finset.map { toFun := (fun a => p - a) ∘ (T n).source.momentum, inj' := ⋯ } univ, ((T n).kick.spectrum i - L.mesh n * t)
  simp [mul_left_comm, mul_assoc]

/-- The budget holds in all large boxes, since its inequalities are strict. -/
theorem eventually_isWeak :
    ∀ᶠ n in atTop, (T n).IsWeak B.ε B.σ (L.mesh n * B.μ) (L.mesh n * B.τ) := by
  obtain ⟨R, range⟩ := h.exists_range
  --> R : ℝ;  range : ∀ (n : ℕ) (k : Fin d → ℤ), R < ‖(L.node n) k‖ → (T n).kick.spectrum k = 0
  have noise := h.tendsto_sum (g := fun n q => (T n).kick q ^ 2 / L.mesh n) fun _ _ _ hq =>
    ((h.limit_kick hq).pow 2).congr (by simp [field])
  --> noise : Tendsto (fun n => ∑ q ∈ (T n).kick.waves, (T n).kick.spectrum q ^ 2 / L.mesh n) atTop (𝓝 (∫ (y : Point d), D.kick y ^ 2))
  have near : L.Limit (fun n q => L.mesh n * (T n).source.crescent q *
      (B.μ + 2 * ((T n).kick q / L.mesh n)) ^ 2) _ := fun _ _ _ hq =>
    (h.source.limit_crescent hq).mul ((((h.limit_kick hq).const_mul 2).const_add B.μ).pow 2)
  --> near : L.Limit (fun n q => L.mesh n * (T n).source.crescent q * (B.μ + 2 * ((T n).kick.spectrum q / L.mesh n)) ^ 2) fun x => crescent D.source x * (B.μ + 2 * D.kick x) ^ 2
  have far : bulk d D.source * B.μ ^ 2 < B.τ * (1 - B.σ) := by
    obtain ⟨R, -, zero⟩ := D.isKick.compact.exists_pos_le_norm
    --> range : ∀ (n : ℕ) (k : Fin d → ℤ), R✝ < ‖(L.node n) k‖ → (T n).kick.spectrum k = 0
    --> zero : ∀ (x : Point d), R ≤ ‖x‖ → D.kick x = 0
    obtain ⟨q, lt⟩ := NormedSpace.exists_lt_norm ℝ (Point d) (max R (D.source + D.source))
    --> q : Point d;  lt : max R (D.source + D.source) < ‖q‖
    simpa [zero q (by order), crescent_of_lt (max_lt_iff.1 lt).2] using B.top q
  filter_upwards [h.eventually_gentle B,
    ((h.tendsto_sum h.limit_power).const_mul 4).eventually_le_const B.variance,
    (noise.const_mul 3).eventually_le_const B.noise, near.eventually_le B.top R,
    (h.source.card.mul_const _).eventually_le_const far] with n gentle variance noise near far
  --> n : ℕ
  --> gentle : ∀ (a r : Fin d → UnitAddCircle), (T n).source.IsGentle ((shift a) ((T n).kick.dipole r)) B.ε
  --> variance : 4 * ∑ q ∈ (T n).kick.waves, (T n).kick.power (T n).source q ≤ B.σ
  --> noise : 3 * ∑ q ∈ (T n).kick.waves, (T n).kick.spectrum q ^ 2 / L.mesh n ≤ B.μ
  --> near : ∀ (k : Fin d → ℤ), ‖(L.node n) k‖ ≤ R → L.mesh n * (T n).source.crescent k * (B.μ + 2 * ((T n).kick.spectrum k / L.mesh n)) ^ 2 ≤ B.τ * (1 - B.σ)
  --> far : L.mesh n * ↑(M n) * B.μ ^ 2 ≤ B.τ * (1 - B.σ)
  have pos := L.mesh_pos n
  --> pos : 0 < L.mesh n
  refine ⟨gentle, variance, B.lt_one, by grw [← noise]; simp [← sum_div, field], fun q => ?_⟩
  --> q : Fin d → ℤ
  --> ⊢ (T n).source.crescent q * (L.mesh n * B.μ + 2 * (T n).kick.spectrum q) ^ 2 ≤ L.mesh n * B.τ * (1 - B.σ)
  rcases le_or_gt ‖L.node n q‖ R with le | lt
  --> le : ‖(L.node n) q‖ ≤ R
  · grw [mul_assoc, ← near q le]
    --> ⊢ … ≤ L.mesh n * (L.mesh n * (T n).source.crescent q * (B.μ + 2 * ((T n).kick.spectrum q / L.mesh n)) ^ 2)
    simp [field]
  --> lt : R < ‖(L.node n) q‖
  · grw [mul_assoc, ← far, range n q lt, FermiSea.crescent_le]
    --> ⊢ ↑(Fintype.card (Fin (M n))) * (L.mesh n * B.μ + 2 * 0) ^ 2 ≤ L.mesh n * (L.mesh n * ↑(M n) * B.μ ^ 2)
    simp [field]

/-- **The potential energy in large boxes**, for a continuous interaction of compact support. -/
theorem potential_lt {w U : Point d → ℝ} (cont : Continuous w) (compact : HasCompactSupport w)
    (nonneg : ∀ k, 0 ≤ w k) (int : Integrable U)
    (le : ∀ k, B.worst k (w k) - w k * D.holes k ≤ U k) {P : ℝ} (lt : (∫ k, U k) + B.fee < P) :
    ∀ᶠ n in atTop, L.mesh n ^ 2 * ∑' k, w (L.node n k) * (coeff k (T n).correlation).re < P := by
  obtain ⟨-, hα, hβ, hγ⟩ := B.signs
  --> hα : 0 < B.α;  hβ : 0 ≤ B.β;  hγ : 0 ≤ B.γ
  obtain ⟨R, -, far⟩ := compact.exists_pos_le_norm
  -- Each wave's term has a limit, so the sums over the box's waves tend to integrals.
  --> R : ℝ;  far : ∀ (x : Point d), R ≤ ‖x‖ → w x = 0
  have waves : L.Limit (fun n k => (T n).worst k (L.mesh n * w (L.node n k))
      (B.α + B.β * ‖L.node n k‖ ^ 2) B.γ B.σ (L.mesh n * B.μ) (L.mesh n * B.τ))
      fun k => B.worst k (w k) - w k * D.holes k := fun _ _ _ hk => by
    --> x✝¹ : ℕ → Fin d → ℤ;  x✝ : Point d;  hk : L.Near x✝² x✝¹ x✝
    --> ⊢ Tendsto (fun i => (fun n k => (T n).worst k (L.mesh n * w ((L.node n) k)) (B.α + B.β * ‖(L.node n) k‖ ^ 2) B.γ B.σ (L.mesh n * B.μ) (L.mesh n * B.τ)) (x✝² i) (x✝¹ i)) atTop (𝓝 ((fun k => B.worst k (w k) - w k * D.holes k) x✝))
    have hw := L.limit_of_continuous cont hk
    --> hw : Tendsto (fun i => (fun n k => w ((L.node n) k)) (x✝² i) (x✝¹ i)) atTop (𝓝 (w x✝))
    refine ((((hw.mul (h.limit_principal hk)).add ((((hw.mul (h.limit_left hk)).pow 2).mul
      ((h.limit_strength hk).mul (h.source.limit_crescent hk))).div
      (((hk.2.norm.pow 2).const_mul B.β).const_add B.α) (by positivity))).add
      ((((hw.mul (h.limit_strength hk)).sub_const _).max tendsto_const_nhds).mul
      (h.limit_ceiling B hk))).sub (hw.mul (h.limit_holes hk))).congr fun _ => ?_
    --> hk : L.Near x✝³ x✝² x✝¹
    --> hw : Tendsto (fun i => (fun n k => w ((L.node n) k)) (x✝³ i) (x✝² i)) atTop (𝓝 (w x✝¹))  ⊢ (long)
    simp only [Trial.worst, Pi.div_apply]
    ring_nf
  have moment := h.tendsto_sum (g := fun n q =>
      L.mesh n * ((T n).kick.power (T n).source q * (T n).screen.crescent q * ‖L.node n q‖ ^ 2))
    fun _ _ _ hq => (((h.limit_power hq).mul (h.screen.limit_crescent hq)).mul
      (hq.2.norm.pow 2)).congr (by simp [field])
  --> moment : Tendsto (fun n => ∑ q ∈ (T n).kick.waves, L.mesh n * ((T n).kick.power (T n).source q * (T n).screen.crescent q * ‖(L.node n) q‖ ^ 2)) atTop (𝓝 (∫ (y : Point d), D.power y * crescent D.screen y * ‖y‖ ^ 2))
  grw [← integral_mono (waves.continuous.integrable_of_hasCompactSupport <| compact.mono fun k =>
    mt (by simp +contextual [Budget.worst, hγ])) int le] at lt
  --> lt : ∫ (x : Point d), B.worst x (w x) - w x * D.holes x ∂volume + B.fee < P
  filter_upwards [h.eventually_isWeak B, ((waves.tendsto_sum (R := R) fun n k lt => by
    --> n : ℕ;  k : Fin d → ℤ;  lt : R < ‖(L.node n) k‖
    --> ⊢ (T n).worst k (L.mesh n * w ((L.node n) k)) (B.α + B.β * ‖(L.node n) k‖ ^ 2) B.γ B.σ (L.mesh n * B.μ) (L.mesh n * B.τ) = 0
    simp [Trial.worst, far _ lt.le, hγ]).add
    ((h.tendsto_fourth.const_mul _).add (moment.const_mul _))).eventually_lt_const lt]
    with n weak lt
  --> n : ℕ;  weak : (T n).IsWeak B.ε B.σ (L.mesh n * B.μ) (L.mesh n * B.τ)
  --> lt : L.mesh n * ∑' (k : Fin d → ℤ), (T n).worst k (L.mesh n * w ((L.node n) k)) (B.α + B.β * ‖(L.node n) k‖ ^ 2) B.γ B.σ (L.mesh n * B.μ) (L.mesh n * B.τ) + ((B.α * (B.ε / 6) ^ 2 + B.γ / 4) * (L.mesh n * (T n).kick.fourth (T n).source (T n).screen) + B.β * B.ε ^ 4 / 2 * ∑ q ∈ (T n).kick.waves, L.mesh n * ((T n).kick.power (T n).source q * (T n).screen.crescent q * ‖(L.node n) q‖ ^ 2)) < P
  have pos := L.mesh_pos n
  --> pos : 0 < L.mesh n
  let s := (L.finite_support compact n).toFinset
  have := mul_le_mul_of_nonneg_left (weak.potential_le (.ofLattice (L.node n))
    (fun k => mul_nonneg pos.le (nonneg (L.node n k))) hα hβ hγ s) pos.le
  rw [tsum_eq_sum (s := s) (by simp +contextual [s, Trial.worst, hγ])] at lt ⊢
  --> lt : L.mesh n * ∑ b ∈ s, (T n).worst b (L.mesh n * w ((L.node n) b)) (B.α + B.β * ‖(L.node n) b‖ ^ 2) B.γ B.σ (L.mesh n * B.μ) (L.mesh n * B.τ) + … < P
  --> ⊢ L.mesh n ^ 2 * ∑ b ∈ s, w ((L.node n) b) * ((coeff b) (T n).correlation).re < P
  simp only [mul_assoc, ← mul_sum, Cover.ofLattice] at this lt
  --> lt : … + (… + B.β * B.ε ^ 4 / 2 * (L.mesh n * ∑ i ∈ (T n).kick.waves, (T n).kick.power (T n).source i * ((T n).screen.crescent i * ‖(L.node n) i‖ ^ 2))) < P
  linarith

end Samples

end Design

end Jellium.Liquid

end Liquid.Limit

section Liquid.Bound

/-! # The energy of a correlated Fermi liquid

We remove the cutoffs from the interaction, and put the state in the container. The result is the
Hartree–Fock energy, plus a few explicit integrals. It holds for every kick that is weak enough,
every angle, and any positive shares of the two spins. -/

open MeasureTheory Filter Topology Real Jellium.Sea

namespace Jellium.Liquid

variable {d m : ℕ} {R u : ℝ}

/-- Dirac's exchange energy. -/
theorem integral_exchange (m : ℕ) (hR : 0 < R) :
    let F (k : Point (m + 2)) := coulombSpectrum m ‖k‖ * (bulk (m + 2) R - crescent R k)
    Integrable F ∧ ∫ k, F k = bulk (m + 2) R * (4 * (m + 2) * R / (π * (m + 1) * (m + 3))) := by
  have := bulk_pos (d := m + 2) hR
  --> this : 0 < bulk (m + 2) R
  refine (and_iff_right_of_imp fun eq => .of_integral_ne_zero (by rw [eq]; positivity)).2 ?_
  --> ⊢ ∫ (k : Point (m + 2)), (fun k => …) k = …
  have := ballVolume_pos (m + 1)
  --> this : 0 < ballVolume (m + 1)
  simp only [crescent_eq hR.le, sub_sub_cancel]
  --> ⊢ ∫ (k : Point (m + 2)), coulombSpectrum m ‖k‖ * lens (m + 1) R R ‖k‖ = …
  rw [integral_radial fun t => coulombSpectrum m t * lens (m + 1) R R t, setIntegral_congr_fun
    (g := fun t => coulombSpectrum m 1 * lens (m + 1) R R t) measurableSet_Ioi
    fun t (_ : 0 < t) => by simp [coulombSpectrum, field], integral_const_mul, integral_lens hR.le,
    bulk, volume_closedBall _ hR.le, coulombSpectrum]
  --> ⊢ ↑(m + 2) * ballVolume (m + 2) * ((π * (↑m + 1) * ballVolume (m + 1))⁻¹ / 1 ^ (m + 1) * (4 * ballVolume (m + 1) * R ^ (m + 1 + 2) / (↑(m + 1) + 2))) = ballVolume (m + 2) * R ^ (m + 2) * …
  push_cast [one_pow]
  --> ⊢ (↑m + 2) * ballVolume (m + 2) * (… / 1 * (… / (↑m + 1 + 2))) = …
  field

/-- The momenta that fit the containers, in units of `u`. -/
theorem exists_fitting {e : Fin d → Point d} (he : 0 < cellVolume e) (hu : 0 < u) :
    ∃ L : Grids d (Fin d → ℤ), (∀ n, (Cover.ofLattice (u • L.node n)).Fits e (n + 1)) ∧
      ∀ n, L.mesh n = (levels e * u ^ d)⁻¹ / (n + 1) ^ d := by
  have scaled : cellVolume (u • e) = cellVolume e * u ^ d := by
    change |(u • Matrix.of fun k l => e k l).det| = _
    --> ⊢ |(u • Matrix.of fun k l => (e k).ofLp l).det| = cellVolume e * u ^ d
    simp [cellVolume, abs_of_pos hu, mul_comm, -Matrix.smul_of]
  obtain ⟨b, volume, dual⟩ := exists_reciprocal (e := u • e) (by rw [scaled]; /-> ⊢ 0 < cellVolume e * u ^ d -/ positivity)
  --> b : Fin d → Point d;  volume : cellVolume b = (levels (u • e))⁻¹
  --> dual : ∀ (t : Fin d → ℝ) (a : Fin d), inner ℝ ((cellMap b) t) ((u • e) a) = t a * (2 * π)
  rw [levels, scaled, mul_div_right_comm] at volume
  --> volume : cellVolume b = (cellVolume e / (2 * π) ^ d * u ^ d)⁻¹
  obtain ⟨L, node, mesh⟩ := exists_grids (b := b) (by rw [volume]; /-> ⊢ 0 < (cellVolume e / (2 * π) ^ d * u ^ d)⁻¹ -/ positivity)
  --> L : Grids d (Fin d → ℤ)
  --> node : ∀ (n : ℕ) (k : Fin d → ℤ), (L.node n) k = (cellMap b) fun a => ↑(k a) / (↑n + 1)
  --> mesh : ∀ (n : ℕ), L.mesh n = cellVolume b / (↑n + 1) ^ d
  have phase (n k a) :
      (n + 1 : ℕ) * inner ℝ ((Cover.ofLattice (u • L.node n)).vector k) (e a) = k a * (2 * π) := by
    simp only [Pi.smul_apply, real_inner_smul_right] at dual
    --> dual : ∀ (t : Fin d → ℝ) (a : Fin d), u * inner ℝ ((cellMap b) t) (e a) = t a * (2 * π)
    simp [Cover.ofLattice, node, real_inner_smul_left, dual, field]
  refine ⟨L, fun n => ⟨fun k q eq => funext fun a => ?_, fun k a => ⟨_, phase n k a⟩⟩,
    volume ▸ mesh⟩
  --> n : ℕ;  k q : Fin d → ℤ
  --> eq : (Cover.ofLattice (u • L.node n)).vector k = (Cover.ofLattice (u • L.node n)).vector q;  a : Fin d
  --> ⊢ k a = q a
  exact Int.cast_injective <| mul_right_cancel₀ two_pi_pos.ne' <|
    (phase n k a).symm.trans (eq ▸ phase n q a)

namespace Design

/-- The volume of both Fermi balls. -/
noncomputable def size (D : Design d) : ℝ := bulk d D.source + bulk d D.screen

/-- That volume is positive. -/
theorem size_pos (D : Design d) : 0 < D.size :=
  add_pos (bulk_pos D.source_pos) (bulk_pos D.screen_pos)

/-- A design has a version in each box, with any numbers of electrons that suit it. -/
theorem exists_samples [NeZero d] (D : Design d) {L : Grids d (Fin d → ℤ)} {M N : ℕ → ℕ}
    (le : ∀ n, M n ≤ N n) (mesh : ∀ n, L.mesh n = D.size / N n)
    (share : Tendsto (fun n => (M n / N n : ℝ)) atTop (𝓝 (bulk d D.source / D.size))) :
    ∃ T, D.Samples (M := M) (N := fun n => N n - M n) L T := by
  have card : Tendsto (fun n => L.mesh n * M n) atTop (𝓝 (bulk d D.source)) := by
    simpa [D.size_pos.ne', mesh, div_mul_comm D.size] using share.mul_const D.size
  have total (n) : L.mesh n * N n = D.size := by grind [L.mesh_ne_zero n]
  obtain ⟨A, source⟩ := L.exists_fills D.source_pos.le card
  --> A : (n : ℕ) → FermiSea (Fin (M n)) (Fin d → ℤ);  source : L.Fills A D.source
  obtain ⟨B, screen⟩ := L.exists_fills (M := fun n => N n - M n) D.screen_pos.le
    (by simpa [le, mul_sub, total, size] using card.const_sub D.size)
  --> B : (n : ℕ) → FermiSea (Fin (N n - M n)) (Fin d → ℤ);  screen : L.Fills B D.screen
  choose f kick using D.isKick.exists_sample L
  --> f : ℕ → Kick (Fin d → ℤ)
  --> kick : ∀ (n : ℕ) (k : Fin d → ℤ), (f n).spectrum k = L.mesh n * D.kick ((L.node n) k)
  exact ⟨fun n => ⟨A n, B n, f n, D.angle⟩, source, screen, kick, fun _ => rfl⟩

section

variable {D : Design d} (B : D.Budget) (k : Point d)

/-- A power spectrum is nonnegative. -/
theorem power_nonneg : 0 ≤ D.power k := mul_nonneg (crescent_nonneg ..) (sq_nonneg _)

/-- So is the strength. -/
theorem strength_nonneg : 0 ≤ D.strength k := mul_nonneg (by simp [cos_le_one]) (crescent_nonneg ..)

/-- A budget's bound on the peak must be positive. -/
theorem Budget.top_pos : 0 < B.τ := by simpa [crescent, B.lt_one] using B.top 0

/-- So its ceiling is nonnegative. -/
theorem Budget.ceiling_nonneg : 0 ≤ B.ceiling k := by
  have := B.top_pos
  --> this : 0 < B.τ
  unfold ceiling power crescent bulk
  --> ⊢ 0 ≤ (2 * B.τ * ∫ (q : Point d), volume.real (Metric.closedBall 0 D.source \ Metric.closedBall q D.source) * D.kick q ^ 2 * volume.real (Metric.closedBall 0 D.screen \ Metric.closedBall q D.screen)) + volume.real (Metric.closedBall 0 D.source \ Metric.closedBall k D.source) * (B.μ + B.σ * D.kick k) ^ 2 * volume.real (Metric.closedBall 0 D.screen)
  positivity

/-- The worst case is convex in the interaction. -/
theorem Budget.worst_mul_le {χ : ℝ} (low : 0 ≤ χ) (high : χ ≤ 1) (w : ℝ) :
    B.worst k (χ * w) ≤ χ * B.worst k w := by
  obtain ⟨-, hα, hβ, hγ⟩ := B.signs
  --> hα : 0 < B.α;  hβ : 0 ≤ B.β;  hγ : 0 ≤ B.γ
  have := mul_nonneg (D.strength_nonneg k) (crescent_nonneg D.source k)
  --> this : 0 ≤ D.strength k * crescent D.source k
  have := B.ceiling_nonneg k
  --> this : 0 ≤ B.ceiling k
  have leak : max (χ * w * D.strength k - B.γ) 0 ≤ χ * max (w * D.strength k - B.γ) 0 :=
    max_le (by grw [← le_max_left]; nlinarith) (by positivity)
  grw [worst, worst, leak, mul_assoc χ w (D.left k), mul_pow χ, sq_le low high]
  --> ⊢ χ * w * D.principal k + χ * (w * D.left k) ^ 2 * (D.strength k * crescent D.source k) / (B.α + B.β * ‖k‖ ^ 2) + χ * max (w * D.strength k - B.γ) 0 * B.ceiling k ≤ χ * (w * D.principal k + (w * D.left k) ^ 2 * (D.strength k * crescent D.source k) / (B.α + B.β * ‖k‖ ^ 2) + max (w * D.strength k - B.γ) 0 * B.ceiling k)
  exact le_of_eq (by ring)

end

variable {D : Design (m + 2)} (B : D.Budget) {U : Point (m + 2) → ℝ} (int : Integrable U)
  (major : ∀ k ≠ 0, B.worst k (coulombSpectrum m ‖k‖) ≤ U k)
include int major

/-- The cutoffs can be removed, after the box has become large. -/
theorem Samples.coulomb_lt {M N L T} (h : D.Samples (M := M) (N := N) L T)
    {w : ℕ → Point (m + 2) → ℝ} (cut : ∀ j, IsCutoff (w j))
    (limit : ∀ k, Tendsto (w · k) atTop (𝓝 (coulombSpectrum m ‖k‖))) {P : ℝ}
    (lt : (∫ k, U k) + B.fee - 4 * (m + 2) / (π * (m + 1) * (m + 3)) *
      (bulk (m + 2) D.source * D.source + bulk (m + 2) D.screen * D.screen) < P) :
    ∀ᶠ j in atTop, ∀ᶠ n in atTop,
      L.mesh n ^ 2 * ∑' k, w j (L.node n k) * (coeff k (T n).correlation).re < P := by
  -- The holes give the exchange energy.
  let V (k) := U k - coulombSpectrum m ‖k‖ * D.holes k
  obtain ⟨intV, lt⟩ : Integrable V ∧ (∫ k, V k) + B.fee < P := by
    have ⟨intA, source⟩ := integral_exchange m D.source_pos
    --> intA : Integrable (fun k => coulombSpectrum m ‖k‖ * (bulk (m + 2) D.source - crescent D.source k)) volume
    --> source : ∫ (k : Point (m + 2)), (fun k => coulombSpectrum m ‖k‖ * (bulk (m + 2) D.source - crescent D.source k)) k = bulk (m + 2) D.source * (4 * (↑m + 2) * D.source / (π * (↑m + 1) * (↑m + 3)))
    have ⟨intB, screen⟩ := integral_exchange m D.screen_pos
    --> intB : Integrable (fun k => coulombSpectrum m ‖k‖ * (bulk (m + 2) D.screen - crescent D.screen k)) volume
    --> screen : ∫ (k : Point (m + 2)), (fun k => coulombSpectrum m ‖k‖ * (bulk (m + 2) D.screen - crescent D.screen k)) k = bulk (m + 2) D.screen * (4 * (↑m + 2) * D.screen / (π * (↑m + 1) * (↑m + 3)))
    simp only [V, holes, mul_add]
    --> ⊢ Integrable (fun k => U k - (coulombSpectrum m ‖k‖ * (bulk (m + 2) D.source - crescent D.source k) + coulombSpectrum m ‖k‖ * (bulk (m + 2) D.screen - crescent D.screen k))) volume ∧ (∫ (k : Point (m + 2)), U k - (coulombSpectrum m ‖k‖ * (bulk (m + 2) D.source - crescent D.source k) + coulombSpectrum m ‖k‖ * (bulk (m + 2) D.screen - crescent D.screen k))) + B.fee < P
    rw [integral_sub int (intA.fun_add intB), integral_add intA intB, source, screen]
    --> ⊢ … ∧ (∫ (a : Point (m + 2)), U a) - (bulk (m + 2) D.source * (4 * (↑m + 2) * D.source / (π * (↑m + 1) * (↑m + 3))) + bulk (m + 2) D.screen * (4 * (↑m + 2) * D.screen / (π * (↑m + 1) * (↑m + 3)))) + B.fee < P
    exact ⟨int.sub (intA.add intB), by linear_combination lt⟩
  -- A cutoff multiplies the bound on each wave by a factor between 0 and 1, which tends to 1.
  let χ (j k) := w j k / coulombSpectrum m ‖k‖
  have ne {k : Point (m + 2)} (ne : k ≠ 0) : coulombSpectrum m ‖k‖ ≠ 0 := by
    simp [coulombSpectrum, ne, (ballVolume_pos _).ne', m.cast_add_one_ne_zero]
  have mem (j k) : χ j k ∈ Set.Icc 0 1 :=
    let ⟨low, high⟩ := (cut j).mem k
    unitInterval.div_mem low (low.trans high) high
  have norm (j k) : ‖χ j k‖ ≤ 1 := (norm_of_nonneg (mem j k).1).trans_le (mem j k).2
  have each (j) : Integrable fun k => χ j k * V k := intV.bdd_mul
    ((cut j).continuous.measurable.div (by unfold coulombSpectrum; fun_prop)).aestronglyMeasurable
    (.of_forall (norm j))
  have := tendsto_integral_of_dominated_convergence (f := V) _ (fun j => (each j).1) intV.norm
    (fun j => .of_forall fun k => by grw [norm_mul, norm, one_mul]) <|
    (volume.ae_ne 0).mono fun k hk => by
      --> k : Point (m + 2);  hk : k ≠ 0  ⊢ Tendsto (fun n => χ n k * V k) atTop (𝓝 (V k))
      simpa [ne hk] using ((limit k).div_const (coulombSpectrum m ‖k‖)).mul_const (V k)
  --> this : Tendsto (fun n => ∫ (a : Point (m + 2)), χ n a * V a) atTop (𝓝 (∫ (a : Point (m + 2)), V a))
  refine ((this.add_const _).eventually_lt_const lt).mono fun j =>
    h.potential_lt B (cut j).continuous (cut j).compact (fun k => ((cut j).mem k).1) (each j)
      fun k => ?_
  --> j : ℕ;  k : Point (m + 2)  ⊢ B.worst k (w j k) - w j k * D.holes k ≤ χ j k * V k
  rcases eq_or_ne k 0 with rfl | hk
  --> ⊢ B.worst 0 (w j 0) - w j 0 * D.holes 0 ≤ χ j 0 * V 0
  · have zero : w j 0 = 0 := by simpa [coulombSpectrum] using (cut j).mem 0
    simp [χ, zero, Budget.worst, B.signs]
  --> hk : k ≠ 0
  have ⟨low, high⟩ := mem j k
  --> low : 0 ≤ χ j k;  high : χ j k ≤ 1
  grw [← div_mul_cancel₀ (w j k) (ne hk), B.worst_mul_le k low high, major k hk]
  --> ⊢ χ j k * U k - w j k / coulombSpectrum m ‖k‖ * coulombSpectrum m ‖k‖ * D.holes k ≤ χ j k * V k
  exact le_of_eq (by ring)

/-- **The energy of a correlated liquid.** Let the design have the right density and the right share
of each spin, in the unit of momentum `u`. Let `U` bound what each wave can add to twice the energy.
Then all large containers hold states with at most the Hartree–Fock energy, plus the recoil, the
integral of `U`, and the fee. -/
theorem energyBelow (hm : m ≤ 1) {e : Fin (m + 2) → Point (m + 2)} (he : 0 < cellVolume e)
    (hu : 0 < u) (full : levels e * u ^ (m + 2) * D.size = 1) {up : ℕ → ℕ} (le : ∀ N, up N ≤ N)
    (share : Tendsto (fun N => (up N / N : ℝ)) atTop (𝓝 (bulk (m + 2) D.source / D.size))) {b : ℝ}
    (lt : (bulk (m + 2) D.source * hartreeFock (m + 2) (u * D.source) +
      bulk (m + 2) D.screen * hartreeFock (m + 2) (u * D.screen) +
      (u ^ 2 * D.recoil + u * ((∫ k, U k) + B.fee)) / 2) / D.size < b) : EnergyBelow e up b := by
  have size := D.size_pos
  --> size : 0 < D.size
  have top := B.top_pos
  --> top : 0 < B.τ
  obtain ⟨δ, hδ, gap⟩ := exists_pos_mul_lt (sub_pos.2 lt) (1 + (u ^ 2 + u) / (2 * D.size))
  -- We choose the boxes and their states first, then a cutoff, and then a large size.
  --> δ : ℝ;  hδ : 0 < δ
  --> gap : (1 + (u ^ 2 + u) / (2 * D.size)) * δ < b - (bulk (m + 2) D.source * hartreeFock (m + 2) (u * D.source) + bulk (m + 2) D.screen * hartreeFock (m + 2) (u * D.screen) + (u ^ 2 * D.recoil + u * ((∫ (k : Point (m + 2)), U k) + B.fee)) / 2) / D.size
  obtain ⟨L, fits, mesh⟩ := exists_fitting he hu
  --> L : Grids (m + 2) (Fin (m + 2) → ℤ)
  --> fits : ∀ (n : ℕ), (Cover.ofLattice (u • L.node n)).Fits e (n + 1)
  --> mesh : ∀ (n : ℕ), L.mesh n = (levels e * u ^ (m + 2))⁻¹ / (↑n + 1) ^ (m + 2)
  rw [inv_eq_of_mul_eq_one_right full] at mesh
  --> mesh : ∀ (n : ℕ), L.mesh n = D.size / (↑n + 1) ^ (m + 2)
  obtain ⟨T, h⟩ := D.exists_samples (L := L) (fun n => le ((n + 1) ^ (m + 2))) (mod_cast mesh)
    (share.comp ((tendsto_pow_atTop (by simp)).comp (tendsto_add_atTop_nat 1)))
  --> T : (n : ℕ) → Trial (Fin (up ((n + 1) ^ (m + 2)))) (Fin ((n + 1) ^ (m + 2) - up ((n + 1) ^ (m + 2)))) (Fin (m + 2) → ℤ)
  --> h : D.Samples L T
  obtain ⟨φ, cut, limit, unroll⟩ := exists_cutoffs (Fin (m + 2) → ℤ) hm he
    (A := 102 + 36 * (B.τ * D.size)) (by positivity) hδ
  --> φ : ℕ → Point (m + 2) → ℝ;  cut : ∀ (j : ℕ), IsCutoff (φ j)
  --> limit : ∀ (k : Point (m + 2)), Tendsto (fun x => φ x k) atTop (𝓝 (coulombSpectrum m ‖k‖))
  have scale (k : Point (m + 2)) :
      u ^ (m + 1) * coulombSpectrum m ‖u • k‖ = coulombSpectrum m ‖k‖ := by
    simp [coulombSpectrum, norm_smul, abs_of_pos hu, mul_pow, field]
  have compact (j) := (cut j).compact.comp_smul hu.ne'
  --> compact : ∀ (j : ℕ), HasCompactSupport fun x => φ j (u • x)
  obtain ⟨j, unroll, potential⟩ := (unroll.and <| h.coulomb_lt B int major
    (w := fun j k => u ^ (m + 1) * φ j (u • k))
    (fun j => ⟨by have := (cut j).continuous; fun_prop, (compact j).mul_left,
      fun k => by simpa [← scale k, hu] using (cut j).mem (u • k)⟩)
    (fun k => scale k ▸ (limit _).const_mul _) (lt_add_of_pos_right _ hδ)).exists
  --> j : ℕ
  --> potential : ∀ᶠ (n : ℕ) in atTop, L.mesh n ^ 2 * ∑' (k : Fin (m + 2) → ℤ), u ^ (m + 1) * φ j (u • (L.node n) k) * ((coeff k) (T n).correlation).re < (∫ (k : Point (m + 2)), U k) + B.fee - 4 * (↑m + 2) / (π * (↑m + 1) * (↑m + 3)) * (bulk (m + 2) D.source * D.source + bulk (m + 2) D.screen * D.screen) + δ
  rw [EnergyBelow, ← map_add_atTop_eq_nat 1, eventually_map]
  --> ⊢ ∀ᶠ (a : ℕ) in atTop, ∃ ψ, IsFermiState (up ((a + 1) ^ (m + 2))) ψ ∧ meanEnergy (coulombEnergy e (a + 1)) ψ < ↑(a + 1) ^ (m + 2) * b
  filter_upwards [(tendsto_add_atTop_nat 1).eventually unroll, potential, h.eventually_isWeak B,
    h.tendsto_kinetic.eventually_lt_const (lt_add_of_pos_right _ hδ)]
    with n unroll potential weak kinetic
  --> n : ℕ
  --> potential : L.mesh n ^ 2 * ∑' (k : Fin (m + 2) → ℤ), u ^ (m + 1) * φ j (u • (L.node n) k) * ((coeff k) (T n).correlation).re < (∫ (k : Point (m + 2)), U k) + B.fee - 4 * (↑m + 2) / (π * (↑m + 1) * (↑m + 3)) * (bulk (m + 2) D.source * D.source + bulk (m + 2) D.screen * D.screen) + δ
  --> weak : (T n).IsWeak B.ε B.σ (L.mesh n * B.μ) (L.mesh n * B.τ)
  --> kinetic : L.mesh n * (T n).kinetic ⇑(L.node n) < bulk (m + 2) D.source * (↑(m + 2) / (↑(m + 2) + 2) * D.source ^ 2) + bulk (m + 2) D.screen * (↑(m + 2) / (↑(m + 2) + 2) * D.screen ^ 2) + D.recoil + δ
  --> ⊢ ∃ ψ, IsFermiState (up ((n + 1) ^ (m + 2))) ψ ∧ meanEnergy (coulombEnergy e (n + 1)) ψ < ↑(n + 1) ^ (m + 2) * b
  let σ := finSumFinEquiv.trans (finCongr (Nat.add_sub_of_le (le ((n + 1) ^ (m + 2)))))
  obtain ⟨ψ, state, energy⟩ := unroll (fits n)
    (summable_of_hasFiniteSupport (L.finite_support (compact j) n))
    ((T n).isPeriodicState _ (σ := σ) (up := up ((n + 1) ^ (m + 2))) (by simp [σ]))
    (weak.isModerate (by simp [le]) (by simp [mesh, field]))
    fun r => by simpa using (T n).pairDensity_le σ r
  --> ψ : Config (m + 2) ((n + 1) ^ (m + 2)) → ℝ;  state : IsFermiState (up ((n + 1) ^ (m + 2))) ψ
  --> energy : meanEnergy (coulombEnergy e (n + 1)) ψ < (T n).kinetic ⇑(Cover.ofLattice (u • L.node n)).vector / 2 + ↑(n + 1) ^ (m + 2) * δ + (∑' (k : Fin (m + 2) → ℤ), φ j ((Cover.ofLattice (u • L.node n)).vector k) * ((coeff k) (T n).correlation).re) / (levels e * ↑(n + 1) ^ (m + 2)) / 2
  refine ⟨ψ, state, energy.trans ?_⟩
  -- It remains to change the units.
  --> ⊢ (T n).kinetic ⇑(Cover.ofLattice (u • L.node n)).vector / 2 + ↑(n + 1) ^ (m + 2) * δ + (∑' (k : Fin (m + 2) → ℤ), φ j ((Cover.ofLattice (u • L.node n)).vector k) * ((coeff k) (T n).correlation).re) / (levels e * ↑(n + 1) ^ (m + 2)) / 2 < ↑(n + 1) ^ (m + 2) * b
  have units : (T n).kinetic (u • ⇑(L.node n)) = u ^ 2 * (T n).kinetic (L.node n) := by
    simp only [Trial.kinetic, Pi.smul_apply, norm_smul, mul_pow, norm_of_nonneg hu.le,
      mul_add, Finset.mul_sum, mul_left_comm (u ^ 2)]
  rw [mul_assoc] at full
  --> full : levels e * (u ^ (m + 2) * D.size) = 1
  simp only [mul_assoc, tsum_mul_left, mesh] at potential kinetic
  --> potential : (D.size / (↑n + 1) ^ (m + 2)) ^ 2 * (u ^ (m + 1) * ∑' (x : Fin (m + 2) → ℤ), φ j (u • (L.node n) x) * ((coeff x) (T n).correlation).re) < … - 4 * (↑m + 2) / (π * ((↑m + 1) * (↑m + 3))) * … + δ
  --> kinetic : D.size / (↑n + 1) ^ (m + 2) * (T n).kinetic ⇑(L.node n) < …
  push_cast [Cover.ofLattice, units, eq_inv_of_mul_eq_one_left full, hartreeFock,
    AddMonoidHom.smul_apply, show (m + 2 - 1 : ℝ) = m + 1 by ring] at gap kinetic ⊢
  --> gap : … < b - (bulk (m + 2) D.source * ((↑m + 2) / (↑m + 2 + 2) * (u * D.source) ^ 2 / 2 - 2 * (↑m + 2) * (u * D.source) / (π * (↑m + 1) * (↑m + 2 + 1))) + bulk (m + 2) D.screen * ((↑m + 2) / (↑m + 2 + 2) * (u * D.screen) ^ 2 / 2 - 2 * (↑m + 2) * (u * D.screen) / (π * (↑m + 1) * (↑m + 2 + 1))) + …) / D.size
  --> kinetic : … < bulk (m + 2) D.source * ((↑m + 2) / (↑m + 2 + 2) * D.source ^ 2) + bulk (m + 2) D.screen * ((↑m + 2) / (↑m + 2 + 2) * D.screen ^ 2) + D.recoil + δ
  --> ⊢ u ^ 2 * (T n).kinetic ⇑(L.node n) / 2 + (↑n + 1) ^ (m + 2) * δ + (∑' (k : Fin (m + 2) → ℤ), φ j (u • (L.node n) k) * ((coeff k) (T n).correlation).re) / ((u ^ (m + 2) * D.size)⁻¹ * (↑n + 1) ^ (m + 2)) / 2 < (↑n + 1) ^ (m + 2) * b
  have pos : 0 < (n + 1 : ℝ) ^ (m + 2) := by positivity
  generalize (n + 1 : ℝ) ^ (m + 2) = N at *
  --> N : ℝ;  potential : (D.size / N) ^ 2 * … < …;  kinetic : D.size / N * (T n).kinetic ⇑(L.node n) < …
  --> pos : 0 < N  ⊢ … + N * δ + … / ((u ^ (m + 2) * D.size)⁻¹ * N) / 2 < N * b
  linear_combination (norm := exact le_of_eq (by field))
    N * gap + N * u / (2 * D.size) * (potential + u * kinetic)

end Design

end Jellium.Liquid

end Liquid.Bound

/-! # Part 13. Reading the liquid's certificate

Each integrand is made of functions that rise or fall with a wave number. We cut momentum space into
thin shells, and take the worse end of each.
-/

section Liquid.Shells

/-! # How to bound the integrals

Crescents rise with the wave number. We make kicks from lenses, which fall. So all our integrands
can be bounded between two spheres, or between two spheres about `0` and two about `k`. The volumes
of such cells are again given by lenses. This needs no derivatives, and no angles. -/

open MeasureTheory Metric Set ComplexConjugate Jellium.Sea
open scoped ComplexOrder

namespace Jellium.Liquid

variable {d m n : ℕ} {Q R t : ℝ}

/-! ## Crescents -/

/-- The part of one ball outside another depends only on the difference of their centres. -/
theorem crescent_sub (R : ℝ) (p q : Point d) :
    crescent R (p - q) = volume.real (closedBall q R \ closedBall p R) := by
  rw [Measure.real, ← measure_preimage_add _ q]
  --> ⊢ crescent R (p - q) = (volume ((fun h => q + h) ⁻¹' (closedBall q R \ closedBall p R))).toReal
  simp [crescent, Measure.real]

/-- Opposite shifts make equal crescents. -/
theorem crescent_neg (R : ℝ) (k : Point d) : crescent R (-k) = crescent R k := by
  rw [crescent, Measure.real, ← Measure.measure_preimage_neg, preimage_sdiff]
  --> ⊢ (volume (Neg.neg ⁻¹' closedBall 0 R \ Neg.neg ⁻¹' closedBall (-k) R)).toReal = crescent R k
  simp [crescent, Measure.real]

/-- Crescents obey the triangle inequality. -/
theorem crescent_add_le (R : ℝ) (p q : Point d) :
    crescent R (p + q) ≤ crescent R p + crescent R q := by
  nth_rw 2 [← add_sub_cancel_left p q]
  --> ⊢ crescent R (p + q) ≤ crescent R p + crescent R (p + q - p)
  grw [crescent_sub, crescent, crescent, ← measureReal_union_le]
  --> ⊢ volume.real (closedBall 0 R \ closedBall (p + q) R) ≤ volume.real (closedBall 0 R \ closedBall p R ∪ closedBall p R \ closedBall (p + q) R)
  exact measureReal_mono (by grind)
    ((isBounded_closedBall.subset sdiff_subset).union
      (isBounded_closedBall.subset sdiff_subset)).measure_lt_top.ne

/-- So all detours are nonnegative. -/
theorem detours_nonneg (R : ℝ) (p q : Point d) : 0 ≤ detour (crescent R) p q ∧
    0 ≤ allDetours (crescent R) p q ∧ 0 ≤ leastDetour (crescent R) p q := by
  have sub (p q : Point d) := crescent_add_le R p (-q)
  --> sub : ∀ (p q : Point d), crescent R (p + -q) ≤ crescent R p + crescent R (-q)
  simp only [crescent_neg, ← sub_eq_add_neg] at sub
  --> sub : ∀ (p q : Point d), crescent R (p - q) ≤ crescent R p + crescent R q
  have first := add_sub_cancel_left p q ▸ sub (p + q) p
  --> first : crescent R q ≤ crescent R (p + q) + crescent R p
  have second := add_sub_cancel_right p q ▸ sub (p + q) q
  --> second : crescent R p ≤ crescent R (p + q) + crescent R q
  simp [allDetours, detour, leastDetour, add_nonneg, sub, crescent_add_le, first, second]

namespace Design

variable (D : Design d) (k : Point d)

/-- The skewness is nonnegative, since the kick and the detours are. -/
theorem skewness_nonneg : 0 ≤ D.skewness k :=
  integral_nonneg fun _ => by simp [mul_nonneg, D.isKick.nonneg, detours_nonneg]

/-- So is the weight of two pairs. -/
theorem twoPairs_nonneg : 0 ≤ D.twoPairs k :=
  integral_nonneg fun _ => by simp [mul_nonneg, power_nonneg, detours_nonneg]

/-- So is our bound on the amplitude of one. -/
theorem onePair_nonneg : 0 ≤ D.onePair k :=
  integral_nonneg fun _ => by simp [mul_nonneg, D.isKick.nonneg]

end Design

/-- The volume of the unit ball. -/
theorem bulk_one [NeZero d] : bulk d 1 = ballVolume d := by simp [bulk, volume_closedBall]

/-- A crescent lies within `‖k‖` of the Fermi surface. -/
theorem crescent_le_mul [NeZero d] (k : Point d) : crescent 1 k ≤ d * ballVolume d * ‖k‖ := by
  have pos := ballVolume_pos d
  --> pos : 0 < ballVolume d
  rcases le_total 1 ‖k‖ with le | le
  --> le : 1 ≤ ‖k‖
  · grw [crescent_le, bulk_one, ← le, ← show (1 : ℝ) ≤ d from mod_cast NeZero.one_le]
    --> ⊢ ballVolume d ≤ 1 * ballVolume d * 1
    simp
  --> le : ‖k‖ ≤ 1
  have finite := (measure_closedBall_lt_top (μ := volume) (x := (0 : Point d)) (r := 1)).ne
  --> finite : volume (closedBall 0 1) ≠ ⊤
  grw [crescent, measureReal_mono (sdiff_subset_sdiff_right
      (closedBall_subset_closedBall' (x := 0) (ε₁ := 1 - ‖k‖) (by simp)))
      (measure_ne_top_of_subset sdiff_subset finite),
    measureReal_sdiff (closedBall_subset_closedBall (by simp)) measurableSet_closedBall finite,
    ← bulk, bulk_one, volume_closedBall _ (by simpa), ← one_add_mul_sub_le_pow (by linarith)]
  --> ⊢ ballVolume d - ballVolume d * (1 + ↑d * (1 - ‖k‖ - 1)) ≤ ↑d * ballVolume d * ‖k‖
  linarith

/-! ## Integrals of step functions -/

/-- The function `f` is integrable, and its integral is `v`. -/
def HasIntegral (f : Point d → ℝ) (v : ℝ) : Prop := Integrable f ∧ ∫ x, f x = v

namespace HasIntegral

variable {f g : Point d → ℝ} {u v : ℝ}

/-- The integral of a sum of two functions. -/
theorem add (hf : HasIntegral f u) (hg : HasIntegral g v) :
    HasIntegral (fun x => f x + g x) (u + v) :=
  ⟨hf.1.add hg.1, hf.2 ▸ hg.2 ▸ integral_add hf.1 hg.1⟩

/-- The integral of their difference. -/
theorem sub (hf : HasIntegral f u) (hg : HasIntegral g v) :
    HasIntegral (fun x => f x - g x) (u - v) :=
  ⟨hf.1.sub hg.1, hf.2 ▸ hg.2 ▸ integral_sub hf.1 hg.1⟩

/-- The integral of a multiple. -/
theorem mul_const (hf : HasIntegral f u) (c : ℝ) : HasIntegral (fun x => f x * c) (u * c) :=
  ⟨hf.1.mul_const c, hf.2 ▸ integral_mul_const ..⟩

/-- The integral of any finite sum. -/
theorem sum {f : ℕ → Point d → ℝ} {v : ℕ → ℝ} (n : ℕ) (h : ∀ i, HasIntegral (f i) (v i)) :
    HasIntegral (fun x => ∑ i ∈ .range n, f i x) (∑ i ∈ .range n, v i) := by
  simp_all [HasIntegral, integrable_finsetSum, integral_finsetSum]

/-- The integral of 1 over a compact set is its volume. -/
theorem indicator {s : Set (Point d)} (h : IsCompact s) :
    HasIntegral (s.indicator 1) (volume.real s) :=
  ⟨(integrableOn_const h.measure_ne_top).integrable_indicator h.measurableSet,
    integral_indicator_one h.measurableSet⟩

end HasIntegral

/-- The function that is `1` up to `R`, and then `0`. -/
noncomputable def upTo (R t : ℝ) : ℝ := if t ≤ R then 1 else 0

/-- The convolution of two balls is a lens. -/
theorem hasIntegral_lens [NeZero m] (hQ : 0 ≤ Q) (hR : 0 ≤ R) (k : Point (m + 1)) :
    HasIntegral (fun q => upTo Q ‖q‖ * upTo R ‖k - q‖) (lens m Q R ‖k‖) := by
  convert volume_inter hQ hR k ▸ HasIntegral.indicator
    ((isCompact_closedBall 0 Q).inter (isCompact_closedBall k R))
  --> ⊢ upTo Q ‖x✝‖ * upTo R ‖k - x✝‖ = (closedBall 0 Q ∩ closedBall k R).indicator 1 x✝
  simp [upTo, Set.indicator, dist_eq_norm', ← ite_and, and_comm]

/-- The integral of Coulomb's spectrum over any sphere about the origin. -/
noncomputable def coulombSphere (m : ℕ) : ℝ := (m + 2) * ballVolume (m + 2) * coulombSpectrum m 1

/-- Coulomb's spectrum cancels the area of the sphere. -/
theorem hasIntegral_coulomb (m : ℕ) {s : Set ℝ} (meas : MeasurableSet s) {V : ℝ → ℝ}
    (int : IntegrableOn V (s ∩ Ioi 0)) :
    HasIntegral (fun k : Point (m + 2) => coulombSpectrum m ‖k‖ * s.indicator V ‖k‖)
      (coulombSphere m * ∫ t in s ∩ Ioi 0, V t) := by
  let F (t) := coulombSpectrum m t * s.indicator V t
  have eq : EqOn (coulombSpectrum m 1 * s.indicator V ·) (fun t => t ^ (m + 2 - 1) * F t) (Ioi 0) :=
    fun t (_ : 0 < t) => by simp [F, coulombSpectrum, field]
  constructor
  --> ⊢ Integrable (fun k => coulombSpectrum m ‖k‖ * s.indicator V ‖k‖) volume
  · rw [integrable_fun_norm_addHaar volume (f := F), finrank_euclideanSpace_fin]
    --> ⊢ IntegrableOn (fun y => y ^ (m + 2 - 1) • F y) (Ioi 0) volume
    exact .congr_fun (((integrableOn_indicator_iff meas.nullMeasurableSet).2 int).const_mul _) eq
      measurableSet_Ioi
  --> ⊢ ∫ (x : Point (m + 2)), … x = coulombSphere m * ∫ (t : ℝ) in s ∩ Ioi 0, V t
  · rw [integral_radial F, ← setIntegral_congr_fun measurableSet_Ioi eq, integral_const_mul]
    --> ⊢ ↑(m + 2) * ballVolume (m + 2) * (coulombSpectrum m 1 * ∫ (a : ℝ) in Ioi 0, s.indicator V a ∂volume) = …
    simp [coulombSphere, mul_assoc, meas, integral_indicator]

/-! ## Lenses are kicks -/

/-- A lens changes continuously as its balls move apart. -/
@[fun_prop] theorem continuous_lens [NeZero m] : Continuous (lens m Q R) :=
  continuous_const.mul <| continuous_of_dominated (by fun_prop) (fun t => .of_forall fun x => by
    --> ⊢ ‖√(min (Q ^ 2 - x ^ 2) (R ^ 2 - (t - x) ^ 2)) ^ m‖ ≤ √(Q ^ 2 - x ^ 2) ^ m
    grw [Real.norm_of_nonneg (by positivity), min_le_left]) (integrable_slice m Q)
    (.of_forall (by fun_prop))

/-- So does a crescent. -/
theorem continuous_crescent [NeZero m] (hR : 0 ≤ R) : Continuous (crescent (d := m + 1) R) := by
  rw [funext (crescent_eq hR)]
  --> ⊢ Continuous fun x => bulk (m + 1) R - lens m R R ‖x‖
  fun_prop

/-- The volume of a lens is nonnegative. -/
theorem lens_nonneg : 0 ≤ lens m Q R t := mul_nonneg (ballVolume_pos m).le (by positivity)

/-- A lens is the overlap of two balls, so its Fourier transform is a square. -/
theorem isKick_lens [NeZero m] (hR : 0 ≤ R) {h : ℝ} (nonneg : 0 ≤ h) :
    IsKick fun k : Point (m + 1) => h * lens m R R ‖k‖ where
  continuous := by fun_prop
  compact := .intro (isCompact_closedBall 0 (R + R)) fun k far => by
    --> ⊢ h * lens m R R ‖k‖ = 0
    rw [lens_of_ge hR hR (le_of_lt (by simpa using far)), mul_zero]
  nonneg _ := mul_nonneg nonneg lens_nonneg
  definite s x c := by
    --> ⊢ 0 ≤ ∑ j ∈ s, ∑ i ∈ s, c j * (↑((fun k => h * lens m R R ‖k‖) (x i - x j)) * (starRingEnd ℂ) (c i))
    let ball (i) := indicatorConstLp (μ := volume) (s := closedBall (x i) R) 2
      measurableSet_closedBall measure_closedBall_lt_top.ne (1 : ℂ)
    have overlap (i j) : inner ℂ (ball i) (ball j) = lens m R R ‖x i - x j‖ := by
      simp only [ball, L2.inner_indicatorConstLp_one_indicatorConstLp_one]
      --> ⊢ ↑(volume.real (closedBall (x i) R ∩ closedBall (x j) R)) = ↑(lens m R R ‖x i - x j‖)
      rw [← volume_inter hR hR, Measure.real, ← measure_preimage_add _ (x j)]
      --> ⊢ ↑(volume ((fun h => x j + h) ⁻¹' …)).toReal = ↑(volume.real (closedBall 0 R ∩ closedBall (x i - x j) R))
      simp [Measure.real, inter_comm]
    have : 0 ≤ h * inner ℂ (∑ i ∈ s, c i • ball i) (∑ i ∈ s, c i • ball i) := by
      rw [inner_self_eq_norm_sq_to_K]
      --> ⊢ 0 ≤ ↑h * ↑‖∑ i ∈ s, c i • ball i‖ ^ 2
      positivity
    rw [inner_sum] at this
    --> this : 0 ≤ ↑h * ∑ i ∈ s, inner ℂ (∑ i ∈ s, c i • ball i) (c i • ball i)
    simp only [sum_inner, inner_smul_left, inner_smul_right, overlap, Finset.mul_sum] at this
    --> this : 0 ≤ ∑ x_1 ∈ s, ∑ i ∈ s, ↑h * (c x_1 * ((starRingEnd ℂ) (c i) * ↑(lens m R R ‖x i - x x_1‖)))
    convert this using 3
    --> x✝¹ : α✝;  a✝¹ : x✝¹ ∈ s;  x✝ : α✝;  a✝ : x✝ ∈ s
    --> ⊢ c x✝¹ * (↑((fun k => h * lens m R R ‖k‖) (x x✝ - x x✝¹)) * (starRingEnd ℂ) (c x✝)) = ↑h * (c x✝¹ * ((starRingEnd ℂ) (c x✝) * ↑(lens m R R ‖x x✝ - x x✝¹‖)))
    push_cast
    --> ⊢ c x✝¹ * (↑h * ↑(lens m R R ‖x x✝ - x x✝¹‖) * (starRingEnd ℂ) (c x✝)) = …
    ring

/-- A sum of kicks is a kick. -/
theorem IsKick.sum {α : Type} {s : Finset α} {F : α → Point d → ℝ} (h : ∀ a ∈ s, IsKick (F a)) :
    IsKick fun k => ∑ a ∈ s, F a k := by
  rw [← Finset.sum_fn]
  --> ⊢ IsKick (∑ c ∈ s, F c)
  refine s.sum_induction F IsKick (fun E F hE hF => ⟨hE.1.add hF.1, hE.2.add hF.2,
    fun k => add_nonneg (hE.3 k) (hF.3 k), fun s x c => ?_⟩)
    ⟨continuous_zero, .zero, by simp, fun _ => by simp⟩ h
  --> h : ∀ a ∈ s✝, IsKick (F✝ a);  E F : Point d → ℝ;  hE : IsKick E;  hF : IsKick F;  s : Finset α✝
  --> x : α✝ → Point d;  c : α✝ → ℂ
  --> ⊢ 0 ≤ ∑ j ∈ s, ∑ i ∈ s, c j * (↑((E + F) (x i - x j)) * (starRingEnd ℂ) (c i))
  simpa [mul_add, add_mul, Finset.sum_add_distrib] using add_nonneg (hE.4 s x c) (hF.4 s x c)

/-! ## Shells -/

/-- The function that is `u i` from `r i` to `r (i + 1)`, and `0` beyond `r n`. -/
noncomputable def stairs (r : ℕ → ℝ) (n : ℕ) (u : ℕ → ℝ) (t : ℝ) : ℝ :=
  ∑ i ∈ .range n, (upTo (r (i + 1)) t - upTo (r i) t) * u i

/-- The volume that the shells `j` and `l` share, if their centres are `t` apart. -/
noncomputable def cell (m : ℕ) (r : ℕ → ℝ) (t : ℝ) (j l : ℕ) : ℝ :=
  lens m (r (j + 1)) (r (l + 1)) t - lens m (r j) (r (l + 1)) t -
    (lens m (r (j + 1)) (r l) t - lens m (r j) (r l) t)

/-- The radii of the spheres between the shells. -/
structure IsRadii (r : ℕ → ℝ) : Prop where
  zero : r 0 = 0
  mono : Monotone r

namespace IsRadii

variable {r u : ℕ → ℝ} (h : IsRadii r)
include h

/-- The radii are nonnegative. -/
theorem nonneg (i : ℕ) : 0 ≤ r i := h.zero ▸ h.mono i.zero_le

/-- At most one term of the stairs is not zero. -/
theorem stairs_cases (pos : 0 < t) (n : ℕ) : (r n < t ∧ ∀ u, stairs r n u t = 0) ∨
    ∃ i < n, t ∈ Icc (r i) (r (i + 1)) ∧ ∀ u, stairs r n u t = u i := by
  induction n with
  --> ⊢ (r 0 < t ∧ ∀ (u : ℕ → ℝ), stairs r 0 u t = 0) ∨ ∃ i < 0, t ∈ Icc (r i) (r (i + 1)) ∧ ∀ (u : ℕ → ℝ), stairs r 0 u t = u i
  | zero => simpa [h.zero, stairs]
  | succ n ih =>
    --> ih : (r n < t ∧ ∀ (u : ℕ → ℝ), stairs r n u t = 0) ∨ ∃ i < n, t ∈ Icc (r i) (r (i + 1)) ∧ ∀ (u : ℕ → ℝ), stairs r n u t = u i
    --> ⊢ (r (n + 1) < t ∧ ∀ (u : ℕ → ℝ), stairs r (n + 1) u t = 0) ∨ ∃ i < n + 1, t ∈ Icc (r i) (r (i + 1)) ∧ ∀ (u : ℕ → ℝ), stairs r (n + 1) u t = u i
    simp only [stairs, Finset.sum_range_succ] at ih ⊢
    --> ih : (r n < t ∧ ∀ (u : ℕ → ℝ), ∑ i ∈ Finset.range n, (upTo (r (i + 1)) t - upTo (r i) t) * u i = 0) ∨ ∃ i < n, t ∈ Icc (r i) (r (i + 1)) ∧ ∀ (u : ℕ → ℝ), ∑ i ∈ Finset.range n, (upTo (r (i + 1)) t - upTo (r i) t) * u i = u i
    --> ⊢ (r (n + 1) < t ∧ ∀ (u : ℕ → ℝ), ∑ i ∈ Finset.range n, (upTo (r (i + 1)) t - upTo (r i) t) * u i + (upTo (r (n + 1)) t - upTo (r n) t) * u n = 0) ∨ ∃ i < n + 1, t ∈ Icc (r i) (r (i + 1)) ∧ ∀ (u : ℕ → ℝ), ∑ i ∈ Finset.range n, (upTo (r (i + 1)) t - upTo (r i) t) * u i + (upTo (r (n + 1)) t - upTo (r n) t) * u n = u i
    obtain ⟨far, eq⟩ | ⟨i, lt, mem, eq⟩ := ih <;> simp only [eq]
    --> far : r n < t
    --> eq : ∀ (u : ℕ → ℝ), ∑ i ∈ Finset.range n, (upTo (r (i + 1)) t - upTo (r i) t) * u i = 0
    --> ⊢ (r (n + 1) < t ∧ ∀ (u : ℕ → ℝ), 0 + … = 0) ∨ ∃ i < n + 1, t ∈ Icc (r i) (r (i + 1)) ∧ ∀ (u : ℕ → ℝ), 0 + … = u i
    · rcases lt_or_ge (r (n + 1)) t with lt | le
      --> lt : r (n + 1) < t
      · simp [upTo, lt, lt.not_ge, far]
      --> le : t ≤ r (n + 1)
      · exact .inr ⟨n, by simp [upTo, le, far.le, far.not_ge]⟩
    --> i : ℕ;  lt : i < n;  mem : t ∈ Icc (r i) (r (i + 1))
    --> eq : ∀ (u : ℕ → ℝ), ∑ i ∈ Finset.range n, (upTo (r (i + 1)) t - upTo (r i) t) * u i = u i
    --> ⊢ (r (n + 1) < t ∧ ∀ (u : ℕ → ℝ), u i + … = 0) ∨ ∃ i_1 < n + 1, t ∈ Icc (r i_1) (r (i_1 + 1)) ∧ ∀ (u : ℕ → ℝ), u i + … = u i_1
    · have le := mem.2.trans (h.mono lt)
      --> le : t ≤ r n
      exact .inr ⟨i, by omega, mem, by simp [upTo, le, le.trans (h.mono n.le_succ)]⟩

/-- The shells cover all radii up to the last. -/
theorem exists_mem (pos : 0 < r n) (low : 0 ≤ t) (high : t ≤ r n) :
    ∃ i < n, t ∈ Icc (r i) (r (i + 1)) := by
  rcases low.eq_or_lt with rfl | low
  --> low : 0 ≤ 0;  high : 0 ≤ r n  ⊢ ∃ i < n, 0 ∈ Icc (r i) (r (i + 1))
  · exact ⟨0, by grind [h.zero], h.zero.le, h.nonneg _⟩
  --> low : 0 < t
  · grind [h.stairs_cases low n]

/-- A bound in each shell, and one beyond them all, give a bound by the stairs. -/
theorem le_stairs {y : ℝ} (pos : 0 < t) (le : ∀ i < n, t ∈ Icc (r i) (r (i + 1)) → y ≤ u i)
    (far : r n < t → y ≤ 0) : y ≤ stairs r n u t := by
  obtain ⟨lt, eq⟩ | ⟨i, lt, mem, eq⟩ := h.stairs_cases pos n <;> rw [eq]
  --> lt : r n < t;  eq : ∀ (u : ℕ → ℝ), stairs r n u t = 0  ⊢ y ≤ 0
  exacts [far lt, le i lt mem]

/-- An integral over one wave vector. -/
theorem integral_le [NeZero d] {f : Point d → ℝ} (nonneg : ∀ k, 0 ≤ f k)
    (le : ∀ k, ∀ i < n, ‖k‖ ∈ Icc (r i) (r (i + 1)) → f k ≤ u i) (far : ∀ k, r n < ‖k‖ → f k ≤ 0) :
    ∫ k, f k ≤ ∑ i ∈ .range n, ballVolume d * (r (i + 1) ^ d - r i ^ d) * u i := by
  have ball (i) : HasIntegral (fun k : Point d => upTo (r i) ‖k‖) (ballVolume d * r i ^ d) := by
    convert volume_closedBall (0 : Point d) (h.nonneg i) ▸
      HasIntegral.indicator (isCompact_closedBall (0 : Point d) (r i))
    --> x✝ : Point d  ⊢ upTo (r i) ‖x✝‖ = (closedBall 0 (r i)).indicator 1 x✝
    simp [upTo, Set.indicator]
  have ⟨int, eq⟩ := HasIntegral.sum n fun i => ((ball (i + 1)).sub (ball i)).mul_const (u i)
  --> int : Integrable (fun x => ∑ i ∈ Finset.range n, (upTo (r (i + 1)) ‖x‖ - upTo (r i) ‖x‖) * u i) volume
  --> eq : ∫ (x : Point d), (fun x => ∑ i ∈ Finset.range n, (upTo (r (i + 1)) ‖x‖ - upTo (r i) ‖x‖) * u i) x = ∑ i ∈ Finset.range n, (ballVolume d * r (i + 1) ^ d - ballVolume d * r i ^ d) * u i
  simp only [mul_sub, ← eq]
  --> ⊢ ∫ (k : Point d), f k ≤ ∫ (x : Point d), ∑ i ∈ Finset.range n, (upTo (r (i + 1)) ‖x‖ - upTo (r i) ‖x‖) * u i
  exact integral_mono_of_nonneg (.of_forall nonneg) int <|
    (volume.ae_ne 0).mono fun k ne => h.le_stairs (by simpa) (le k) (far k)

/-- An integral over the third corner of a triangle. -/
theorem integral_le_cells [NeZero m] {f : Point (m + 1) → ℝ} (hf : Integrable f) (k : Point (m + 1))
    {N : ℕ} {u : ℕ → ℕ → ℝ} (le : ∀ q j l, ‖q‖ ∈ Icc (r j) (r (j + 1)) →
      ‖k - q‖ ∈ Icc (r l) (r (l + 1)) → f q ≤ u j l) (far : ∀ q, r n < ‖q‖ → f q ≤ 0)
    (room : ‖k‖ + r n ≤ r N) :
    ∫ q, f q ≤ ∑ j ∈ .range n, ∑ l ∈ .range N, cell m r ‖k‖ j l * u j l := by
  have lens (j l) := hasIntegral_lens (h.nonneg j) (h.nonneg l) k
  --> lens : ∀ (j l : ℕ), HasIntegral (fun q => upTo (r j) ‖q‖ * upTo (r l) ‖k - q‖) (Sea.lens m (r j) (r l) ‖k‖)
  have ring (j l) := (lens (j + 1) l).sub (lens j l)
  --> ring : ∀ (j l : ℕ), HasIntegral (fun x => upTo (r (j + 1)) ‖x‖ * upTo (r l) ‖k - x‖ - upTo (r j) ‖x‖ * upTo (r l) ‖k - x‖) (Sea.lens m (r (j + 1)) (r l) ‖k‖ - Sea.lens m (r j) (r l) ‖k‖)
  have ⟨int, eq⟩ :=
    HasIntegral.sum n fun j => .sum N fun l => ((ring j (l + 1)).sub (ring j l)).mul_const (u j l)
  --> int : Integrable (fun x => ∑ i ∈ Finset.range n, ∑ i_1 ∈ Finset.range N, (upTo (r (i + 1)) ‖x‖ * upTo (r (i_1 + 1)) ‖k - x‖ - upTo (r i) ‖x‖ * upTo (r (i_1 + 1)) ‖k - x‖ - (upTo (r (i + 1)) ‖x‖ * upTo (r i_1) ‖k - x‖ - upTo (r i) ‖x‖ * upTo (r i_1) ‖k - x‖)) * u i i_1) volume
  refine (integral_mono_ae hf int ?_).trans_eq eq
  --> ⊢ f ≤ᵐ[volume] fun x => ∑ i ∈ Finset.range n, ∑ i_1 ∈ Finset.range N, (upTo (r (i + 1)) ‖x‖ * upTo (r (i_1 + 1)) ‖k - x‖ - upTo (r i) ‖x‖ * upTo (r (i_1 + 1)) ‖k - x‖ - (upTo (r (i + 1)) ‖x‖ * upTo (r i_1) ‖k - x‖ - upTo (r i) ‖x‖ * upTo (r i_1) ‖k - x‖)) * u i i_1
  filter_upwards [volume.ae_ne 0, volume.ae_ne k] with q ne other
  --> q : Point (m + 1);  ne : q ≠ 0;  other : q ≠ k
  --> ⊢ f q ≤ ∑ i ∈ Finset.range n, ∑ i_1 ∈ Finset.range N, (upTo (r (i + 1)) ‖q‖ * upTo (r (i_1 + 1)) ‖k - q‖ - upTo (r i) ‖q‖ * upTo (r (i_1 + 1)) ‖k - q‖ - (upTo (r (i + 1)) ‖q‖ * upTo (r i_1) ‖k - q‖ - upTo (r i) ‖q‖ * upTo (r i_1) ‖k - q‖)) * u i i_1
  simp only [← sub_mul, ← mul_sub, mul_assoc, ← Finset.mul_sum]
  --> ⊢ f q ≤ ∑ x ∈ Finset.range n, (upTo (r (x + 1)) ‖q‖ - upTo (r x) ‖q‖) * ∑ i ∈ Finset.range N, (upTo (r (i + 1)) ‖k - q‖ - upTo (r i) ‖k - q‖) * u x i
  exact h.le_stairs (by simpa) (fun j _ hj => h.le_stairs (norm_sub_pos_iff.2 other.symm)
    (fun l _ => le q j l hj) fun _ => far q (by linarith [norm_sub_le k q])) (far q)

/-- An integral against Coulomb's spectrum, with a tail. -/
theorem exists_majorant {f : Point (m + 2) → ℝ} {C : ℝ} (pos : 0 < r n)
    (le : ∀ k ≠ 0, ∀ i < n, ‖k‖ ∈ Icc (r i) (r (i + 1)) → f k ≤ coulombSpectrum m ‖k‖ * u i)
    (far : ∀ k, r n < ‖k‖ → f k ≤ coulombSpectrum m ‖k‖ * (C / ‖k‖ ^ 2)) :
    ∃ U, (∀ k ≠ 0, f k ≤ U k) ∧
      HasIntegral U (coulombSphere m * (∑ i ∈ .range n, (r (i + 1) - r i) * u i + C / r n)) := by
  have ball (i) : HasIntegral (fun k : Point (m + 2) => coulombSpectrum m ‖k‖ * upTo (r i) ‖k‖)
      (coulombSphere m * r i) := by
    simpa [Iic_inter_Ioi, h.nonneg, upTo, Set.indicator] using
      hasIntegral_coulomb m (s := Iic (r i)) (V := fun _ => 1) measurableSet_Iic
  have tail := hasIntegral_coulomb m (s := Ioi (r n)) measurableSet_Ioi <|
    (integrableOn_Ioi_rpow_of_lt (a := -2) (by simp) pos).mono_set inter_subset_left
  --> tail : HasIntegral (fun k => coulombSpectrum m ‖k‖ * (Ioi (r n)).indicator (fun t => t ^ (-2)) ‖k‖) (coulombSphere m * ∫ (t : ℝ) in Ioi (r n) ∩ Ioi 0, t ^ (-2))
  rw [Ioi_inter_Ioi, max_eq_left pos.le, integral_Ioi_rpow_of_lt (by simp) pos] at tail
  --> tail : HasIntegral … (coulombSphere m * (-r n ^ (-2 + 1) / (-2 + 1)))
  have body := HasIntegral.sum n fun i => ((ball (i + 1)).sub (ball i)).mul_const (u i)
  --> body : HasIntegral (fun x => ∑ i ∈ Finset.range n, (coulombSpectrum m ‖x‖ * upTo (r (i + 1)) ‖x‖ - coulombSpectrum m ‖x‖ * upTo (r i) ‖x‖) * u i) (∑ i ∈ Finset.range n, (coulombSphere m * r (i + 1) - coulombSphere m * r i) * u i)
  have ⟨int, eq⟩ := body.add (tail.mul_const C)
  --> int : Integrable (fun x => ∑ i ∈ Finset.range n, (coulombSpectrum m ‖x‖ * upTo (r (i + 1)) ‖x‖ - coulombSpectrum m ‖x‖ * upTo (r i) ‖x‖) * u i + coulombSpectrum m ‖x‖ * (Ioi (r n)).indicator (fun t => t ^ (-2)) ‖x‖ * C) volume
  --> eq : ∫ (x : Point (m + 2)), (fun x => ∑ i ∈ Finset.range n, (coulombSpectrum m ‖x‖ * upTo (r (i + 1)) ‖x‖ - coulombSpectrum m ‖x‖ * upTo (r i) ‖x‖) * u i + coulombSpectrum m ‖x‖ * (Ioi (r n)).indicator (fun t => t ^ (-2)) ‖x‖ * C) x = ∑ i ∈ Finset.range n, (coulombSphere m * r (i + 1) - coulombSphere m * r i) * u i + coulombSphere m * (-r n ^ (-2 + 1) / (-2 + 1)) * C
  refine ⟨_, fun k ne => ?_, int, eq.trans ?_⟩ <;>
    simp only [← mul_sub, mul_assoc, ← Finset.mul_sum, ← mul_add]
  --> k : Point (m + 2);  ne : k ≠ 0
  --> ⊢ f k ≤ coulombSpectrum m ‖k‖ * (∑ i ∈ Finset.range n, (upTo (r (i + 1)) ‖k‖ - upTo (r i) ‖k‖) * u i + (Ioi (r n)).indicator (fun t => t ^ (-2)) ‖k‖ * C)
  · obtain ⟨lt, eq⟩ | ⟨i, lt, mem, eq⟩ := h.stairs_cases (norm_pos_iff.2 ne) n <;> rw [← stairs, eq]
    --> lt : r n < ‖k‖;  eq : ∀ (u : ℕ → ℝ), stairs r n u ‖k‖ = 0
    --> ⊢ f k ≤ coulombSpectrum m ‖k‖ * (0 + (Ioi (r n)).indicator (fun t => t ^ (-2)) ‖k‖ * C)
    · simpa [lt, inv_mul_eq_div] using far k lt
    --> i : ℕ;  lt : i < n;  mem : ‖k‖ ∈ Icc (r i) (r (i + 1));  eq : ∀ (u : ℕ → ℝ), stairs r n u ‖k‖ = u i
    --> ⊢ f k ≤ coulombSpectrum m ‖k‖ * (u i + (Ioi (r n)).indicator (fun t => t ^ (-2)) ‖k‖ * C)
    · simpa [mem.2.trans (h.mono lt)] using le k ne i lt mem
  --> ⊢ coulombSphere m * (… + -r n ^ (-2 + 1) / (-2 + 1) * C) = coulombSphere m * (∑ i ∈ Finset.range n, (r (i + 1) - r i) * u i + C / r n)
  · norm_num [Real.rpow_neg_one, inv_mul_eq_div]

end IsRadii

end Jellium.Liquid

end Liquid.Shells

section Liquid.LensFacts

/-! # The part `lenses` of `numerics.py` describes a design

Both spins have the Fermi momentum `1`. We bound each integrand in each layer or cell. -/

open MeasureTheory Set Numerics Jellium.Sea

namespace Jellium.Liquid

variable {m i j l : ℕ} {t u : ℝ} {k q : Point (m + 2)}

/-- To bound a product whose first factor may be negative, try both ends of the second. -/
theorem mul_le_max {x low high : ℝ} (le : t ≤ u) (nonneg : 0 ≤ x) (above : low ≤ x)
    (below : x ≤ high) : t * x ≤ max (u * low) (u * high) :=
  le_max_iff.2 <| (le_total u 0).imp (fun _ => by nlinarith) fun _ => by nlinarith

/-- The layers are in order whatever the data, since each thickness is an absolute value. -/
theorem isRadii_layers : IsRadii liquid_r :=
  ⟨by simp [liquid_r], monotone_nat_of_le_succ fun a => by simp [liquid_r.eq_1 (a + 1)]⟩

/-- So are the shells, which are groups of layers. -/
theorem isRadii_shells : IsRadii liquid_edge :=
  ⟨by simp [liquid_edge, isRadii_layers.zero], fun _ _ _ => isRadii_layers.mono (by gcongr)⟩

/-- The vectors `k` and `q` lie in the cell `(i, j, l)`. -/
structure InCell (i j l : ℕ) (k q : Point (m + 2)) : Prop where
  total : ‖k‖ ∈ Icc (liquid_edge i) (liquid_edge (i + 1))
  first : ‖q‖ ∈ Icc (liquid_edge j) (liquid_edge (j + 1))
  second : ‖k - q‖ ∈ Icc (liquid_near i l) (liquid_edge (l + 1) + (liquid_middle i - liquid_edge i))

/-- The sum of `u` over the cells that belong to shell `i`, with their volumes as weights. -/
noncomputable def overCells (m i : ℕ) (u : ℕ → ℕ → ℝ) : ℝ :=
  ∑ j ∈ .range liquid_shells, ∑ l ∈ .range (liquid_shells + 1),
    if liquid_needed i j l = 0 then 0 else cell (m + 1) liquid_edge (liquid_middle i) j l * u j l

/-- The assertions of the part `lenses`, in `m + 2` dimensions. -/
structure LensFacts (m : ℕ) : Prop where
  dim : ball_dim = m + 2
  terms : ∀ a < liquid_terms, 0 ≤ liquid_radius a ∧ 0 ≤ liquid_height a
  sine : 0 ≤ Real.sin liquid_angle
  room : 2 < liquid_end ∧ 2 * liquid_end ≤ liquid_edge (liquid_shells + 1)
  range : liquid_kick (liquid_end / 2) ≤ 0

namespace LensFacts

variable (h : LensFacts m)
include h

/-- The numerics' kick is a sum of lenses. -/
theorem kick_eq (ht : 0 ≤ t) : liquid_kick t = ∑ a ∈ .range liquid_terms,
    liquid_height a * lens (m + 1) (liquid_radius a) (liquid_radius a) t :=
  Finset.sum_congr rfl (by simp +contextual [ball_lens_eq h.dim, h.terms, ht])

/-- The design that the data describe. -/
@[simps] noncomputable def design : Design (m + 2) where
  source := 1
  screen := 1
  kick k := liquid_kick ‖k‖
  angle := liquid_angle
  source_pos := one_pos
  screen_pos := one_pos
  isKick := by
    --> ⊢ IsKick fun k => liquid_kick ‖k‖
    simp only [h.kick_eq (norm_nonneg _)]
    --> ⊢ IsKick fun k => ∑ a ∈ Finset.range liquid_terms, liquid_height a * lens (m + 1) (liquid_radius a) (liquid_radius a) ‖k‖
    exact .sum fun a mem => (h.terms a (by simpa using mem)).elim fun hR => isKick_lens hR

/-- The kick is nonnegative, and falls. -/
theorem kick_mem (ht : 0 ≤ t) (le : t ≤ u) : liquid_kick u ∈ Icc 0 (liquid_kick t) := by
  rw [h.kick_eq ht, h.kick_eq (ht.trans le)]
  --> ⊢ ∑ a ∈ Finset.range liquid_terms, liquid_height a * lens (m + 1) (liquid_radius a) (liquid_radius a) u ∈ Icc 0 (∑ a ∈ Finset.range liquid_terms, liquid_height a * lens (m + 1) (liquid_radius a) (liquid_radius a) t)
  refine ⟨Finset.sum_nonneg (by simp +contextual [mul_nonneg, lens_nonneg, h.terms]), ?_⟩
  --> ⊢ … ≤ ∑ a ∈ Finset.range liquid_terms, …
  gcongr with a mem <;> obtain ⟨hR, nonneg⟩ := h.terms a (by simpa using mem)
  --> a : ℕ;  mem : a ∈ Finset.range liquid_terms;  hR : 0 ≤ liquid_radius a;  nonneg : 0 ≤ liquid_height a
  --> ⊢ 0 ≤ liquid_height a
  exacts [nonneg, lens_antitone hR hR ht le]

/-- So it vanishes from half the last radius on. -/
theorem kick_far (far : liquid_end / 2 ≤ t) : liquid_kick t = 0 :=
  have ⟨low, high⟩ := h.kick_mem (by linarith [h.room.1]) far
  (high.trans h.range).antisymm low

/-- In particular, it vanishes beyond the layers. -/
theorem kick_beyond (far : liquid_end ≤ t) : liquid_kick t = 0 :=
  h.kick_far (by linarith [h.room.1])

/-- The numerics calculate the crescents of the unit ball. -/
theorem crescent_eq (k : Point (m + 2)) : crescent 1 k = liquid_crescent ‖k‖ := by
  simp [Liquid.crescent_eq, liquid_crescent, ball_lens_eq rfl, ball_volume_eq, bulk_one, h.dim]

/-- The crescent is nonnegative, and rises. -/
theorem crescent_mem (ht : 0 ≤ t) (le : t ≤ u) : liquid_crescent t ∈ Icc 0 (liquid_crescent u) := by
  obtain ⟨k, rfl⟩ := exists_norm_eq (Point (m + 2)) ht
  --> k : Point (m + 2);  ht : 0 ≤ ‖k‖;  le : ‖k‖ ≤ u  ⊢ liquid_crescent ‖k‖ ∈ Icc 0 (liquid_crescent u)
  refine ⟨h.crescent_eq k ▸ crescent_nonneg 1 k, sub_le_sub_left ?_ _⟩
  --> ⊢ ball_lens ball_dim 1 1 u ≤ ball_lens ball_dim 1 1 ‖k‖
  simp [ball_lens_eq h.dim, ht.trans le, lens_antitone, le]

/-- All that we need to know about the crescent and the kick between two spheres. -/
theorem between (ht : 0 ≤ t) (mem : ‖k‖ ∈ Icc t u) :
    (liquid_crescent t ≤ crescent 1 k ∧ crescent 1 k ≤ liquid_crescent u) ∧
    (liquid_kick u ≤ liquid_kick ‖k‖ ∧ liquid_kick ‖k‖ ≤ liquid_kick t) ∧
    0 ≤ liquid_crescent t ∧ 0 ≤ crescent 1 k ∧ 0 ≤ liquid_crescent u ∧
    0 ≤ liquid_kick u ∧ 0 ≤ liquid_kick ‖k‖ ∧ 0 ≤ liquid_kick t := by
  grind [h.crescent_eq k, h.kick_mem ht mem.1, h.crescent_mem ht mem.1,
    h.kick_mem (norm_nonneg k) mem.2, h.crescent_mem (norm_nonneg k) mem.2]

/-! ## Layers -/

/-- Upper sums for the moments of the kick's square. -/
theorem moment_le (a b : ℕ) :
    ∫ k : Point (m + 2), crescent 1 k ^ a * liquid_kick ‖k‖ ^ 2 * ‖k‖ ^ b ≤ liquid_moment a b := by
  simp only [liquid_moment, liquid_between, ball_volume_eq, h.dim, liquid_S, liquid_F]
  --> ⊢ … ≤ ∑ a_1 ∈ Finset.range liquid_layers, ballVolume (m + 2) * (liquid_r (a_1 + 1) ^ (m + 2) - liquid_r a_1 ^ (m + 2)) * (liquid_crescent (liquid_r (a_1 + 1)) ^ a * liquid_kick (liquid_r a_1) ^ 2 * liquid_r (a_1 + 1) ^ b)
  refine isRadii_layers.integral_le (fun _ => by unfold crescent; positivity) (fun k i _ mem => ?_)
    fun k far => by simp [h.kick_beyond far.le]
  --> k : Point (m + 2);  i : ℕ;  x✝ : i < liquid_layers;  mem : ‖k‖ ∈ Icc (liquid_r i) (liquid_r (i + 1))
  --> ⊢ … ≤ liquid_crescent (liquid_r (i + 1)) ^ a * liquid_kick (liquid_r i) ^ 2 * liquid_r (i + 1) ^ b
  have := h.between (isRadii_layers.nonneg i) mem
  --> this : (liquid_crescent (liquid_r i) ≤ crescent 1 k ∧ crescent 1 k ≤ liquid_crescent (liquid_r (i + 1))) ∧ (liquid_kick (liquid_r (i + 1)) ≤ liquid_kick ‖k‖ ∧ liquid_kick ‖k‖ ≤ liquid_kick (liquid_r i)) ∧ 0 ≤ liquid_crescent (liquid_r i) ∧ 0 ≤ crescent 1 k ∧ 0 ≤ liquid_crescent (liquid_r (i + 1)) ∧ 0 ≤ liquid_kick (liquid_r (i + 1)) ∧ 0 ≤ liquid_kick ‖k‖ ∧ 0 ≤ liquid_kick (liquid_r i)
  casesm* _ ∧ _
  --> left✝⁶ : liquid_crescent (liquid_r i) ≤ crescent 1 k
  --> right✝² : crescent 1 k ≤ liquid_crescent (liquid_r (i + 1))
  --> left✝⁵ : liquid_kick (liquid_r (i + 1)) ≤ liquid_kick ‖k‖
  --> right✝¹ : liquid_kick ‖k‖ ≤ liquid_kick (liquid_r i);  left✝⁴ : 0 ≤ liquid_crescent (liquid_r i)
  --> left✝³ : 0 ≤ crescent 1 k;  left✝² : 0 ≤ liquid_crescent (liquid_r (i + 1))
  --> left✝¹ : 0 ≤ liquid_kick (liquid_r (i + 1));  left✝ : 0 ≤ liquid_kick ‖k‖
  --> right✝ : 0 ≤ liquid_kick (liquid_r i)
  gcongr
  --> ⊢ ‖k‖ ≤ liquid_r (i + 1)
  exact mem.2

/-- An upper sum for the part of the kick above the level `t`. -/
theorem excess_le (ht : 0 ≤ t) :
    ∫ k : Point (m + 2), max (liquid_kick ‖k‖ - t) 0 ≤ liquid_excess t := by
  simp only [liquid_excess, liquid_between, ball_volume_eq, h.dim, liquid_F]
  --> ⊢ … ≤ ∑ a ∈ Finset.range liquid_layers, ballVolume (m + 2) * (liquid_r (a + 1) ^ (m + 2) - liquid_r a ^ (m + 2)) * max (liquid_kick (liquid_r a) - t) 0
  exact isRadii_layers.integral_le (by simp)
    (fun k i _ mem => by grw [(h.kick_mem (isRadii_layers.nonneg i) mem.1).2])
    fun k far => by simpa [h.kick_beyond far.le]

/-! ## Cells -/

/-- The parallelogram law gives the second diagonal. -/
theorem detours_le (mem : InCell i j l k q) : detour (crescent 1) q (k - q) ≤ liquid_detour i j l ∧
    allDetours (crescent 1) q (k - q) ≤ liquid_detours i j l (liquid_detour i j l) := by
  have ⟨hj, hl⟩ : _ ∧ 0 ≤ liquid_near i l := ⟨isRadii_shells.nonneg j, le_max_right ..⟩
  --> hj : 0 ≤ liquid_edge j;  hl : 0 ≤ liquid_near i l
  have diagonal : √(max (2 * (liquid_edge j ^ 2 + liquid_near i l ^ 2) - liquid_edge (i + 1) ^ 2) 0)
      ≤ ‖q - (k - q)‖ := by
    grw [mem.first.1, mem.second.1, ← mem.total.2, ← parallelogram_law_with_norm ℝ]
    --> ⊢ √(max (‖q + (k - q)‖ ^ 2 + ‖q - (k - q)‖ ^ 2 - ‖k‖ ^ 2) 0) ≤ ‖q - (k - q)‖
    simp
  have total := (h.between (isRadii_shells.nonneg i) mem.total).1.1
  --> total : liquid_crescent (liquid_edge i) ≤ crescent 1 k
  have sides := add_le_add (h.between hj mem.first).1.2 (h.between hl mem.second).1.2
  --> sides : crescent 1 q + crescent 1 (k - q) ≤ liquid_crescent (liquid_edge (j + 1)) + liquid_crescent (liquid_edge (l + 1) + (liquid_middle i - liquid_edge i))
  have one := sub_le_sub sides (h.between (by simp) ⟨diagonal, le_rfl⟩).1.1
  --> one : crescent 1 q + crescent 1 (k - q) - crescent 1 (q - (k - q)) ≤ liquid_crescent (liquid_edge (j + 1)) + liquid_crescent (liquid_edge (l + 1) + (liquid_middle i - liquid_edge i)) - liquid_crescent √(max (2 * (liquid_edge j ^ 2 + liquid_near i l ^ 2) - liquid_edge (i + 1) ^ 2) 0)
  rw [allDetours, add_sub_cancel]
  --> ⊢ … ∧ 2 * (detour (crescent 1) q (k - q) + (crescent 1 q + crescent 1 (k - q) - crescent 1 k)) ≤ …
  exact ⟨one, mul_le_mul_of_nonneg_left (add_le_add one (sub_le_sub sides total)) two_pos.le⟩

variable (lt : i < liquid_shells) (hk : ‖k‖ ∈ Icc (liquid_edge i) (liquid_edge (i + 1)))
include lt hk

/-- We move `k` to the middle of its shell, and add up the cells there. -/
theorem integral_le {f : Point (m + 2) → ℝ} {u : ℕ → ℕ → ℝ} (cont : Continuous f)
    (zero : ∀ q, liquid_kick ‖q‖ = 0 → f q = 0) (le : ∀ j l q, InCell i j l k q → f q ≤ u j l) :
    ∫ q, f q ≤ overCells m i u := by
  have middle : liquid_middle i = (liquid_edge i + liquid_edge (i + 1)) / 2 := rfl
  have nonneg := isRadii_shells.nonneg
  --> nonneg : ∀ (i : ℕ), 0 ≤ liquid_edge i
  obtain ⟨p, norm, close⟩ : ∃ p, ‖p‖ = liquid_middle i ∧ ‖k - p‖ = |‖k‖ - liquid_middle i| := by
    have : 0 ≤ liquid_middle i := by linarith [nonneg i, nonneg (i + 1)]
    rcases eq_or_ne k 0 with rfl | ne
    --> hk : ‖0‖ ∈ Icc (liquid_edge i) (liquid_edge (i + 1))
    --> le : ∀ (j l : ℕ) (q : Point (m + 2)), InCell i j l 0 q → f q ≤ u j l
    --> ⊢ ∃ p, ‖p‖ = liquid_middle i ∧ ‖0 - p‖ = |‖0‖ - liquid_middle i|
    · simpa [abs_of_nonneg this] using exists_norm_eq (Point (m + 2)) this
    --> ne : k ≠ 0
    use (liquid_middle i / ‖k‖) • k
    --> ⊢ ‖(liquid_middle i / ‖k‖) • k‖ = liquid_middle i ∧ ‖k - (liquid_middle i / ‖k‖) • k‖ = |‖k‖ - liquid_middle i|
    rw [(SameRay.sameRay_nonneg_smul_right k (by positivity)).norm_sub]
    --> ⊢ … ∧ |‖k‖ - ‖(liquid_middle i / ‖k‖) • k‖| = |‖k‖ - liquid_middle i|
    simp [norm_smul, ne, abs_of_nonneg this]
  have last : liquid_edge (i + 1) ≤ liquid_end := isRadii_shells.mono lt
  refine (isRadii_shells.integral_le_cells (n := liquid_shells) (N := liquid_shells + 1)
    (u := fun j l => if liquid_needed i j l = 0 then 0 else u j l)
    (cont.integrable_of_hasCompactSupport (h.design.isKick.compact.mono fun q => mt (zero q))) p
    (fun q j l hj hl => ?_) (fun q far => (zero q (h.kick_beyond far.le)).le)
    (show _ + liquid_end ≤ _ by linarith [h.room.2, hk.1, hk.2])).trans (by simp [overCells, norm])
  --> q : Point (m + 1 + 1);  j l : ℕ;  hj : ‖q‖ ∈ Icc (liquid_edge j) (liquid_edge (j + 1))
  --> hl : ‖p - q‖ ∈ Icc (liquid_edge l) (liquid_edge (l + 1))
  --> ⊢ f q ≤ if liquid_needed i j l = 0 then 0 else u j l
  split_ifs with skip
  --> skip : liquid_needed i j l = 0  ⊢ f q ≤ 0
  · have : liquid_kick ‖q‖ ∈ Icc 0 (liquid_f j) := h.kick_mem (nonneg j) hj.1
    refine (zero q ?_).le
    --> ⊢ liquid_kick ‖q‖ = 0
    grind [liquid_needed, norm_sub_le p q, abs_norm_sub_norm_le p q]
  --> skip : ¬liquid_needed i j l = 0  ⊢ f q ≤ u j l
  · have := sub_sub_sub_cancel_right k p q ▸ abs_norm_sub_norm_le (k - q) (p - q)
    --> this : |‖k - q‖ - ‖p - q‖| ≤ ‖k - p‖
    exact le j l q ⟨hk, hj, by grind [liquid_near, norm_nonneg (k - q)]⟩

/-- **The four integrals over `q`**, for all `k` in a shell. -/
theorem integrals_le : h.design.skewness k ≤ overCells m i (liquid_skewness i) ∧
    h.design.blur k ≤ overCells m i (liquid_blur i) ∧
    h.design.twoPairs k ≤ overCells m i (fun j l => liquid_two_pairs i j l (liquid_detour i j l)) ∧
    h.design.onePair k ≤ overCells m i fun j l => liquid_one_pair i j l (liquid_detour i j l) := by
  have := h.design.isKick.continuous
  --> this : Continuous h.design.kick
  have := continuous_crescent (m := m + 1) zero_le_one
  --> this : Continuous (crescent 1)
  have edge (j) : liquid_r (j * liquid_split) = liquid_edge j := rfl
  refine ⟨?_, ?_, ?_, ?_⟩
  --> ⊢ h.design.skewness k ≤ overCells m i (liquid_skewness i)
  all_goals
    refine h.integral_le lt hk (by
      simp only [Design.power, leastDetour, allDetours, detour, design_source, design_screen]
      generalize h.design.kick = F at *
      fun_prop) (by simp +contextual [Design.power]) fun j l q mem => ?_
    have := h.between (isRadii_shells.nonneg i) hk
    have := h.between (isRadii_shells.nonneg j) mem.first
    have := h.between (t := liquid_near i l) (le_max_right ..) mem.second
    have := (detours_nonneg 1 q (k - q)).1.trans (h.detours_le mem).1
    have := And.intro (detours_nonneg 1 q (k - q)) (h.detours_le mem)
    casesm* _ ∧ _
    simp only [liquid_skewness, liquid_blur, liquid_two_pairs, liquid_one_pair, liquid_f, liquid_s,
      liquid_F, liquid_S, liquid_most, liquid_low, liquid_high, edge, Design.power, design_kick,
      design_source, design_screen, ← sq]
  --> j l : ℕ;  q : Point (m + 2);  mem : InCell i j l k q;  this : 0 ≤ liquid_detour i j l
  --> left✝²³ : liquid_crescent (liquid_edge i) ≤ crescent 1 k
  --> right✝¹⁰ : crescent 1 k ≤ liquid_crescent (liquid_edge (i + 1))
  --> left✝²² : liquid_crescent (liquid_edge j) ≤ crescent 1 q
  --> right✝⁹ : crescent 1 q ≤ liquid_crescent (liquid_edge (j + 1))
  --> left✝²¹ : liquid_crescent (liquid_near i l) ≤ crescent 1 (k - q)
  --> right✝⁸ : crescent 1 (k - q) ≤ liquid_crescent (liquid_edge (l + 1) + (liquid_middle i - liquid_edge i))
  --> left✝²⁰ : 0 ≤ detour (crescent 1) q (k - q)
  --> left✝¹⁹ : detour (crescent 1) q (k - q) ≤ liquid_detour i j l
  --> right✝⁷ : allDetours (crescent 1) q (k - q) ≤ liquid_detours i j l (liquid_detour i j l)
  --> left✝¹⁸ : liquid_kick (liquid_edge (i + 1)) ≤ liquid_kick ‖k‖
  --> right✝⁶ : liquid_kick ‖k‖ ≤ liquid_kick (liquid_edge i)
  --> left✝¹⁷ : 0 ≤ liquid_crescent (liquid_edge i)
  --> left✝¹⁶ : liquid_kick (liquid_edge (j + 1)) ≤ liquid_kick ‖q‖
  --> right✝⁵ : liquid_kick ‖q‖ ≤ liquid_kick (liquid_edge j)
  --> left✝¹⁵ : 0 ≤ liquid_crescent (liquid_edge j)
  --> left✝¹⁴ : liquid_kick (liquid_edge (l + 1) + (liquid_middle i - liquid_edge i)) ≤ liquid_kick ‖k - q‖
  --> right✝⁴ : liquid_kick ‖k - q‖ ≤ liquid_kick (liquid_near i l)
  --> left✝¹³ : 0 ≤ liquid_crescent (liquid_near i l);  left✝¹² : 0 ≤ allDetours (crescent 1) q (k - q)
  --> right✝³ : 0 ≤ leastDetour (crescent 1) q (k - q);  left✝¹¹ : 0 ≤ crescent 1 k
  --> left✝¹⁰ : 0 ≤ crescent 1 q;  left✝⁹ : 0 ≤ crescent 1 (k - q)
  --> left✝⁸ : 0 ≤ liquid_crescent (liquid_edge (i + 1))
  --> left✝⁷ : 0 ≤ liquid_crescent (liquid_edge (j + 1))
  --> left✝⁶ : 0 ≤ liquid_crescent (liquid_edge (l + 1) + (liquid_middle i - liquid_edge i))
  --> left✝⁵ : 0 ≤ liquid_kick (liquid_edge (i + 1));  left✝⁴ : 0 ≤ liquid_kick (liquid_edge (j + 1))
  --> left✝³ : 0 ≤ liquid_kick (liquid_edge (l + 1) + (liquid_middle i - liquid_edge i))
  --> left✝² : 0 ≤ liquid_kick ‖k‖;  right✝² : 0 ≤ liquid_kick (liquid_edge i)
  --> left✝¹ : 0 ≤ liquid_kick ‖q‖;  right✝¹ : 0 ≤ liquid_kick (liquid_edge j)
  --> left✝ : 0 ≤ liquid_kick ‖k - q‖;  right✝ : 0 ≤ liquid_kick (liquid_near i l)  ⊢ (long)
  · gcongr ?_ * ?_ * ?_ ^ 2
    rw [leastDetour, add_sub_cancel]
    gcongr
  --> j l : ℕ;  q : Point (m + 2);  mem : InCell i j l k q;  this : 0 ≤ liquid_detour i j l
  --> left✝²³ : liquid_crescent (liquid_edge i) ≤ crescent 1 k
  --> right✝¹⁰ : crescent 1 k ≤ liquid_crescent (liquid_edge (i + 1))
  --> left✝²² : liquid_crescent (liquid_edge j) ≤ crescent 1 q
  --> right✝⁹ : crescent 1 q ≤ liquid_crescent (liquid_edge (j + 1))
  --> left✝²¹ : liquid_crescent (liquid_near i l) ≤ crescent 1 (k - q)
  --> right✝⁸ : crescent 1 (k - q) ≤ liquid_crescent (liquid_edge (l + 1) + (liquid_middle i - liquid_edge i))
  --> left✝²⁰ : 0 ≤ detour (crescent 1) q (k - q)
  --> left✝¹⁹ : detour (crescent 1) q (k - q) ≤ liquid_detour i j l
  --> right✝⁷ : allDetours (crescent 1) q (k - q) ≤ liquid_detours i j l (liquid_detour i j l)
  --> left✝¹⁸ : liquid_kick (liquid_edge (i + 1)) ≤ liquid_kick ‖k‖
  --> right✝⁶ : liquid_kick ‖k‖ ≤ liquid_kick (liquid_edge i)
  --> left✝¹⁷ : 0 ≤ liquid_crescent (liquid_edge i)
  --> left✝¹⁶ : liquid_kick (liquid_edge (j + 1)) ≤ liquid_kick ‖q‖
  --> right✝⁵ : liquid_kick ‖q‖ ≤ liquid_kick (liquid_edge j)
  --> left✝¹⁵ : 0 ≤ liquid_crescent (liquid_edge j)
  --> left✝¹⁴ : liquid_kick (liquid_edge (l + 1) + (liquid_middle i - liquid_edge i)) ≤ liquid_kick ‖k - q‖
  --> right✝⁴ : liquid_kick ‖k - q‖ ≤ liquid_kick (liquid_near i l)
  --> left✝¹³ : 0 ≤ liquid_crescent (liquid_near i l);  left✝¹² : 0 ≤ allDetours (crescent 1) q (k - q)
  --> right✝³ : 0 ≤ leastDetour (crescent 1) q (k - q);  left✝¹¹ : 0 ≤ crescent 1 k
  --> left✝¹⁰ : 0 ≤ crescent 1 q;  left✝⁹ : 0 ≤ crescent 1 (k - q)
  --> left✝⁸ : 0 ≤ liquid_crescent (liquid_edge (i + 1))
  --> left✝⁷ : 0 ≤ liquid_crescent (liquid_edge (j + 1))
  --> left✝⁶ : 0 ≤ liquid_crescent (liquid_edge (l + 1) + (liquid_middle i - liquid_edge i))
  --> left✝⁵ : 0 ≤ liquid_kick (liquid_edge (i + 1));  left✝⁴ : 0 ≤ liquid_kick (liquid_edge (j + 1))
  --> left✝³ : 0 ≤ liquid_kick (liquid_edge (l + 1) + (liquid_middle i - liquid_edge i))
  --> left✝² : 0 ≤ liquid_kick ‖k‖;  right✝² : 0 ≤ liquid_kick (liquid_edge i)
  --> left✝¹ : 0 ≤ liquid_kick ‖q‖;  right✝¹ : 0 ≤ liquid_kick (liquid_edge j)
  --> left✝ : 0 ≤ liquid_kick ‖k - q‖;  right✝ : 0 ≤ liquid_kick (liquid_near i l)  ⊢ (long)
  · rw [mul_comm]
    exact mul_le_max (by gcongr) (by positivity) (by gcongr) (by gcongr)
  --> j l : ℕ;  q : Point (m + 2);  mem : InCell i j l k q;  this : 0 ≤ liquid_detour i j l
  --> left✝²³ : liquid_crescent (liquid_edge i) ≤ crescent 1 k
  --> right✝¹⁰ : crescent 1 k ≤ liquid_crescent (liquid_edge (i + 1))
  --> left✝²² : liquid_crescent (liquid_edge j) ≤ crescent 1 q
  --> right✝⁹ : crescent 1 q ≤ liquid_crescent (liquid_edge (j + 1))
  --> left✝²¹ : liquid_crescent (liquid_near i l) ≤ crescent 1 (k - q)
  --> right✝⁸ : crescent 1 (k - q) ≤ liquid_crescent (liquid_edge (l + 1) + (liquid_middle i - liquid_edge i))
  --> left✝²⁰ : 0 ≤ detour (crescent 1) q (k - q)
  --> left✝¹⁹ : detour (crescent 1) q (k - q) ≤ liquid_detour i j l
  --> right✝⁷ : allDetours (crescent 1) q (k - q) ≤ liquid_detours i j l (liquid_detour i j l)
  --> left✝¹⁸ : liquid_kick (liquid_edge (i + 1)) ≤ liquid_kick ‖k‖
  --> right✝⁶ : liquid_kick ‖k‖ ≤ liquid_kick (liquid_edge i)
  --> left✝¹⁷ : 0 ≤ liquid_crescent (liquid_edge i)
  --> left✝¹⁶ : liquid_kick (liquid_edge (j + 1)) ≤ liquid_kick ‖q‖
  --> right✝⁵ : liquid_kick ‖q‖ ≤ liquid_kick (liquid_edge j)
  --> left✝¹⁵ : 0 ≤ liquid_crescent (liquid_edge j)
  --> left✝¹⁴ : liquid_kick (liquid_edge (l + 1) + (liquid_middle i - liquid_edge i)) ≤ liquid_kick ‖k - q‖
  --> right✝⁴ : liquid_kick ‖k - q‖ ≤ liquid_kick (liquid_near i l)
  --> left✝¹³ : 0 ≤ liquid_crescent (liquid_near i l);  left✝¹² : 0 ≤ allDetours (crescent 1) q (k - q)
  --> right✝³ : 0 ≤ leastDetour (crescent 1) q (k - q);  left✝¹¹ : 0 ≤ crescent 1 k
  --> left✝¹⁰ : 0 ≤ crescent 1 q;  left✝⁹ : 0 ≤ crescent 1 (k - q)
  --> left✝⁸ : 0 ≤ liquid_crescent (liquid_edge (i + 1))
  --> left✝⁷ : 0 ≤ liquid_crescent (liquid_edge (j + 1))
  --> left✝⁶ : 0 ≤ liquid_crescent (liquid_edge (l + 1) + (liquid_middle i - liquid_edge i))
  --> left✝⁵ : 0 ≤ liquid_kick (liquid_edge (i + 1));  left✝⁴ : 0 ≤ liquid_kick (liquid_edge (j + 1))
  --> left✝³ : 0 ≤ liquid_kick (liquid_edge (l + 1) + (liquid_middle i - liquid_edge i))
  --> left✝² : 0 ≤ liquid_kick ‖k‖;  right✝² : 0 ≤ liquid_kick (liquid_edge i)
  --> left✝¹ : 0 ≤ liquid_kick ‖q‖;  right✝¹ : 0 ≤ liquid_kick (liquid_edge j)
  --> left✝ : 0 ≤ liquid_kick ‖k - q‖;  right✝ : 0 ≤ liquid_kick (liquid_near i l)
  --> ⊢ crescent 1 q * liquid_kick ‖q‖ ^ 2 * (crescent 1 (k - q) * liquid_kick ‖k - q‖ ^ 2) * allDetours (crescent 1) q (k - q) ≤ liquid_crescent (liquid_edge (j + 1)) * liquid_kick (liquid_edge j) ^ 2 * (liquid_crescent (liquid_edge (l + 1) + (liquid_middle i - liquid_edge i)) * liquid_kick (liquid_near i l) ^ 2) * liquid_detours i j l (liquid_detour i j l)
  · gcongr
  --> j l : ℕ;  q : Point (m + 2);  mem : InCell i j l k q;  this : 0 ≤ liquid_detour i j l
  --> left✝²³ : liquid_crescent (liquid_edge i) ≤ crescent 1 k
  --> right✝¹⁰ : crescent 1 k ≤ liquid_crescent (liquid_edge (i + 1))
  --> left✝²² : liquid_crescent (liquid_edge j) ≤ crescent 1 q
  --> right✝⁹ : crescent 1 q ≤ liquid_crescent (liquid_edge (j + 1))
  --> left✝²¹ : liquid_crescent (liquid_near i l) ≤ crescent 1 (k - q)
  --> right✝⁸ : crescent 1 (k - q) ≤ liquid_crescent (liquid_edge (l + 1) + (liquid_middle i - liquid_edge i))
  --> left✝²⁰ : 0 ≤ detour (crescent 1) q (k - q)
  --> left✝¹⁹ : detour (crescent 1) q (k - q) ≤ liquid_detour i j l
  --> right✝⁷ : allDetours (crescent 1) q (k - q) ≤ liquid_detours i j l (liquid_detour i j l)
  --> left✝¹⁸ : liquid_kick (liquid_edge (i + 1)) ≤ liquid_kick ‖k‖
  --> right✝⁶ : liquid_kick ‖k‖ ≤ liquid_kick (liquid_edge i)
  --> left✝¹⁷ : 0 ≤ liquid_crescent (liquid_edge i)
  --> left✝¹⁶ : liquid_kick (liquid_edge (j + 1)) ≤ liquid_kick ‖q‖
  --> right✝⁵ : liquid_kick ‖q‖ ≤ liquid_kick (liquid_edge j)
  --> left✝¹⁵ : 0 ≤ liquid_crescent (liquid_edge j)
  --> left✝¹⁴ : liquid_kick (liquid_edge (l + 1) + (liquid_middle i - liquid_edge i)) ≤ liquid_kick ‖k - q‖
  --> right✝⁴ : liquid_kick ‖k - q‖ ≤ liquid_kick (liquid_near i l)
  --> left✝¹³ : 0 ≤ liquid_crescent (liquid_near i l);  left✝¹² : 0 ≤ allDetours (crescent 1) q (k - q)
  --> right✝³ : 0 ≤ leastDetour (crescent 1) q (k - q);  left✝¹¹ : 0 ≤ crescent 1 k
  --> left✝¹⁰ : 0 ≤ crescent 1 q;  left✝⁹ : 0 ≤ crescent 1 (k - q)
  --> left✝⁸ : 0 ≤ liquid_crescent (liquid_edge (i + 1))
  --> left✝⁷ : 0 ≤ liquid_crescent (liquid_edge (j + 1))
  --> left✝⁶ : 0 ≤ liquid_crescent (liquid_edge (l + 1) + (liquid_middle i - liquid_edge i))
  --> left✝⁵ : 0 ≤ liquid_kick (liquid_edge (i + 1));  left✝⁴ : 0 ≤ liquid_kick (liquid_edge (j + 1))
  --> left✝³ : 0 ≤ liquid_kick (liquid_edge (l + 1) + (liquid_middle i - liquid_edge i))
  --> left✝² : 0 ≤ liquid_kick ‖k‖;  right✝² : 0 ≤ liquid_kick (liquid_edge i)
  --> left✝¹ : 0 ≤ liquid_kick ‖q‖;  right✝¹ : 0 ≤ liquid_kick (liquid_edge j)
  --> left✝ : 0 ≤ liquid_kick ‖k - q‖;  right✝ : 0 ≤ liquid_kick (liquid_near i l)
  --> ⊢ liquid_kick ‖q‖ * liquid_kick ‖k - q‖ * √(detour (crescent 1) q (k - q) * allDetours (crescent 1) q (k - q)) ≤ liquid_kick (liquid_edge j) * liquid_kick (liquid_near i l) * √(liquid_detour i j l * liquid_detours i j l (liquid_detour i j l))
  · gcongr

end LensFacts

end Jellium.Liquid

end Liquid.LensFacts

section Liquid.EnergyFacts

/-! # The part `liquid` of `numerics.py` bounds the design's energy

Its assertions show that the data give a budget. It then bounds the worst that a wave can do in each
layer, and beyond the last one. That gives the function `U` of `Design.energyBelow`. -/

open MeasureTheory Filter Topology Set Numerics Jellium.Sea

namespace Jellium.Liquid

variable {m a : ℕ} {k : Point (m + 2)}

/-- We group the layers into shells. -/
theorem sum_layers (n s : ℕ) (u : ℕ → ℕ → ℝ) :
    ∑ a ∈ .range (n * s), u (a / s) a = ∑ i ∈ .range n, ∑ a ∈ .range s, u i (i * s + a) := by
  induction n with
  --> ⊢ ∑ a ∈ Finset.range (0 * s), u (a / s) a = ∑ i ∈ Finset.range 0, ∑ a ∈ Finset.range s, u i (i * s + a)
  | zero => simp
  | succ n ih =>
    --> ih : ∑ a ∈ Finset.range (n * s), u (a / s) a = ∑ i ∈ Finset.range n, ∑ a ∈ Finset.range s, u i (i * s + a)
    --> ⊢ ∑ a ∈ Finset.range ((n + 1) * s), u (a / s) a = ∑ i ∈ Finset.range (n + 1), …
    rw [add_one_mul, Finset.sum_range_add, ih, Finset.sum_range_succ]
    --> ⊢ ∑ i ∈ Finset.range n, … + ∑ x ∈ Finset.range s, u ((n * s + x) / s) (n * s + x) = ∑ x ∈ Finset.range n, ∑ a ∈ Finset.range s, u x (x * s + a) + ∑ a ∈ Finset.range s, u n (n * s + a)
    congr! 3 with a mem
    --> a : ℕ;  mem : a ∈ Finset.range s  ⊢ (n * s + a) / s = n
    exact Nat.div_eq_of_lt_le (by simp) (by grind)

/-- The factor `1 - cos θ` is nonnegative. -/
theorem liquid_turn_nonneg : 0 ≤ liquid_turn := sub_nonneg.2 (Real.cos_le_one _)

/-- The assertions of the part `liquid`, in two or three dimensions. -/
structure EnergyFacts (m : ℕ) : Prop extends LensFacts m where
  low : m ≤ 1
  signs :
    0 < liquid_level ∧ 0 ≤ liquid_epsilon ∧ 0 < liquid_alpha ∧ 0 < liquid_beta ∧ 0 ≤ liquid_gamma
  gentle : 12 * liquid_moment 1 0 + (liquid_excess 0 +
    (ball_volume ball_dim * liquid_level + liquid_excess liquid_level)) ^ 2 < liquid_epsilon ^ 2
  variance : 4 * liquid_moment 1 0 < liquid_sigma ∧ liquid_sigma < 1
  noise : 3 * liquid_moment 0 0 < liquid_mu
  top : ∀ a < liquid_layers,
    liquid_S (a + 1) * (liquid_mu + 2 * liquid_F a) ^ 2 < liquid_tau * (1 - liquid_sigma)
  tail : 4 * liquid_turn * ball_volume ball_dim ≤
    liquid_gamma * liquid_end ^ (ball_dim - 1) / liquid_coulomb

namespace EnergyFacts

variable (h : EnergyFacts m)
include h

/-- The last layer has a positive radius. -/
theorem end_pos : 0 < liquid_end := two_pos.trans h.room.1

/-- Beyond it, a wave lifts the whole sea. -/
theorem crescent_beyond (far : liquid_end ≤ ‖k‖) : crescent 1 k = ballVolume (m + 2) := by
  rw [crescent_of_lt (by linarith [h.room.1]), bulk_one]

/-- The bounds on the variance and on the noise must be nonnegative. -/
theorem nonneg : 0 ≤ liquid_sigma ∧ 0 ≤ liquid_mu := by
  grw [← h.variance.1, ← h.noise, ← h.moment_le, ← h.moment_le]
  --> ⊢ 0 ≤ 4 * ∫ (k : Point (m + 2)), crescent 1 k ^ 1 * liquid_kick ‖k‖ ^ 2 * ‖k‖ ^ 0 ∧ 0 ≤ 3 * ∫ (k : Point (m + 2)), crescent 1 k ^ 0 * liquid_kick ‖k‖ ^ 2 * ‖k‖ ^ 0
  unfold crescent
  --> ⊢ 0 ≤ 4 * ∫ (k : Point (m + 2)), volume.real (Metric.closedBall 0 1 \ Metric.closedBall k 1) ^ 1 * liquid_kick ‖k‖ ^ 2 * ‖k‖ ^ 0 ∧ 0 ≤ 3 * ∫ (k : Point (m + 2)), volume.real (Metric.closedBall 0 1 \ Metric.closedBall k 1) ^ 0 * liquid_kick ‖k‖ ^ 2 * ‖k‖ ^ 0
  constructor <;> positivity

/-- The budget that the data describe. -/
noncomputable def budget : h.design.Budget where
  ε := liquid_epsilon
  σ := liquid_sigma
  μ := liquid_mu
  τ := liquid_tau
  α := liquid_alpha
  β := liquid_beta
  γ := liquid_gamma
  signs := by grind [h.signs]
  gentle := by
    --> ⊢ ∃ t > 0, (12 * ∫ (q : Point (m + 2)), ⋯.design.power q) + ((∫ (q : Point (m + 2)), ⋯.design.kick q) + (bulk (m + 2) ⋯.design.source * t + ∫ (q : Point (m + 2)), max (⋯.design.kick q - t) 0)) ^ 2 < liquid_epsilon ^ 2
    have pos := h.signs.1
    --> pos : 0 < liquid_level
    have := ballVolume_pos (m + 2)
    --> this : 0 < ballVolume (m + 2)
    refine ⟨_, pos, h.gentle.trans_le' ?_⟩
    --> ⊢ … + (… + (bulk (m + 2) ⋯.design.source * liquid_level + ∫ (q : Point (m + 2)), max (⋯.design.kick q - liquid_level) 0)) ^ 2 ≤ 12 * liquid_moment 1 0 + (liquid_excess 0 + (ball_volume ball_dim * liquid_level + liquid_excess liquid_level)) ^ 2
    grw [ball_volume_eq, h.dim, ← h.moment_le, ← add_le_add (h.excess_le le_rfl)
      (add_le_add le_rfl (h.excess_le pos.le))]
    --> ⊢ … ≤ (12 * ∫ (k : Point (m + 2)), crescent 1 k ^ 1 * liquid_kick ‖k‖ ^ 2 * ‖k‖ ^ 0) + ((∫ (k : Point (m + 2)), max (liquid_kick ‖k‖ - 0) 0) + (ballVolume (m + 2) * liquid_level + ∫ (k : Point (m + 2)), max (liquid_kick ‖k‖ - liquid_level) 0)) ^ 2
    simp [Design.power, bulk_one, (h.kick_mem (norm_nonneg (E := Point _) _) le_rfl).1]
  variance := h.variance.1.trans_le' (by simpa [Design.power] using h.moment_le 1 0)
  lt_one := h.variance.2
  noise := h.noise.trans_le' (by simpa using h.moment_le 0 0)
  top q := by
    --> ⊢ crescent ⋯.design.source q * (liquid_mu + 2 * ⋯.design.kick q) ^ 2 < liquid_tau * (1 - liquid_sigma)
    wlog near : ‖q‖ ≤ liquid_end generalizing q
    --> this : ∀ (q : Point (m + 2)), ‖q‖ ≤ liquid_end → crescent ⋯.design.source q * (liquid_mu + 2 * ⋯.design.kick q) ^ 2 < liquid_tau * (1 - liquid_sigma)
    --> near : ¬‖q‖ ≤ liquid_end
    · obtain ⟨k, eq⟩ := exists_norm_eq (Point (m + 2)) h.end_pos.le
      --> eq : ‖k‖ = liquid_end
      simpa [h.crescent_beyond, h.kick_beyond, eq, le_of_not_ge near] using this k eq.le
    --> near : ‖q‖ ≤ liquid_end
    obtain ⟨a, lt, mem⟩ := isRadii_layers.exists_mem h.end_pos (norm_nonneg q) near
    --> lt : a < liquid_layers;  mem : ‖q‖ ∈ Icc (liquid_r a) (liquid_r (a + 1))
    refine (h.top a lt).trans_le' ?_
    --> ⊢ … ≤ liquid_S (a + 1) * (liquid_mu + 2 * liquid_F a) ^ 2
    have := And.intro h.nonneg (h.between (isRadii_layers.nonneg a) mem)
    --> this : (0 ≤ liquid_sigma ∧ 0 ≤ liquid_mu) ∧ (liquid_crescent (liquid_r a) ≤ crescent 1 q ∧ crescent 1 q ≤ liquid_crescent (liquid_r (a + 1))) ∧ (liquid_kick (liquid_r (a + 1)) ≤ liquid_kick ‖q‖ ∧ liquid_kick ‖q‖ ≤ liquid_kick (liquid_r a)) ∧ 0 ≤ liquid_crescent (liquid_r a) ∧ 0 ≤ crescent 1 q ∧ 0 ≤ liquid_crescent (liquid_r (a + 1)) ∧ 0 ≤ liquid_kick (liquid_r (a + 1)) ∧ 0 ≤ liquid_kick ‖q‖ ∧ 0 ≤ liquid_kick (liquid_r a)
    casesm* _ ∧ _
    --> left✝⁷ : 0 ≤ liquid_sigma;  right✝³ : 0 ≤ liquid_mu
    --> left✝⁶ : liquid_crescent (liquid_r a) ≤ crescent 1 q
    --> right✝² : crescent 1 q ≤ liquid_crescent (liquid_r (a + 1))
    --> left✝⁵ : liquid_kick (liquid_r (a + 1)) ≤ liquid_kick ‖q‖
    --> right✝¹ : liquid_kick ‖q‖ ≤ liquid_kick (liquid_r a);  left✝⁴ : 0 ≤ liquid_crescent (liquid_r a)
    --> left✝³ : 0 ≤ crescent 1 q;  left✝² : 0 ≤ liquid_crescent (liquid_r (a + 1))
    --> left✝¹ : 0 ≤ liquid_kick (liquid_r (a + 1));  left✝ : 0 ≤ liquid_kick ‖q‖
    --> right✝ : 0 ≤ liquid_kick (liquid_r a)
    dsimp [LensFacts.design, liquid_S, liquid_F]
    --> ⊢ crescent 1 q * (liquid_mu + 2 * liquid_kick ‖q‖) ^ 2 ≤ liquid_crescent (liquid_r (a + 1)) * (liquid_mu + 2 * liquid_kick (liquid_r a)) ^ 2
    gcongr

/-- The numerics have the constant of Coulomb's spectrum. -/
theorem coulomb_eq (t : ℝ) : coulombSpectrum m t = liquid_coulomb / t ^ (m + 1) := by
  simp [coulombSpectrum, liquid_coulomb, h.dim, ball_volume_eq]

/-- That constant is positive. -/
theorem coulomb_pos : 0 < liquid_coulomb := by
  simp [liquid_coulomb, h.dim, ball_volume_eq, ballVolume_pos, Real.pi_pos, m.cast_add_one_pos]

/-- We take out the interaction, so that the rest is bounded near `k = 0`. -/
theorem worst_eq (ne : k ≠ 0) : h.budget.worst k (coulombSpectrum m ‖k‖) =
    coulombSpectrum m ‖k‖ * (h.design.principal k +
      h.design.left k ^ 2 * 4 * liquid_turn * liquid_coulomb * (crescent 1 k / ‖k‖) ^ 2 *
        ‖k‖ ^ (3 - ball_dim) / (liquid_alpha + liquid_beta * ‖k‖ ^ 2) +
      max (4 * liquid_turn * crescent 1 k - liquid_gamma * ‖k‖ ^ (ball_dim - 1) / liquid_coulomb)
        0 * h.budget.ceiling k) := by
  have := h.coulomb_pos
  --> this : 0 < liquid_coulomb
  rw [h.coulomb_eq, h.dim, mul_add, mul_add, ← mul_assoc _ (max ..),
    mul_max_of_nonneg _ _ (by positivity), mul_zero, Design.Budget.worst,
    pow_sub₀ _ (by simpa) (show m + 2 ≤ 3 by linarith [h.low])]
  dsimp [LensFacts.design, budget, Design.strength, liquid_turn]
  congrm _ + ?_ + max ?_ 0 * _ <;> field

/-- The worst that a wave can do, in one layer. -/
theorem worst_le (ne : k ≠ 0) (mem : ‖k‖ ∈ Icc (liquid_r a) (liquid_r (a + 1))) {L B : ℝ}
    (skewness : h.design.skewness k ≤ L) (blur : h.design.blur k ≤ B) :
    h.budget.worst k (coulombSpectrum m ‖k‖) ≤ coulombSpectrum m ‖k‖ * liquid_worst a L B := by
  have inner := isRadii_layers.nonneg a
  --> inner : 0 ≤ liquid_r a
  have outer := isRadii_layers.nonneg (a + 1)
  --> outer : 0 ≤ liquid_r (a + 1)
  have := And.intro h.signs <| And.intro h.nonneg (h.between inner mem)
  have := h.sine
  --> this : 0 ≤ Real.sin liquid_angle
  have := h.coulomb_pos
  --> this : 0 < liquid_coulomb
  have := liquid_turn_nonneg
  --> this : 0 ≤ liquid_turn
  obtain ⟨_, _⟩ := mem
  --> left✝ : liquid_r a ≤ ‖k‖;  right✝ : ‖k‖ ≤ liquid_r (a + 1)
  casesm* _ ∧ _
  --> left✝¹¹ : 0 < liquid_level;  left✝¹⁰ : 0 ≤ liquid_epsilon;  left✝⁹ : 0 ≤ liquid_sigma
  --> right✝⁴ : 0 ≤ liquid_mu;  left✝⁸ : 0 < liquid_alpha
  --> left✝⁷ : liquid_crescent (liquid_r a) ≤ crescent 1 k
  --> right✝³ : crescent 1 k ≤ liquid_crescent (liquid_r (a + 1));  left✝⁶ : 0 < liquid_beta
  --> right✝² : 0 ≤ liquid_gamma;  left✝⁵ : liquid_kick (liquid_r (a + 1)) ≤ liquid_kick ‖k‖
  --> right✝¹ : liquid_kick ‖k‖ ≤ liquid_kick (liquid_r a);  left✝⁴ : 0 ≤ liquid_crescent (liquid_r a)
  --> left✝³ : 0 ≤ crescent 1 k;  left✝² : 0 ≤ liquid_crescent (liquid_r (a + 1))
  --> left✝¹ : 0 ≤ liquid_kick (liquid_r (a + 1));  left✝ : 0 ≤ liquid_kick ‖k‖
  --> right✝ : 0 ≤ liquid_kick (liquid_r a)
  have left : |h.design.left k| ≤ liquid_left a := by
    simp only [abs, Design.left, neg_sub]
    --> ⊢ max (1 - 2 * Real.sin ⋯.design.angle * (crescent ⋯.design.screen k * ⋯.design.kick k)) (2 * Real.sin ⋯.design.angle * (crescent ⋯.design.screen k * ⋯.design.kick k) - 1) ≤ liquid_left a
    dsimp [LensFacts.design, liquid_left, liquid_S, liquid_F]
    --> ⊢ max (1 - 2 * Real.sin liquid_angle * (crescent 1 k * liquid_kick ‖k‖)) (2 * Real.sin liquid_angle * (crescent 1 k * liquid_kick ‖k‖) - 1) ≤ max (1 - 2 * Real.sin liquid_angle * (liquid_crescent (liquid_r a) * liquid_kick (liquid_r (a + 1)))) (2 * Real.sin liquid_angle * (liquid_crescent (liquid_r (a + 1)) * liquid_kick (liquid_r a)) - 1)
    gcongr
  have slope : crescent 1 k / ‖k‖ ≤ liquid_slope a := by
    rw [liquid_slope, liquid_S, h.dim, ball_volume_eq]
    --> ⊢ crescent 1 k / ‖k‖ ≤ if 0 < liquid_r a then liquid_crescent (liquid_r (a + 1)) / liquid_r a else ↑(m + 2) * ballVolume (m + 2)
    split_ifs
    --> h✝ : 0 < liquid_r a  ⊢ crescent 1 k / ‖k‖ ≤ liquid_crescent (liquid_r (a + 1)) / liquid_r a
    · gcongr
    --> h✝ : ¬0 < liquid_r a  ⊢ crescent 1 k / ‖k‖ ≤ ↑(m + 2) * ballVolume (m + 2)
    · exact (div_le_iff₀ (by simpa)).2 (crescent_le_mul k)
  have := (abs_nonneg _).trans left
  --> this : 0 ≤ liquid_left a
  have := h.design.skewness_nonneg k
  --> this : 0 ≤ ⋯.design.skewness k
  have := h.budget.ceiling_nonneg k
  --> this : 0 ≤ h.budget.ceiling k
  rw [h.worst_eq ne, h.coulomb_eq, Design.principal, ← sq_abs (h.design.left k), h.design_source,
    h.design_angle, ← liquid_turn]
  dsimp [liquid_worst, liquid_S, liquid_F]
  gcongr
  --> ⊢ (|⋯.design.left k| ^ 2 - 1) * crescent 1 k ≤ max ((liquid_left a ^ 2 - 1) * liquid_crescent (liquid_r a)) ((liquid_left a ^ 2 - 1) * liquid_crescent (liquid_r (a + 1)))
  · exact mul_le_max (by gcongr) ‹_› ‹_› ‹_›
  --> ⊢ h.budget.ceiling k ≤ 2 * liquid_tau * liquid_moment 2 0 + liquid_crescent (liquid_r (a + 1)) * (liquid_mu + liquid_sigma * liquid_kick (liquid_r a)) ^ 2 * ball_volume ball_dim
  · have : 0 < liquid_tau := h.budget.top_pos
    have := ballVolume_pos (m + 2)
    --> this : 0 < ballVolume (m + 2)
    grw [← h.moment_le, h.dim, ball_volume_eq]
    --> ⊢ h.budget.ceiling k ≤ (2 * liquid_tau * ∫ (k : Point (m + 2)), crescent 1 k ^ 2 * liquid_kick ‖k‖ ^ 2 * ‖k‖ ^ 0) + … * ballVolume (m + 2)
    dsimp [LensFacts.design, budget, Design.Budget.ceiling, Design.power]
    --> ⊢ (2 * liquid_tau * ∫ (q : Point (m + 2)), crescent 1 q * liquid_kick ‖q‖ ^ 2 * crescent 1 q) + crescent 1 k * (liquid_mu + liquid_sigma * liquid_kick ‖k‖) ^ 2 * bulk (m + 2) 1 ≤ …
    rw [bulk_one]
    --> ⊢ … + … * ballVolume (m + 2) ≤ …
    gcongr _ * ?_ + ?_ * (_ + _ * ?_) ^ 2 * _
    --> ⊢ ∫ (q : Point (m + 2)), crescent 1 q * liquid_kick ‖q‖ ^ 2 * crescent 1 q ≤ ∫ (k : Point (m + 2)), crescent 1 k ^ 2 * liquid_kick ‖k‖ ^ 2 * ‖k‖ ^ 0
    exact le_of_eq (by ring_nf)

/-- Two waves of the kick can't reach beyond the last layer. -/
theorem kick_mul_kick (far : liquid_end < ‖k‖) (q : Point (m + 2)) :
    liquid_kick ‖q‖ * liquid_kick ‖k - q‖ = 0 := mul_eq_zero.2 <|
  (le_total _ _).imp h.kick_far fun _ => h.kick_far (by linarith [norm_sub_norm_le k q])

/-- The worst that a wave can do out there. -/
theorem worst_beyond (far : liquid_end < ‖k‖) :
    h.budget.worst k (coulombSpectrum m ‖k‖) ≤ coulombSpectrum m ‖k‖ * (liquid_tail / ‖k‖ ^ 2) := by
  obtain ⟨-, -, hα, hβ, hγ⟩ := h.signs
  --> hα : 0 < liquid_alpha;  hβ : 0 < liquid_beta;  hγ : 0 ≤ liquid_gamma
  have := h.coulomb_pos
  --> this : 0 < liquid_coulomb
  have := liquid_turn_nonneg
  --> this : 0 ≤ liquid_turn
  have := h.end_pos
  --> this : 0 < liquid_end
  have pos := this.trans far
  --> pos : 0 < ‖k‖
  have left : h.design.left k = 1 := by simp [Design.left, h.kick_beyond far.le]
  have blur : h.design.blur k ≤ 0 := integral_nonpos fun q => mul_nonpos_of_nonneg_of_nonpos
    (h.design.power_nonneg q) (by simp [h.crescent_beyond far.le, ← bulk_one, crescent_le])
  have principal : h.design.principal k ≤ 0 := by
    grw [Design.principal, blur]
    --> ⊢ (⋯.design.left k ^ 2 - 1) * crescent ⋯.design.source k + 2 * |⋯.design.left k| * (1 - Real.cos ⋯.design.angle) * ⋯.design.skewness k + 2 * 0 ≤ 0
    simp [Design.skewness, left, h.kick_mul_kick far]
  have tail := h.tail
  --> tail : 4 * liquid_turn * ball_volume ball_dim ≤ liquid_gamma * liquid_end ^ (ball_dim - 1) / liquid_coulomb
  grw [far.le, ball_volume_eq, h.dim] at tail
  --> tail : 4 * liquid_turn * ballVolume (m + 2) ≤ liquid_gamma * ‖k‖ ^ (m + 2 - 1) / liquid_coulomb
  grw [h.worst_eq (norm_pos_iff.1 pos), h.coulomb_eq, principal, h.crescent_beyond far.le,
    liquid_tail, h.dim, max_eq_right (sub_nonpos.2 tail), ← hα, left, ball_volume_eq,
    pow_le_pow_left₀ this.le far.le, pow_sub₀ _ pos.ne' (show m + 2 ≤ 3 by linarith [h.low])]
  --> ⊢ liquid_coulomb / ‖k‖ ^ (m + 1) * (0 + 1 ^ 2 * 4 * liquid_turn * liquid_coulomb * (ballVolume (m + 2) / ‖k‖) ^ 2 * (‖k‖ ^ 3 * (‖k‖ ^ (m + 2))⁻¹) / (0 + liquid_beta * ‖k‖ ^ 2) + 0 * h.budget.ceiling k) ≤ liquid_coulomb / ‖k‖ ^ (m + 1) * (4 * liquid_turn * ballVolume (m + 2) ^ 2 * liquid_coulomb / ‖k‖ ^ (m + 2 - 1) / liquid_beta / ‖k‖ ^ 2)
  exact le_of_eq (by push_cast [zero_add]; /-> ⊢ liquid_coulomb / ‖k‖ ^ (m + 1) * (… / (liquid_beta * ‖k‖ ^ 2) + 0 * h.budget.ceiling k) = liquid_coulomb / ‖k‖ ^ (m + 1) * (… / ‖k‖ ^ (m + 1) / liquid_beta / ‖k‖ ^ 2) -/ field)

/-- The sum over the shells bounds the potential energy. -/
theorem exists_majorant : ∃ U, Integrable U ∧
    (∀ k ≠ 0, h.budget.worst k (coulombSpectrum m ‖k‖) ≤ U k) ∧
    (∫ k, U k) + h.budget.fee ≤ liquid_potential := by
  -- Each shell has three bounds. The last is for the fee, and the others serve all its layers.
  have each (i) : ∃ L B F, liquid_shell i = liquid_cost i L B F ∧ ∀ k, i < liquid_shells →
      ‖k‖ ∈ Icc (liquid_edge i) (liquid_edge (i + 1)) → h.design.skewness k ≤ L ∧
        h.design.blur k ≤ B ∧ 3 * h.design.twoPairs k + h.design.onePair k ^ 2 ≤ F := by
    refine ⟨_, _, _, rfl, fun k lt mem => ?_⟩
    --> k : Point (m + 2);  lt : i < liquid_shells;  mem : ‖k‖ ∈ Icc (liquid_edge i) (liquid_edge (i + 1))
    --> ⊢ (long)
    have ⟨skewness, blur, two, one⟩ := h.integrals_le lt mem
    --> skewness : ⋯.design.skewness k ≤ overCells m i (liquid_skewness i)
    --> blur : ⋯.design.blur k ≤ overCells m i (liquid_blur i)
    --> two : ⋯.design.twoPairs k ≤ overCells m i fun j l => liquid_two_pairs i j l (liquid_detour i j l)
    --> one : ⋯.design.onePair k ≤ overCells m i fun j l => liquid_one_pair i j l (liquid_detour i j l)
    --> ⊢ (long)
    have nonneg := isRadii_shells.nonneg
    --> nonneg : ∀ (i : ℕ), 0 ≤ liquid_edge i  ⊢ (long)
    have middle : 0 ≤ liquid_middle i := div_nonneg (add_nonneg (nonneg _) (nonneg _)) two_pos.le
    have := h.design.onePair_nonneg k
    --> this : 0 ≤ ⋯.design.onePair k  ⊢ (long)
    grw [skewness, blur, two, one]
    simp +contextual [overCells, cell, ball_lens_eq h.dim, nonneg, middle]
  choose L B F cost le using each
  --> L B F : ℕ → ℝ;  cost : ∀ (i : ℕ), liquid_shell i = liquid_cost i (L i) (B i) (F i)
  --> le : ∀ (i : ℕ) (k : Point (m + 2)), i < liquid_shells → ‖k‖ ∈ Icc (liquid_edge i) (liquid_edge (i + 1)) → ⋯.design.skewness k ≤ L i ∧ ⋯.design.blur k ≤ B i ∧ 3 * ⋯.design.twoPairs k + ⋯.design.onePair k ^ 2 ≤ F i
  have fourth : h.design.fourth ≤ _ := isRadii_shells.integral_le
    (fun k => by have := h.design.twoPairs_nonneg k; /-> k : Point (m + 2);  this : 0 ≤ ⋯.design.twoPairs k  ⊢ 0 ≤ 3 * ⋯.design.twoPairs k + ⋯.design.onePair k ^ 2 -/ positivity)
    (fun k i lt mem => (le i k lt mem).2.2) fun k far => by
      --> k : Point (m + 2);  far : liquid_edge liquid_shells < ‖k‖
      --> ⊢ 3 * ⋯.design.twoPairs k + ⋯.design.onePair k ^ 2 ≤ 0
      have zero (q) : h.design.power q * h.design.power (k - q) = 0 := by
        rcases mul_eq_zero.1 (h.kick_mul_kick far q) with eq | eq <;> simp [Design.power, eq]
      simp [Design.twoPairs, Design.onePair, zero, h.kick_mul_kick far]
  --> fourth : ⋯.design.fourth ≤ ∑ i ∈ Finset.range liquid_shells, ballVolume (m + 2) * (liquid_edge (i + 1) ^ (m + 2) - liquid_edge i ^ (m + 2)) * F i
  obtain ⟨U, major, int, eq⟩ := isRadii_layers.exists_majorant (n := liquid_shells * liquid_split)
    (u := fun a => liquid_worst a (L (a / liquid_split)) (B (a / liquid_split))) h.end_pos
    (fun k ne a lt mem => by
      --> k : Point (m + 2);  ne : k ≠ 0;  a : ℕ;  lt : a < liquid_shells * liquid_split
      --> mem : ‖k‖ ∈ Icc (liquid_r a) (liquid_r (a + 1))
      --> ⊢ … ≤ coulombSpectrum m ‖k‖ * liquid_worst a (L (a / liquid_split)) (B (a / liquid_split))
      have pos := Nat.pos_of_lt_mul_left lt
      --> pos : 0 < liquid_split
      have ⟨skewness, blur, _⟩ := le _ k ((Nat.div_lt_iff_lt_mul pos).2 lt) <| Icc_subset_Icc
        (isRadii_layers.mono (a.div_mul_le_self _))
        (isRadii_layers.mono ((Nat.div_lt_iff_lt_mul pos).1 (lt_add_one _))) mem
      --> skewness : ⋯.design.skewness k ≤ L (a / liquid_split);  blur : ⋯.design.blur k ≤ B (a / liquid_split)
      --> right✝ : 3 * ⋯.design.twoPairs k + ⋯.design.onePair k ^ 2 ≤ F (a / liquid_split)
      exact h.worst_le ne mem skewness blur) fun _ => h.worst_beyond
  --> U : Point (m + 2) → ℝ
  --> major : ∀ (k : Point (m + 2)), k ≠ 0 → h.budget.worst k (coulombSpectrum m ‖k‖) ≤ U k
  --> int : Integrable U volume
  --> eq : ∫ (x : Point (m + 2)), U x = coulombSphere m * (∑ i ∈ Finset.range (liquid_shells * liquid_split), (liquid_r (i + 1) - liquid_r i) * liquid_worst i (L (i / liquid_split)) (B (i / liquid_split)) + liquid_tail / liquid_r (liquid_shells * liquid_split))
  refine ⟨U, int, major, ?_⟩
  --> ⊢ (∫ (k : Point (m + 2)), U k) + h.budget.fee ≤ liquid_potential
  obtain ⟨-, -, hα, hβ, hγ⟩ := h.signs
  --> hα : 0 < liquid_alpha;  hβ : 0 < liquid_beta;  hγ : 0 ≤ liquid_gamma
  have sphere : liquid_sphere = coulombSphere m := by
    simp [liquid_sphere, coulombSphere, h.coulomb_eq, h.dim, ball_volume_eq]
  dsimp [Design.Budget.fee, budget]
  --> ⊢ (∫ (k : Point (m + 2)), U k) + ((liquid_alpha * (liquid_epsilon / 6) ^ 2 + liquid_gamma / 4) * ⋯.design.fourth + liquid_beta * liquid_epsilon ^ 4 / 2 * ∫ (q : Point (m + 2)), ⋯.design.power q * crescent ⋯.design.screen q * ‖q‖ ^ 2) ≤ liquid_potential
  grw [eq, fourth, liquid_potential, ← h.moment_le,
    sum_layers _ _ fun i a => (liquid_r (a + 1) - liquid_r a) * liquid_worst a (L i) (B i)]
  simp only [cost, liquid_cost, Finset.sum_add_distrib, ← Finset.mul_sum, sphere, liquid_between,
    ball_volume_eq, h.dim, liquid_end, liquid_layers, Design.power, h.design_source,
    h.design_screen, h.design_kick, mul_right_comm _ _ (crescent ..), ← sq]
  linarith

/-- **The upper bound of `numerics.py`.** -/
theorem energyBelow {e : Fin (m + 2) → Point (m + 2)} (he : 0 < cellVolume e) {b : ℝ}
    (lt : liquid_bound (cellVolume e) < b) : EnergyBelow e (· / 2) b := by
  obtain ⟨U, int, major, le⟩ := h.exists_majorant
  --> U : Point (m + 2) → ℝ;  int : Integrable U volume
  --> major : ∀ (k : Point (m + 2)), k ≠ 0 → h.budget.worst k (coulombSpectrum m ‖k‖) ≤ U k
  --> le : (∫ (k : Point (m + 2)), U k) + h.budget.fee ≤ liquid_potential
  have ⟨pos, full⟩ := fermiRadius_spec (by simp) he two_pos
  --> pos : 0 < fermiRadius e 2
  --> full : ↑2 * (levels e * (ballVolume (m + 2) * fermiRadius e 2 ^ (m + 2))) = 1
  have := ballVolume_pos (m + 2)
  --> this : 0 < ballVolume (m + 2)
  have size : h.design.size = 2 * ballVolume (m + 2) := by simp [Design.size, bulk_one, two_mul]
  refine Design.energyBelow h.budget int major h.low he pos (by rw [size, ← full]; /-> ⊢ levels e * fermiRadius e 2 ^ (m + 2) * (2 * ballVolume (m + 2)) = ↑2 * (levels e * (ballVolume (m + 2) * fermiRadius e 2 ^ (m + 2))) -/ ring)
    (by omega) ?_ (lt.trans_le' ?_)
  --> ⊢ Tendsto (fun N => ↑(N / 2) / ↑N) atTop (𝓝 (bulk (m + 2) ⋯.design.source / ⋯.design.size))
  · convert (tendsto_nat_floor_mul_div_atTop (a := (2⁻¹ : ℝ)) (by simp)).comp
      tendsto_natCast_atTop_atTop using 2
    --> ⊢ ↑(x✝ / 2) / ↑x✝ = ((fun x => ↑⌊2⁻¹ * x⌋₊ / x) ∘ Nat.cast) x✝
    · simp [inv_mul_eq_div, Nat.floor_div_ofNat]
    --> ⊢ bulk (m + 2) ⋯.design.source / ⋯.design.size = 2⁻¹
    · simp [size, bulk_one, field]
  --> ⊢ (bulk (m + 2) ⋯.design.source * hartreeFock (m + 2) (fermiRadius e 2 * ⋯.design.source) + bulk (m + 2) ⋯.design.screen * hartreeFock (m + 2) (fermiRadius e 2 * ⋯.design.screen) + (fermiRadius e 2 ^ 2 * ⋯.design.recoil + fermiRadius e 2 * ((∫ (k : Point (m + 2)), U k) + h.budget.fee)) / 2) / ⋯.design.size ≤ liquid_bound (cellVolume e)
  · grw [liquid_bound, fock_radius_eq h.dim he two_pos, fock_bound_eq h.dim he two_pos,
      ball_volume_eq, h.dim, size, le, ← h.moment_le]
    --> ⊢ (… + (… + fermiRadius e 2 * liquid_potential) / 2) / (2 * ballVolume (m + 2)) ≤ hartreeFock (m + 2) (fermiRadius e 2) + (fermiRadius e 2 ^ 2 * ∫ (k : Point (m + 2)), crescent 1 k ^ 1 * liquid_kick ‖k‖ ^ 2 * ‖k‖ ^ 2) / 2 + fermiRadius e 2 * liquid_potential / (4 * ballVolume (m + 2))
    simp only [Design.recoil, Design.power, h.design_source, h.design_screen, h.design_kick,
      bulk_one, pow_one, hartreeFock]
    exact le_of_eq (by field)

end EnergyFacts

end Jellium.Liquid

end Liquid.EnergyFacts

/-! # The bounds for our system -/

open Jellium Numerics

theorem cell_volume_eq : cell_volume = cellVolume edge := by
  rw [cellVolume, Matrix.det_fin_two]
  rfl

theorem main : Facts → Claim (-0.0255759) ∧ ¬Claim (-0.0169828) := by
  rintro ⟨volumes1, rungs1, rungs2, rungs3, rungs4, knots1, knots2, knots3, knots4, knots5,
    operators1, operators2, operators3, operators4, operators5, shells1, shells2, shells3, shells4,
    shells5, gains1, gains2, ascent1, ascent2, lenses1, lenses2, lenses3, lenses4, liquid1, liquid2,
    liquid3, liquid4, liquid5, liquid6, positive, spins, dim, room, lower, upper, -⟩
  --> volumes1 : 2 ≤ ball_dim;  rungs1 : ∀ i < rung_size + 1, 0 < rung_rate i
  --> rungs2 : ∀ c < rung_count, rung_share c ≤ 1
  --> rungs3 : ∀ kind < 4, ∀ row < sign_rows kind, ∀ j < rung_size, 0 < sign_beta kind row j
  --> rungs4 : ∀ c < rung_count, ∀ kind < 4, sign_holds kind c 100 0 sign_reach = 1 ∧ sign_size kind c 0 sign_reach < sign_constant kind c
  --> knots1 : ∀ i < core_count, ∀ n < rung_size, 0 ≤ core_height i n
  --> knots2 : knot_wave 0 = 0 ∧ ∀ j < knot_last, 0 ≤ knot_wave j ∧ knot_wave j < knot_wave (j + 1)
  --> knots3 : 1 ≤ part_decay rung_size * knot_square knot_last
  --> knots4 : ∀ j < knot_last, ∀ t < part_count, ∀ c < knot_cuts, 0 ≤ knot_slack t j c
  --> knots5 : ∀ t < part_count, knot_under t knot_last ≤ ∑ n ∈ Finset.range rung_size, knot_tail t n
  --> operators1 : psd (modes * modes) fun r s => frame_filled (r / modes) (r % modes) (s / modes) (s % modes)
  --> operators2 : psd (modes * modes) fun r s => frame_attraction (r / modes) (r % modes) (s / modes) (s % modes)
  --> operators3 : ∀ i < core_count, ∀ sign < 2, psd (modes * modes) fun r s => core_entry sign i (r / modes) (r % modes) (s / modes) (s % modes)
  --> operators4 : ∀ i < core_count, psd (modes * modes) fun r s => core_slack i (r / modes) (r % modes) (s / modes) (s % modes)
  --> operators5 : ∀ j < knot_last + 1, psd (modes * modes) fun r s => kernel_slack j (r / modes) (r % modes) (s / modes) (s % modes)
  --> shells1 : ∀ a < shell_count, 0 < shell_radius a ∧ ∀ b < a, shell_radius b ≤ shell_radius a
  --> shells2 : 0 ≤ shell_tail ∧ ∀ a < shell_count + 1, ∀ b < shell_count + 1, shell_form knot_last a b ≤ shell_tail
  --> shells3 : piece_cut 0 = 0 ∧ ∀ i < piece_count, 0 ≤ piece_cut i ∧ piece_cut i ≤ piece_cut (i + 1)
  --> shells4 : ∀ i < piece_count, (piece_shell i = shell_count ∨ piece_shell i < shell_count ∧ piece_cut (i + 1) ≤ shell_radius (piece_shell i)) ∧ ∀ b < piece_shell i, shell_radius b ≤ piece_cut i
  --> shells5 : ∀ b < shell_count, ∀ j < knot_last + 1, shell_radius b + knot_wave j ≤ piece_cut piece_count
  --> gains1 : 0 ≤ gain_fermi ∧ 0 < gain_volume
  --> gains2 : ∀ j < gain_shells, 0 ≤ gain_radius j ∧ gain_radius j ≤ gain_radius (j + 1)
  --> ascent1 : 0 ≤ piece_cut piece_count ∧ sea_depth shell_count ≤ piece_cut piece_count ^ 2 / 2
  --> ascent2 : 0 < rung_count ∧ ∀ c < rung_count, ∀ j < rung_size, rung_after c j = ascent_height (c + 1) j
  --> lenses1 : ∀ a < liquid_terms, 0 ≤ liquid_radius a ∧ 0 ≤ liquid_height a
  --> lenses2 : 0 ≤ Real.sin liquid_angle
  --> lenses3 : 2 < liquid_end ∧ 2 * liquid_end ≤ liquid_edge (liquid_shells + 1)
  --> lenses4 : liquid_kick (liquid_end / 2) ≤ 0
  --> liquid1 : 0 < liquid_level ∧ 0 ≤ liquid_epsilon ∧ 0 < liquid_alpha ∧ 0 < liquid_beta ∧ 0 ≤ liquid_gamma
  --> liquid2 : 12 * liquid_moment 1 0 + (liquid_excess 0 + (ball_volume ball_dim * liquid_level + liquid_excess liquid_level)) ^ 2 < liquid_epsilon ^ 2
  --> liquid3 : 4 * liquid_moment 1 0 < liquid_sigma ∧ liquid_sigma < 1
  --> liquid4 : 3 * liquid_moment 0 0 < liquid_mu
  --> liquid5 : ∀ a < liquid_layers, liquid_S (a + 1) * (liquid_mu + 2 * liquid_F a) ^ 2 < liquid_tau * (1 - liquid_sigma)
  --> liquid6 : 4 * liquid_turn * ball_volume ball_dim ≤ liquid_gamma * liquid_end ^ (ball_dim - 1) / liquid_coulomb
  --> positive : 0 < cell_volume;  spins : sea_spins = 2;  dim : ball_dim = 2
  --> room : cell_volume < gain_volume
  --> lower : -255759e-7 < gain_bound (ascent_energy rung_count) cell_volume
  --> upper : liquid_bound cell_volume < -169828e-7
  rw [cell_volume_eq] at positive room lower upper
  --> positive : 0 < cellVolume edge;  room : cellVolume edge < gain_volume
  --> lower : -255759e-7 < gain_bound (ascent_energy rung_count) (cellVolume edge)
  --> upper : liquid_bound (cellVolume edge) < -169828e-7
  constructor
  --> ⊢ Claim (-255759e-7)
  · exact Band.AscentFacts.energyAtLeast (up := (· / 2))
      ⟨⟨⟨⟨⟨volumes1, rungs1, rungs2, rungs3, rungs4⟩,
      knots1, knots2, knots3, knots4, knots5⟩,
      operators1, operators2, operators3, operators4, operators5⟩,
      shells1, shells2, shells3, shells4, shells5⟩,
      gains1, gains2, ascent1, ascent2⟩
      (fun _ => SumRule.separates_bool) spins dim positive room lower
  --> ⊢ ¬Claim (-169828e-7)
  · exact (Liquid.EnergyFacts.energyBelow (m := 0) ⟨⟨dim, lenses1, lenses2, lenses3, lenses4⟩,
      by simp, liquid1, liquid2, liquid3, liquid4, liquid5, liquid6⟩
      positive upper).not_energyAtLeast
```
